# A solid monolayer of helium-3: bounds proved in Lean

## Problem

I want rigorous lower and upper bounds on the ground-state energy of a solid monolayer of helium-3 at 0.1 atoms per Å², in kelvin per atom. The atoms are fermions of spin 1/2 that move in a plane, with ħ²/2m = 8.0418 K Å², and interact by the HFD-B pair potential of Aziz, McCourt and Wong (1987). There are 2n² of them in a rectangle of 3.4n Å by 3.4√3 n Å, in the limit of large n. You may not assume that they form a lattice.

## Result

The exact value is between 4.4012 and 17.8299. The bounds differ by 75% of the upper one.

## The claim in Lean 4

```lean
import Mathlib

open MeasureTheory

abbrev Space := EuclideanSpace ℝ (Fin 2)

/-- The energy in kelvin of two atoms that are `r` ångström apart. -/
noncomputable def pair (r : ℝ) : ℝ :=
  let x := r / 2.963
  let damping := if x < 1.4826 then Real.exp (-(1.4826 / x - 1) ^ 2) else 1
  10.948 * (184431.01 * Real.exp (-10.43329537 * x - 2.27965105 * x ^ 2) -
    damping * (1.36745214 / x ^ 6 + 0.42123807 / x ^ 8 + 0.17473318 / x ^ 10))

/-- The potential energy of particles at `x`. -/
noncomputable def potential {N : ℕ} (x : Fin N → Space) : ℝ :=
  ∑ i, ∑ j ∈ Finset.Iio i, pair ‖x i - x j‖

/-- `ψ` is a normalised state of `N` fermions, of which the first `up` have spin up. -/
def IsState (N up : ℕ) (ψ : (Fin N → Space) → ℝ) : Prop :=
  ContDiff ℝ (⊤ : ℕ∞) ψ ∧ HasCompactSupport ψ ∧
    (∀ i j : Fin N, i ≠ j → (i.val < up ↔ j.val < up) → ∀ x, ψ (x ∘ Equiv.swap i j) = -ψ x) ∧
    ∫ x, ψ x ^ 2 = 1

noncomputable def kinetic {N : ℕ} (ψ : (Fin N → Space) → ℝ) : ℝ :=
  8.0418 * ∫ x, ∑ i, ∑ k, fderiv ℝ ψ x (Pi.single i (EuclideanSpace.single k 1)) ^ 2

/-- The mean energy of `ψ`, if particles at `x` have the potential energy `V x`. -/
noncomputable def energy {N : ℕ} (V ψ : (Fin N → Space) → ℝ) : ℝ :=
  kinetic ψ + ∫ x, V x * ψ x ^ 2

/-- The arrangements of `N` particles that lie in a box with the given sides. -/
def box (N : ℕ) (side : Space) : Set (Fin N → Space) :=
  {x | ∀ i k, x i k ∈ Set.Icc 0 (side k)}

/-- At every large enough size, every state's energy per atom is at least `bound`. -/
def Claim (bound : ℝ) : Prop :=
  ∀ᶠ n : ℕ in Filter.atTop, ∀ ψ, IsState (2 * n ^ 2) (n ^ 2) ψ →
    Function.support ψ ⊆ box (2 * n ^ 2) !₂[3.4 * n, 3.4 * √3 * n] →
    2 * n ^ 2 * bound ≤ energy potential ψ
```

## Numerical facts

These assertions were checked in ball arithmetic. The proof assumes them, as the proposition `Facts` about exact real numbers, with their definitions in the namespace `Numerics`. A body of `...` stands for an array in the certificate.

```python
# Finite facts for both bounds. Solution.lean says what each one is used for.
bits = 128

# ---------- Sums of exponentials. Row 0: the positive-definite function p of r^2. Row 1: minus its
# ---------- Fourier transform. Row 2: minus a majorant of the pair potential.
def gn(w: Nat) -> Nat: ...
def gc(w: Nat, k: Nat) -> Real: ...
def gs(w: Nat, k: Nat) -> Real: ...
def P0() -> Real: ...
def E0() -> Real: ...
def fc(k: Nat) -> Real:
    return (P0() if k + 1 == gn(0) else 0) - gc(0, k) * gs(0, k)
@table(3, 32)
def ec(w: Nat, k: Nat) -> Real:
    return fc(k) if w == 1 else gc(w, k)
@table(3, 32)
def ea(w: Nat, k: Nat) -> Real:
    return gs(0, k) if w == 1 else 1 / gs(w, k)
def eup(w: Nat, u: Real, d: Real) -> Real:
    @table(gn(w))
    def t(k: Nat) -> Real:
        return ec(w, k) * exp(-(ea(w, k) * u))
    return (sum(t(k) for k in range(gn(w)))
        + sum(abs(sum(t(k) * (-ea(w, k)) ** (m + 1) / factorial(m + 1) for k in range(gn(w)))) * d ** (m + 1) for m in range(3))
        + sum(abs(t(k)) * (ea(w, k) * d) ** 4 for k in range(gn(w))))
def rep(x: Real) -> Real:
    return 184431.01 * exp(-10.43329537 * x - 2.27965105 * x ** 2)
def damp(x: Real) -> Real:
    return exp(-(1.4826 / x - 1) ** 2) if x < 1.4826 else 1
def disp(x: Real) -> Real:
    return 1.36745214 / x ** 6 + 0.42123807 / x ** 8 + 0.17473318 / x ** 10
def vlo(a: Real, b: Real) -> Real:
    return 10.948 * (rep(b / 2.963) - damp(b / 2.963) * disp(a / 2.963))
def rr(i: Nat) -> Real:
    return i / 262144 if i <= 1048576 else 4 + (real(i) - 1048576) / 16384
def pup(w: Nat, a: Real, b: Real) -> Real:
    return eup(w, a ** 2, b ** 2 - a ** 2)
def tt(i: Nat) -> Real:
    return (i / 100000) ** 2

# ---------- Lower bound: data
def K() -> Nat: ...
def nb() -> Nat: ...
def nL() -> Nat: ...
def C(g: Nat, a: Nat) -> Real: ...
def nH() -> Nat: ...
def f(a: Nat) -> Real: ...
def q(m: Nat, a: Nat, b: Nat) -> Real: ...
def H(m: Nat, a: Nat, b: Nat) -> Real: ...
def Xd(l: Nat, s: Nat, i: Nat) -> Real: ...
def Xb(l: Nat, a: Nat, j: Nat) -> Real: ...
def X0(l: Nat) -> Real: ...
def ts(l: Nat) -> Real: ...
def eps(l: Nat) -> Real: ...
def wc(j: Nat, e: Nat) -> Real: ...
def dl(g: Nat, h: Nat) -> Real: ...
def nth(l: Nat, g: Nat, h: Nat) -> Nat: ...
def nde(l: Nat, g: Nat, h: Nat) -> Nat: ...
def sub(i: Nat, j: Nat, k: Nat) -> Nat: ...
def rho(i: Nat, j: Nat, k: Nat) -> Real: ...
def Ww(k: Nat) -> Real: ...
def Wa(k: Nat) -> Real: ...
def C1() -> Real: ...
def AA() -> Real: ...
MP = 11
LO = 4.4012
UP = 17.8299
R = 1.5 + K() / 10
def cen(j: Nat) -> Real:
    return 1.55 + j / 10
@table(K(), 4, nb())
def Pc(j: Nat, e: Nat, a: Nat) -> Real:
    return ((C(j, a) + 23 * C(j + 1, a) + 23 * C(j + 2, a) + C(j + 3, a)) / 48 if e == 0 else
        (C(j + 3, a) + 5 * C(j + 2, a) - 5 * C(j + 1, a) - C(j, a)) * 10 / 8 if e == 1 else
        (C(j, a) - C(j + 1, a) - C(j + 2, a) + C(j + 3, a)) * 25 if e == 2 else
        (C(j + 3, a) - 3 * C(j + 2, a) + 3 * C(j + 1, a) - C(j, a)) * 1000 / 6)
# The coefficients of r B(r), r B'(r) and B(r) about the centre of a cell.
def Pz(j: Nat, e: Nat, a: Nat) -> Real:
    return Pc(j, e, a) if e < 4 else 0
@table(K(), 5, nb())
def Pr(j: Nat, e: Nat, a: Nat) -> Real:
    return cen(j) * Pz(j, e, a) + (0 if e == 0 else Pz(j, e - 1, a))
@table(K(), 5, nb())
def Pd(j: Nat, e: Nat, a: Nat) -> Real:
    return cen(j) * (real(e) + 1) * Pz(j, e + 1, a) + e * Pz(j, e, a)
def ga(l: Nat) -> Real:
    return 1 if l < nL() else real(0)
def la(l: Nat) -> Real:
    return (ts(l) + ts(l + 1)) / 2 if l < nL() else ts(l)
def cnt(r: Real) -> Real:
    return (r / 0.75 + 1) ** 2

assert ((0 < gn(0) and gn(1) == gn(0)) and gs(0, gn(0) - 1) == 10000 and 1 <= P0() and gs(0, 0) == 1
    and all(1 <= gs(0, k) and gs(0, k) <= 10000 for k in range(gn(0))) and all(0.01 <= gs(2, k) for k in range(gn(2)))
    and all(eup(1, tt(i), tt(i + 1) - tt(i)) <= 0 for i in range(490000))
    and fc(0) + sum(abs(fc(k + 1)) * exp(-((gs(0, k + 1) - 1) * 24)) for k in range(gn(0) - 1)) <= 0
    and sum(gc(0, k) if gs(0, k) == 10000 else max(gc(0, k), 0) * exp(-((1 / gs(0, k) - 1 / 10000) * 40000)) for k in range(gn(0))) <= 0.0000001)
assert (10 <= K() and K() <= 100 and all(C(K() + g, a) == 0 for a in range(nH()) for g in range(3))
    and all(a < nH() or f(a) == 0 for a in range(nb()))
    and all((a < nH() and b < nH() and m + 1 < MP) or H(m, a, b) == 0 for m in range(MP) for a in range(nb()) for b in range(nb()))
    and ts(0) == 0 and 0 < ts(nL()) and all(0 <= eps(l) for l in range(nL() + 1))
    and all(X0(l) + eps(l) * cnt(R) ** 2 + E0() <= 8.0418 * ts(l) * ts(l + 1) for l in range(nL()))
    and X0(nL()) + eps(nL()) * cnt(R) ** 2 < 2 * 8.0418 * ts(nL()) ** 2)
assert LO < show(E0() - sum(gc(0, k) for k in range(gn(0))) + (P0() - 0.005) * pi * 2 / (3.40001 ** 2 * sqrt(3)) * 0.99999)

# ---------- Lower bound: two-body inequalities
@table(K(), 5)
def wp(j: Nat, e: Nat) -> Real:
    return ((cen(j) * wc(j, e) if e < 4 else 0) + (0 if e == 0 else wc(j, e - 1))
        + sum(f(a) * (Pd(j, e, a) + Pz(j, e, a)) for a in range(nb())))
def cim(r: Real) -> Real:
    return 8.0418 * (2.4 + 56 * (1.7 - r)) ** 2
def two(j: Nat, x: Real, d: Real) -> Real:
    return (vlo(cen(j) + x, cen(j) + x + d) / 2 - pup(0, cen(j) + x, cen(j) + x + d) - (cim(cen(j) + x) if j < 2 else 0)
        - max(sum(wp(j, e) * x ** e + abs(wp(j, e)) * (d * e * 0.05 ** (e - 1)) for e in range(5)) / (cen(j) + x),
              sum(wp(j, e) * x ** e + abs(wp(j, e)) * (d * e * 0.05 ** (e - 1)) for e in range(5)) / (cen(j) + x + d)))
def ulo(a: Real, b: Real) -> Real:
    return (vlo(a, b) / 2 - pup(0, a, b) - (cim(max(a, 1.5)) + C1() if a < 1.7 else 0))
def rb(i: Nat) -> Real:
    return 0.25 + i / 4096
def rf(i: Nat) -> Real:
    return R + (i / 100000) ** 2
assert (all(0 <= two(j, i / 400000 - 0.05, 1 / 400000) for j in range(K()) for i in range(40000))
    and all(0 <= vlo(rf(i), rf(i + 1)) / 2 - pup(0, rf(i), rf(i + 1)) + 0.0000004 * exp(-(rf(i + 1) ** 2 / 10000)) for i in range(1500000))
    and all(R < rb(i) - 0.00001 or (0 <= ulo(rb(i), rb(i + 1)) + sum(Ww(k) if rb(i + 1) <= Wa(k) else 0 for k in range(60))
        and 0 <= ulo(rb(i), rb(i + 1)) + AA() * (exp(-(rb(i + 1) ** 2 / 12)) - 12 * exp(-(rb(i) ** 2 / 1)))) for i in range(49152))
    and all(0 <= Ww(k) and 0 <= Wa(k) for k in range(60)) and 0 <= AA() and AA() <= 30 and C1() <= 1200
    and 11 * AA() + 2 * sum(Ww(k) * cnt(Wa(k)) for k in range(60)) + abs(E0()) <= C1()
    and eup(0, 0, 1 / 16) <= 1000)

# ---------- Lower bound: the star of one atom
def tri(i: Nat, j: Nat) -> Nat:
    return max(i, j) * (max(i, j) + 1) // 2 + min(i, j)
@table(nL() + 1, 2, nb() * MP, nb() * MP)
def XX(l: Nat, s: Nat, i: Nat, j: Nat) -> Real:
    return Xd(l, s, tri(i, j))
def Xm(l: Nat, i: Nat, j: Nat) -> Real:
    return ((X0(l) if j == 0 else Xb(l, (j - 1) // MP, (j - 1) % MP)) if i == 0 else
        Xb(l, (i - 1) // MP, (i - 1) % MP) if j == 0 else XX(l, 0, i - 1, j - 1))
assert all(psd(nb() * MP + 1, lambda i, j: Xm(l, i, j)) and psd(nb() * MP, lambda i, j: XX(l, 1, i, j)) for l in range(nL() + 1))
sixth = 1 / 6
def ctl(a: Nat, x: Real, y: Real, z: Real) -> Real:
    return y if a == 0 else y + (y + y - x - z) * sixth
def YY(l: Nat, s: Nat, j: Nat, k: Nat, a: Nat, b: Nat) -> Real:
    return (XX(l, s, a * MP + j, b * MP + k) - ga(l) * ((q(j, a, b) + q(j, b, a)) / 2 if j == k else 0)
        - la(l) * ((H(k, a, b) if j == k + 1 else 0) + (H(j, b, a) if k == j + 1 else 0)))
@table(nL() + 1, K() + 3, 2, MP, MP, nb())
def Y1(l: Nat, g: Nat, s: Nat, j: Nat, k: Nat, b: Nat) -> Real:
    return sum(C(g, a) * YY(l, s, j, k, a, b) for a in range(nb()))
def trig(s: Nat, x: Real) -> Real:
    return cos(x) if s == 0 else sin(x)
def msk(s: Nat, j: Nat, k: Nat, x: Real) -> Real:
    return 0 if s == 1 and (j == 0 or k == 0) else x
@table(65, 2, 67, MP)
def Tall(n1: Nat, s: Nat, t: Nat, j: Nat) -> Real:
    return trig(s, j * (0 + (real(t) - 1) * (pi / n1)))
def pairbad(l: Nat, g: Nat, h: Nat, n1: Nat, n2: Nat, d0: Real) -> Nat:
    @table(2, MP, MP)
    def Y(s: Nat, j: Nat, k: Nat) -> Real:
        return msk(s, j, k, sum(C(h, b) * Y1(l, g, s, j, k, b) for b in range(nb())))
    @table(2, n1 + 3, MP)
    def T(s: Nat, t: Nat, j: Nat) -> Real:
        return Tall(n1, s, t, j)
    @table(2, n2 + 3, MP)
    def U(s: Nat, u: Nat, k: Nat) -> Real:
        return trig(s, k * (d0 + (real(u) - 1) * ((pi - d0) / n2)))
    @table(2, n1 + 3, MP)
    def A(s: Nat, t: Nat, k: Nat) -> Real:
        return sum(Y(s, j, k) * T(s, t, j) for j in range(MP))
    @table(2, n1 + 3, MP)
    def B(s: Nat, t: Nat, k: Nat) -> Real:
        return A(0, t, k) * T(0, t, k) + A(1, t, k) * T(1, t, k) if s == 0 else A(1, t, k) * T(0, t, k) - A(0, t, k) * T(1, t, k)
    lim = eps(l) - 0.0201 * sum(abs(Y(0, j, k) + Y(1, j, k)) * (((real(j) - k) * (pi / n1)) ** 4 + 5 / 3 * (k * ((pi - d0) / n2)) ** 4)
        + abs(Y(0, j, k) - Y(1, j, k)) * (((real(j) + k) * (pi / n1)) ** 4 + 5 / 3 * (k * ((pi - d0) / n2)) ** 4) for j in range(MP) for k in range(MP))
    def row(t: Nat, a: Nat) -> Nat:
        @table(2, MP)
        def c(s: Nat, k: Nat) -> Real:
            return ctl(a, B(s, t, k), B(s, t + 1, k), B(s, t + 2, k))
        @table(2, n2 + 3)
        def v(s: Nat, u: Nat) -> Real:
            return sum(c(s, k) * U(s, u, k) for k in range(MP))
        return sum(0 if ctl(b, v(0, u), v(0, u + 1), v(0, u + 2)) + abs(ctl(b, v(1, u), v(1, u + 1), v(1, u + 2))) <= lim else 1
            for u in range(n2 + 1) for b in range(2))
    return sum(row(t, a) for t in range(n1 + 1) for a in range(2))
def rend(g: Nat, e: Nat) -> Real:
    return 1.5 + (g - 3 if e == 0 else min(g + 1, K())) / 10
assert (all(0 <= dl(g, h) and dl(g, h) <= 3 and (dl(g, h) == 0 or all(rend(g, a) ** 2 + rend(h, b) ** 2 - 2 * rend(g, a) * rend(h, b) * cos(dl(g, h)) < 2.25
        for a in range(2) for b in range(2))) for h in range(K() + 3) for g in range(h + 1))
    and all(8 <= nth(l, g, h) and 8 <= nde(l, g, h) and pairbad(l, g, h, nth(l, g, h), nde(l, g, h), dl(g, h)) == 0
        for l in range(nL() + 1) for h in range(K() + 3) for g in range(h + 1)))
def knot(k: Nat, i: Nat, e: Nat) -> Real:
    return (real(k) + (1 if e < i else real(0))) / 40 - 0.05
def mom(k: Nat, i: Nat, e: Nat) -> Real:
    return (1 if e == 0 else (knot(k, i, 0) + knot(k, i, 1) + knot(k, i, 2)) / 3 if e == 1 else
        (knot(k, i, 0) * knot(k, i, 1) + knot(k, i, 0) * knot(k, i, 2) + knot(k, i, 1) * knot(k, i, 2)) / 3 if e == 2 else
        knot(k, i, 0) * knot(k, i, 1) * knot(k, i, 2))
@table(2, 130, MP)
def T1(s: Nat, t: Nat, j: Nat) -> Real:
    return trig(s, j * (0 + (real(t) - 1) * (pi / 127)))
def diagbad(l: Nat, c: Nat, p: Nat, i: Nat) -> Nat:
    @table(nb())
    def B(a: Nat) -> Real:
        return sum(Pc(c, e, a) * mom(p, i, e) for e in range(4))
    @table(2, MP, MP)
    def Y(s: Nat, j: Nat, k: Nat) -> Real:
        return msk(s, j, k, sum(B(b) * sum(B(a) * XX(l, s, a * MP + j, b * MP + k) for a in range(nb())) for b in range(nb())))
    @table(MP)
    def y(j: Nat) -> Real:
        return (2 * sum(B(a) * Xb(l, a, j) for a in range(nb())) - (ga(l) * sum(wc(c, e) * mom(p, i, e) for e in range(4)) if j == 0 else 0)
            - (2 * la(l) * sum(f(a) * B(a) for a in range(nb())) if j == 1 else 0))
    @table(130)
    def v(t: Nat) -> Real:
        return (sum(sum(Y(s, j, k) * T1(s, t, j) for j in range(MP)) * T1(s, t, k) for s in range(2) for k in range(MP))
            + sum(y(j) * T1(0, t, j) for j in range(MP)))
    err = (0.0201 * sum(abs(Y(0, j, k) + Y(1, j, k)) * ((real(j) - k) * (pi / 127)) ** 4
        + abs(Y(0, j, k) - Y(1, j, k)) * ((real(j) + k) * (pi / 127)) ** 4 for j in range(MP) for k in range(MP))
        + 0.0402 * sum(abs(y(j)) * (j * (pi / 127)) ** 4 for j in range(MP)))
    return sum(0 if ctl(a, v(t), v(t + 1), v(t + 2)) + err <= 0 else 1 for t in range(128) for a in range(2))
assert all(diagbad(l, c, p, i) == 0 for l in range(nL() + 1) for c in range(K()) for p in range(4) for i in range(4))

# ---------- Lower bound: triangles
@table(MP, MP)
def cheb(m: Nat, k: Nat) -> Real:
    return (1 if k == m else real(0)) if m < 2 else (0 if k == 0 else 2 * cheb(m - 1, k - 1)) - cheb(m - 2, k)
@table(K(), MP, 5, nb())
def Ga(I: Nat, m: Nat, i: Nat, b: Nat) -> Real:
    return sum(q(m, a, b) * Pr(I, i, a) + H(m, a, b) * (Pd(I, i, a) + (real(m) + 1) * Pz(I, i, a)) for a in range(nb()))
@table(K(), MP, 5, nb())
def Gb(I: Nat, m: Nat, i: Nat, b: Nat) -> Real:
    return 0 if m == 0 else sum(H(m - 1, a, b) * Pr(I, i, a) for a in range(nb()))
@table(K(), K(), MP, 5, 5)
def Gc(I: Nat, J: Nat, m: Nat, i: Nat, j: Nat) -> Real:
    return sum(Ga(I, m, i, b) * Pr(J, j, b) + Gb(I, m, i, b) * (Pd(J, j, b) + (1 - real(m)) * Pz(J, j, b)) for b in range(nb()))
@table(K(), K(), MP, 5, 5)
def Gd(I: Nat, J: Nat, k: Nat, i: Nat, j: Nat) -> Real:
    return sum((Gc(I, J, m, i, j) + Gc(J, I, m, j, i)) * cheb(m, k) for m in range(MP))
def lawc(x: Real, y: Real, z: Real) -> Real:
    return (x * x + y * y - z * z) * (1 / (2 * x * y))
def sp(v: Nat) -> Nat:
    return 1 if v == 0 else 0
def sQ(v: Nat) -> Nat:
    return 1 if v == 2 else 2
def sel(v: Nat, i: Nat, j: Nat, k: Nat) -> Nat:
    return i if v == 0 else j if v == 1 else k
def umaj(x: Real, y: Real, z: Real, X: Real, Y: Real, Z: Real) -> Real:
    c = lawc(x, y, z)
    return (abs(x - c * y) * X + abs(y - c * x) * Y + abs(z) * Z + 0.5 * (X * X + Y * Y + Z * Z) + abs(c) * (X * Y)) * (1 / (x - X) * (1 / (y - Y)))
def tribad(I: Nat, J: Nat, L: Nat, s: Nat, ro: Real) -> Nat:
    def ce(v: Nat) -> Nat:
        return sel(v, I, J, L)
    def on(v: Nat) -> Nat:
        return max(ce(sp(v)), ce(sQ(v)))
    @table(3)
    def c0(v: Nat) -> Real:
        return lawc(cen(ce(sp(v))), cen(ce(sQ(v))), cen(ce(v)))
    @table(3, MP, MP)
    def sh(v: Nat, k: Nat, m: Nat) -> Real:
        return c0(v) ** (m - k) * choose(m, k)
    @table(3, MP, 5, 5)
    def g(v: Nat, k: Nat, i: Nat, j: Nat) -> Real:
        return sum(Gd(ce(sp(v)), ce(sQ(v)), m, i, j) * sh(v, k, m) for m in range(MP)) if on(v) < K() else 0
    @table(s + 3)
    def xi(t: Nat) -> Real:
        return -0.05 + (real(t) - 1) * (0.1 / s)
    @table(3, s + 3)
    def r(v: Nat, t: Nat) -> Real:
        return cen(ce(v)) + xi(t)
    @table(3, s + 3, 5)
    def pw(v: Nat, t: Nat, i: Nat) -> Real:
        return xi(t) ** i * (1 / r(v, t))
    @table(3, s + 3, MP, 5)
    def g1(v: Nat, t: Nat, k: Nat, j: Nat) -> Real:
        return sum(g(v, k, i, j) * pw(sp(v), t, i) for i in range(5)) if on(v) < K() else 0
    @table(3, s + 3, s + 3, MP)
    def g2(v: Nat, t: Nat, u: Nat, k: Nat) -> Real:
        return sum(g1(v, t, k, j) * pw(sQ(v), u, j) for j in range(5)) if on(v) < K() else 0
    @table(3, s + 3)
    def r2(v: Nat, t: Nat) -> Real:
        return r(v, t) * r(v, t)
    @table(3, s + 3, s + 3)
    def iv(v: Nat, t: Nat, u: Nat) -> Real:
        return 1 / (2 * r(sp(v), t) * r(sQ(v), u))
    def vert(v: Nat, t: Nat, u: Nat, w: Nat) -> Real:
        c = (r2(sp(v), t) + r2(sQ(v), u) - r2(v, w)) * iv(v, t, u) - c0(v)
        return g2(v, t, u, 0) + c * (g2(v, t, u, 1) + c * (g2(v, t, u, 2) + c * (g2(v, t, u, 3) + c * (g2(v, t, u, 4) + c * (g2(v, t, u, 5) + c * (g2(v, t, u, 6) + c * (g2(v, t, u, 7) + c * (g2(v, t, u, 8) + c * (g2(v, t, u, 9) + c * (g2(v, t, u, 10)))))))))))
    @table(s + 3, s + 3, s + 3)
    def f0(i: Nat, j: Nat, k: Nat) -> Real:
        return sum(vert(v, sel(sp(v), i, j, k), sel(sQ(v), i, j, k), sel(v, i, j, k)) if on(v) < K() else 0 for v in range(3))
    def rad(d: Nat, v: Nat) -> Real:
        return 0.05 + 0.1 / s + (ro if v == d else 0)
    def vmaj(v: Nat, X: Real, Y: Real, Z: Real) -> Real:
        c = umaj(cen(ce(sp(v))), cen(ce(sQ(v))), cen(ce(v)), X, Y, Z)
        @table(5)
        def px(i: Nat) -> Real:
            return X ** i * (1 / (cen(ce(sp(v))) - X))
        @table(5)
        def py(i: Nat) -> Real:
            return Y ** i * (1 / (cen(ce(sQ(v))) - Y))
        return sum(sum(sum(abs(g(v, k, i, j)) * px(i) for i in range(5)) * py(j) for j in range(5)) * c ** k for k in range(MP))
    def maj(d: Nat) -> Real:
        return sum(vmaj(v, rad(d, sp(v)), rad(d, sQ(v)), rad(d, v)) if on(v) < K() else 0 for v in range(3))
    lim = -(0.77 * (0.1 / s / ro) ** 4 * (maj(0) + 5 / 3 * maj(1) + 25 / 9 * maj(2)))
    def plane(i: Nat, a: Nat) -> Nat:
        @table(s + 3, s + 3)
        def f1(j: Nat, k: Nat) -> Real:
            return ctl(a, f0(i, j, k), f0(i + 1, j, k), f0(i + 2, j, k))
        @table(s + 1, 2, s + 3)
        def f2(j: Nat, b: Nat, k: Nat) -> Real:
            return ctl(b, f1(j, k), f1(j + 1, k), f1(j + 2, k))
        return sum(0 if (15 + I + J) * s + i + j + 3 < L * s + k or ctl(c, f2(j, b, k), f2(j, b, k + 1), f2(j, b, k + 2)) <= lim else 1
            for j in range(s + 1) for b in range(2) for k in range(s + 1) for c in range(2))
    return sum(plane(i, a) for i in range(s + 1) for a in range(2))
assert all(L < J or (2 <= sub(I, J, L) and 0.1 <= rho(I, J, L) and rho(I, J, L) <= 1 and tribad(I, J, L, sub(I, J, L), rho(I, J, L)) == 0)
    for J in range(K()) for I in range(J + 1) for L in range(I + J + 17))

# ---------- Upper bound: one-dimensional integrals of hat functions
def nu() -> Nat: ...
def nd(k: Nat, i: Nat) -> Real: ...
def Fd(v: Nat, a: Nat, x: Nat) -> Nat: ...
def gam(v: Nat, a: Nat) -> Real: ...
def hd(a: Nat, x: Nat) -> Real: ...
def ofs(v: Nat, a: Nat) -> Real: ...
def NK() -> Nat: ...
def und(r: Nat, x: Nat) -> Nat: ...
def umd(r: Nat, x: Nat) -> Real: ...
def su(v: Nat) -> Real: ...
def otf(k: Nat, j: Nat, a: Nat) -> Real: ...
def otg(k: Nat, j: Nat, x: Nat) -> Real: ...
def EU() -> Real: ...
def SG() -> Real: ...
MM = nu() * nu()
def hh(k: Nat, i: Nat) -> Real:
    return nd(k, i + 1) - nd(k, i)
# The integral of basis function i against G is the sum of wt(k, i, p, e) times antiderivative e + 2 of G at node i + p.
@table(2, nu(), 3, 2)
def wt(k: Nat, i: Nat, p: Nat, e: Nat) -> Real:
    a = ((((0 if p == 0 else -2 / hh(k, i)) if e == 0 else (-2 if p == 0 else 2) / hh(k, i) ** 2) if i == 0 else
        ((1 if p == 0 else -1) / hh(k, i) if e == 0 else 0)) if p < 2 else 0)
    b = ((((0 if p == 2 else -2 / hh(k, i + 1)) if e == 0 else (2 if p == 2 else -2) / hh(k, i + 1) ** 2) if i + 1 == nu() else
        ((1 if p == 2 else -1) / hh(k, i + 1) if e == 0 else 0)) if 0 < p else 0)
    return a + b
@table(2, nu())
def mass(k: Nat, i: Nat) -> Real:
    return sum(wt(k, i, p, e) * (nd(k, i + p) ** (e + 2) / factorial(e + 2)) for p in range(3) for e in range(2))
def tower(n: Nat, s: Real, x: Real, a: Real, b: Real) -> Real:
    return a if n == 0 else b if n == 1 else (x * tower(n - 1, s, x, a, b) + s / 2 * tower(n - 2, s, x, a, b)) / (real(n) - 1)
def shift(k: Nat, d: Nat) -> Real:
    return 1.69999 * d if k == 0 else 2.94448 * (real(d) - 7)
def corner(k: Nat, i: Nat, j: Nat, p: Nat, o: Nat, s: Real, x: Real) -> Real:
    a = exp(-(x ** 2 / s))
    b = sqrt(s) * sqrt(pi) / 2 * erf(x / sqrt(s))
    return sum(wt(k, i, p, e) * ((-1) ** e * (wt(k, j, o, c) * tower(c + e + 4, s, x, a, b))) for e in range(2) for c in range(2))
@table(2, 15, nu(), nu(), gn(2))
def ov(k: Nat, d: Nat, i: Nat, j: Nat, g: Nat) -> Real:
    return sum(corner(k, i, j, p, o, gs(2, g), nd(k, j + o) - nd(k, i + p) + shift(k, d)) for p in range(3) for o in range(3)) / (mass(k, i) * mass(k, j))
def co(k: Nat, a: Nat) -> Nat:
    return a // nu() if k == 0 else a % nu()
def vbar(k: Nat, j: Nat, a: Nat, x: Nat) -> Real:
    return -sum(gc(2, g) * (ov(0, k, co(0, a), co(0, x), g) * ov(1, j, co(1, a), co(1, x), g)) for g in range(gn(2)))
assert (2 <= nu() and all(0 < hh(k, i) for k in range(2) for i in range(nu() + 1)) and all(0 < mass(k, i) for k in range(2) for i in range(nu()))
    and -1.6999 <= nd(0, 0) and nd(0, nu() + 1) <= 1.6999 and -2 <= nd(1, 0) and nd(1, nu() + 1) <= 2
    and all(pup(2, rr(i), rr(i + 1)) + (10.948 * rep(0) if i == 0 else vlo(rr(i + 1), rr(i))) <= 0 for i in range(1638400)))
def near(k: Nat, j: Nat) -> Nat:
    return 1 if (k == 1 and (j == 6 or j == 8)) or (k == 2 and j == 7) else 0
def used(k: Nat, j: Nat) -> Nat:
    return 1 if (k + j) % 2 == 1 and (0 < k or 7 < j) else 0
assert all(used(k, j) == near(k, j) or all(vbar(k, j, a, x) <= otf(k, j, a) + otg(k, j, x) for x in range(MM)) for a in range(MM) for k in range(13) for j in range(15))

# ---------- Upper bound: the discrete autoregressive model
def mir(a: Nat) -> Nat:
    return a // nu() * nu() + (nu() - 1 - a % nu())
@table(3, MM, MM)
def Fn(v: Nat, a: Nat, x: Nat) -> Nat:
    return 1 + (Fd(0, mir(a), mir(x)) if v == 2 else Fd(v, a, x))
@table(3, MM, MM)
def hv(v: Nat, a: Nat, x: Nat) -> Real:
    return 0 if v == 1 else hd(a, x) if v == 0 else hd(mir(a), mir(x))
def Fr(v: Nat, a: Nat, x: Nat) -> Real:
    return gam(v, a) * Fn(v, a, x)
def step(e: Nat, i: Nat) -> Nat:
    return i - 1 if e == 0 else min(i + 1, nu() - 1)
def nbr(k: Nat, e: Nat, a: Nat) -> Nat:
    return co(1, a) + nu() * step(e, co(0, a)) if k == 0 else step(e, co(1, a)) + nu() * co(0, a)
@table(2, 2, MM)
def rate(k: Nat, e: Nat, a: Nat) -> Real:
    return 8.0418 / (4 * mass(k, co(k, a)) * hh(k, co(k, a) + e))
def lmass(a: Nat) -> Real:
    return log(mass(0, co(0, a)) * mass(1, co(1, a)))
def kin1(x: Nat) -> Real:
    return sum(rate(k, e, x) * ((4 if step(e, co(k, x)) == co(k, x) else real(0)) - (lmass(x) - lmass(nbr(k, e, x)))) for k in range(2) for e in range(2))
@table(MM)
def one(x: Nat) -> Real:
    return kin1(x) + sum(0 if used(k, j) == near(k, j) else otf(k, j, x) + otg(k, j, x) for k in range(13) for j in range(15))
def gv(v: Nat, a: Nat, x: Nat) -> Real:
    return (vbar(1 + v % 2, 6 + v, a, x) + (one(x) if v == 1 else 0) + hv(v, a, x)
        + sum(rate(k, e, x) * (log(Fr(v, a, x)) - log(Fr(v, a, nbr(k, e, x))))
            + rate(k, e, a) * (log(Fr(v, a, x)) - log(Fr(v, nbr(k, e, a), x)) + (Fr(v, nbr(k, e, a), x) / Fr(v, a, x) - 1)) for k in range(2) for e in range(2)))
def search(n: Nat, lo: Nat, x: Real) -> Nat:
    return lo + 2 if n == 0 else search(n - 1, lo + 2 ** (n - 1) if lo + 2 ** (n - 1) < x else lo, x)
@table(3, MM, MM)
def Gr(v: Nat, a: Nat, x: Nat) -> Real:
    return Fn(v, a, x) * (gv(v, a, x) + ofs(v, a)) / SG()
@table(3, MM, MM)
def Gn(v: Nat, a: Nat, x: Nat) -> Nat:
    return max(search(40, 0, Gr(v, a, x)), search(40, 0, Gr(2 - v, mir(a), mir(x))))
@table(MM, MM)
def F2(c: Nat, x: Nat) -> Nat:
    return Fn(2, c, x)
@table(MM, MM)
def G2(c: Nat, x: Nat) -> Nat:
    return Gn(2, c, x)
@table(MM)
def SF2(c: Nat) -> Nat:
    return sum(F2(c, x) for x in range(MM))
@table(MM)
def SG2(c: Nat) -> Nat:
    return sum(G2(c, x) for x in range(MM))
def mv(v: Nat, x: Nat) -> Nat:
    return x if v == 0 else mir(x)
@table(NK(), 2, MM)
def un(r: Nat, v: Nat, x: Nat) -> Nat:
    return und(r, mv(v, x))
@table(NK(), 2, MM)
def um(r: Nat, v: Nat, x: Nat) -> Real:
    return umd(r, mv(v, x))
@table(NK(), 2, MM, MM)
def uu(r: Nat, v: Nat, b: Nat, x: Nat) -> Real:
    return un(r, v, x) / 65536 - um(r, v, b)
@table(NK())
def sw(r: Nat) -> Real:
    return abs(su(r)) / 2
def sqr(x: Real) -> Real:
    return x * x
HM = MM // 2
def pk(a: Nat, b: Nat) -> Nat:
    return (a // 4294967296) * (b // 4294967296) + (a % 4294967296) * (b % 4294967296)
@table(MM, HM)
def PF(c: Nat, x: Nat) -> Nat:
    return F2(c, x) * 4294967296 + F2(c, HM + x)
@table(MM, HM)
def PG(c: Nat, x: Nat) -> Nat:
    return G2(c, x) * 4294967296 + G2(c, HM + x)
def upbad(a: Nat, b: Nat) -> Nat:
    k = sum(Fn(0, a, x) * Fn(1, b, x) // 2147483648 for x in range(MM)) + 1
    @table(MM)
    def W(x: Nat) -> Nat:
        return Fn(0, a, x) * Fn(1, b, x) // k
    @table(MM)
    def WN(x: Nat) -> Nat:
        return (Gn(0, a, x) * Fn(1, b, x) + Fn(0, a, x) * Gn(1, b, x)) // k + 1
    @table(NK(), 2, MM)
    def WU(r: Nat, v: Nat, x: Nat) -> Nat:
        return W(x) * un(r, v, x) // 65536
    @table(HM)
    def PW(x: Nat) -> Nat:
        return W(x) * 4294967296 + W(HM + x)
    @table(HM)
    def PN(x: Nat) -> Nat:
        return WN(x) * 4294967296 + WN(HM + x)
    @table(NK(), HM)
    def PU(r: Nat, x: Nat) -> Nat:
        return WU(r, 0, x) * 4294967296 + WU(r, 0, HM + x)
    @table(NK(), HM)
    def PV(r: Nat, x: Nat) -> Nat:
        return WU(r, 1, x) * 4294967296 + WU(r, 1, HM + x)
    base = EU() + ofs(0, a) + ofs(1, b) + hv(2, b, a)
    def test(c: Nat) -> Nat:
        Z = sum(pk(PW(x), PF(c, x)) for x in range(HM))
        N = sum(pk(PN(x), PF(c, x)) for x in range(HM)) + sum(pk(PW(x), PG(c, x)) for x in range(HM)) + SG2(c)
        iz = 1 / Z
        er = (2 * SF2(c)) * iz
        return 0 if 0 < Z and (SG() * (N * iz) + sum(sw(r) * (sqr(abs(sum(pk(PU(r, x), PF(c, x)) for x in range(HM)) * iz - um(r, 0, c)) + er)
            + sqr(abs(sum(pk(PV(r, x), PF(c, x)) for x in range(HM)) * iz - um(r, 1, a)) + er)) - su(r) * (uu(r, 0, b, a) * uu(r, 1, b, c)) for r in range(NK()))
            <= base + ofs(2, c) + hv(0, b, c)) else 1
    return sum(test(c) if W(c) < 4294967296 and WN(c) < 4294967296 else 1 for c in range(MM))
assert (EU() < UP and MM == HM + HM and 0 < SG() and all(0 < gam(v, a) for v in range(3) for a in range(MM))
    and all(und(r, x) <= 65536 for r in range(NK()) for x in range(MM))
    and all(mir(a) < MM and mir(mir(a)) == a for a in range(MM))
    and all(Gr(v, a, x) <= Gn(v, a, x) and Fn(2 - v, mir(a), mir(x)) == Fn(v, a, x) and Gn(2 - v, mir(a), mir(x)) == Gn(v, a, x)
        and F2(a, x) < 4294967296 and G2(a, x) < 4294967296 and ofs(2 - v, mir(a)) == ofs(v, a) for a in range(MM) for v in range(3) for x in range(MM))
    and all(mir(b) < b or upbad(a, b) == 0 for a in range(MM) for b in range(MM)))
```

The certificate's arrays, by value or by size: P0 = 111.91671121173283; E0 = -11.890751801190037; K = 68; nb = 25; nL = 24; C: 71 × 25; nH = 23; f: 25; q: 11 × 25 × 25; H: 11 × 25 × 25; Xd: 25 × 2 × 37950; Xb: 25 × 25 × 11; X0: 25; ts: 25; eps: 25; wc: 68 × 4; dl: 71 × 71; nth: 25 × 71 × 71; nde: 25 × 71 × 71; sub: 68 × 68 × 153; rho: 68 × 68 × 153; Ww: 60; Wa: 60; C1 = 1070.4918236647056; AA = 23.137579710857935; nu = 26; nd: 2 × 28; Fd: 2 × 676 × 676; gam: 3 × 676; hd: 676 × 676; ofs: 3 × 676; NK = 2; und: 2 × 676; umd: 2 × 676; su = [505.8228249836393, -224.47990943274]; otf: 13 × 15 × 676; otg: 13 × 15 × 676; EU = 17.829807425691932; SG = 512; gc: 3 × 32; gs: 3 × 32; gn = [14, 14, 32].

The calls to `show` printed:

```text
[4.401236003669786349277691 +/- 1.10e-25]
```

## Proof

Comments that start with `-->` or `/->` are Lean's own output: what is new in the first goal and its hypotheses before the next tactic, apart from very long entries. In them, … is a subterm that hasn't changed since that goal or hypothesis was last shown.

```lean
/-!
# Bounds on the ground-state energy of a helium-3 monolayer

**Lower bound.** IMS localisation marks the atoms that have a very close neighbour, and the repulsion pays for
them (`ims`, `bad_pay`). The kinetic energy of every other atom is bounded by completing a square with a two- and
three-body vector field (`stein`, `FF`). What is left is a classical energy, which is bounded for every configuration
by a semidefinite certificate for each range of the size of the field (`star_all`), an inequality for all
triangles (`tri_all`) and a positive definite function (`GS_tail`, `GS_box`). No lattice is assumed.

**Upper bound.** The trial state is the antisymmetrised square root of a mixture of products of hat functions, whose
weights are a Bayesian network on the triangular lattice with three parents for each site (`psi`, `PP`, `antisym`).
Its energy is at most a sum of local terms (`trial`), which telescoping terms bound site by site (`En_le`).
-/
noncomputable section
open Numerics Finset MeasureTheory Real
/-! ## From finitely many grid values to an interval -/

def Cub (F : ℝ → ℝ) (m d E : ℝ) : Prop :=
  ∃ c0 c1 c2 c3 : ℝ, ∀ t : ℝ, |t| ≤ 3/2 → |F (m + t*d) - (c0 + c1*t + c2*t^2 + c3*t^3)| ≤ E * t^4

lemma Cub.mono {F G m d E E'} (h : Cub F m d E) (hg : ∀ x, G x = F x) (he : E ≤ E') : Cub G m d E' := by
  obtain ⟨a, b, c, e, h⟩ := h
  --> a b c e : ℝ
  --> h : ∀ (t : ℝ), |t| ≤ 3 / 2 → |F (m + t * d) - (a + b * t + c * t ^ 2 + e * t ^ 3)| ≤ E * t ^ 4
  exact ⟨a, b, c, e, fun t ht => by rw [hg]; /-> t : ℝ;  ht : |t| ≤ 3 / 2  ⊢ |F (m + t * d) - (a + b * t + c * t ^ 2 + e * t ^ 3)| ≤ E' * t ^ 4 -/ exact (h t ht).trans (by gcongr)⟩

lemma Cub.nonneg {F m d E} (h : Cub F m d E) : 0 ≤ E := by
  obtain ⟨a, b, c, e, h⟩ := h
  --> a b c e : ℝ
  --> h : ∀ (t : ℝ), |t| ≤ 3 / 2 → |F (m + t * d) - (a + b * t + c * t ^ 2 + e * t ^ 3)| ≤ E * t ^ 4
  simpa using (abs_nonneg _).trans (h 1 (by norm_num))

lemma Cub.add {F G m d E E'} (h : Cub F m d E) (k : Cub G m d E') : Cub (fun x => F x + G x) m d (E + E') := by
  obtain ⟨a, b, c, e, h⟩ := h
  --> a b c e : ℝ
  --> h : ∀ (t : ℝ), |t| ≤ 3 / 2 → |F (m + t * d) - (a + b * t + c * t ^ 2 + e * t ^ 3)| ≤ E * t ^ 4
  obtain ⟨a', b', c', e', k⟩ := k
  --> a' b' c' e' : ℝ
  --> k : ∀ (t : ℝ), |t| ≤ 3 / 2 → |G (m + t * d) - (a' + b' * t + c' * t ^ 2 + e' * t ^ 3)| ≤ E' * t ^ 4
  refine ⟨a+a', b+b', c+c', e+e', fun t ht => ?_⟩
  --> t : ℝ;  ht : |t| ≤ 3 / 2
  --> ⊢ |(fun x => F x + G x) (m + t * d) - (a + a' + (b + b') * t + (c + c') * t ^ 2 + (e + e') * t ^ 3)| ≤ (E + E') * t ^ 4
  obtain ⟨_, _⟩ := abs_le.1 (h t ht)
  --> left✝ : -(E * t ^ 4) ≤ F (m + t * d) - (a + b * t + c * t ^ 2 + e * t ^ 3)
  --> right✝ : F (m + t * d) - (a + b * t + c * t ^ 2 + e * t ^ 3) ≤ E * t ^ 4
  obtain ⟨_, _⟩ := abs_le.1 (k t ht)
  --> left✝ : -(E' * t ^ 4) ≤ G (m + t * d) - (a' + b' * t + c' * t ^ 2 + e' * t ^ 3)
  --> right✝ : G (m + t * d) - (a' + b' * t + c' * t ^ 2 + e' * t ^ 3) ≤ E' * t ^ 4
  exact abs_le.2 ⟨by linarith, by linarith⟩

lemma Cub.mul {F m d E} (h : Cub F m d E) (k : ℝ) : Cub (fun x => k * F x) m d (|k| * E) := by
  obtain ⟨a, b, c, e, h⟩ := h
  --> a b c e : ℝ
  --> h : ∀ (t : ℝ), |t| ≤ 3 / 2 → |F (m + t * d) - (a + b * t + c * t ^ 2 + e * t ^ 3)| ≤ E * t ^ 4
  refine ⟨k*a, k*b, k*c, k*e, fun t ht => ?_⟩
  --> t : ℝ;  ht : |t| ≤ 3 / 2
  --> ⊢ |(fun x => k * F x) (m + t * d) - (k * a + k * b * t + k * c * t ^ 2 + k * e * t ^ 3)| ≤ |k| * E * t ^ 4
  have := mul_le_mul_of_nonneg_left (h t ht) (abs_nonneg k)
  --> this : |k| * |F (m + t * d) - (a + b * t + c * t ^ 2 + e * t ^ 3)| ≤ |k| * (E * t ^ 4)
  rw [← abs_mul, ← mul_assoc] at this
  --> this : |k * (F (m + t * d) - (a + b * t + c * t ^ 2 + e * t ^ 3))| ≤ |k| * E * t ^ 4
  exact le_trans (le_of_eq (congrArg _ (by ring))) this

lemma Cub.sum {F : ℕ → ℝ → ℝ} {m d} {E : ℕ → ℝ} (n : ℕ) (h : ∀ i, Cub (F i) m d (E i)) :
    Cub (fun x => ∑ i ∈ range n, F i x) m d (∑ i ∈ range n, E i) := by
  induction n with
  --> ⊢ Cub (fun x => ∑ i ∈ range 0, F i x) m d (∑ i ∈ range 0, E i)
  | zero => exact ⟨0, 0, 0, 0, by simp⟩
  --> ih : Cub (fun x => ∑ i ∈ range n, F i x) m d (∑ i ∈ range n, E i)
  --> ⊢ Cub (fun x => ∑ i ∈ range (n + 1), F i x) m d (∑ i ∈ range (n + 1), E i)
  | succ n ih => simp only [sum_range_succ]; /-> ⊢ Cub (fun x => ∑ i ∈ range n, F i x + F n x) m d (∑ i ∈ range n, E i + E n) -/ exact ih.add (h n)

def cw (a : ℕ) : ℝ := if a = 0 then 0 else 1/6
lemma ctl_eq (a x y z) : ctl a x y z = (1 + 2 * cw a) * y + -cw a * x + -cw a * z := by
  unfold ctl cw sixth; /-> ⊢ (if a = 0 then y else y + (y + y - x - z) * (1 / 6)) = (1 + 2 * if a = 0 then 0 else 1 / 6) * y + (-if a = 0 then 0 else 1 / 6) * x + (-if a = 0 then 0 else 1 / 6) * z -/ split_ifs <;> ring

lemma Cub.ctl {F G J m d E} (a) (h : Cub F m d E) (k : Cub G m d E) (l : Cub J m d E) :
    Cub (fun x => ctl a (F x) (G x) (J x)) m d (5/3*E) := by
  refine (((k.mul _).add (h.mul _)).add (l.mul _)).mono (fun x => ctl_eq ..) ?_
  --> ⊢ |1 + 2 * cw a| * E + |(-cw a)| * E + |(-cw a)| * E ≤ 5 / 3 * E
  have := h.nonneg
  --> this : 0 ≤ E
  unfold cw; /-> ⊢ |1 + 2 * if a = 0 then 0 else 1 / 6| * E + |(-if a = 0 then 0 else 1 / 6)| * E + |(-if a = 0 then 0 else 1 / 6)| * E ≤ 5 / 3 * E -/ split_ifs <;> norm_num <;> linarith

lemma Cub.le {F m d E} (h : Cub F m d E) {L x : ℝ} (h0 : 0 ≤ x) (h1 : x ≤ 1)
    (ha : ∀ a < 2, Numerics.ctl a (F (m + (-3/2)*d)) (F (m + (-1/2)*d)) (F (m + (1/2)*d)) ≤ L)
    (hb : ∀ a < 2, Numerics.ctl a (F (m + (-1/2)*d)) (F (m + (1/2)*d)) (F (m + (3/2)*d)) ≤ L) :
    F (m + (x - 1/2)*d) ≤ L + 0.77*E := by
  have hE := h.nonneg
  --> hE : 0 ≤ E
  obtain ⟨a, b, c, e, h⟩ := h
  --> a b c e : ℝ
  --> h : ∀ (t : ℝ), |t| ≤ 3 / 2 → |F (m + t * d) - (a + b * t + c * t ^ 2 + e * t ^ 3)| ≤ E * t ^ 4
  have a0 := ha 0 (by omega); have a1 := ha 1 (by omega)
  --> a0 : Numerics.ctl 0 (F (m + -3 / 2 * d)) (F (m + -1 / 2 * d)) (F (m + 1 / 2 * d)) ≤ L
  --> a1 : Numerics.ctl 1 (F (m + -3 / 2 * d)) (F (m + -1 / 2 * d)) (F (m + 1 / 2 * d)) ≤ L
  have b0 := hb 0 (by omega); have b1 := hb 1 (by omega)
  --> b0 : Numerics.ctl 0 (F (m + -1 / 2 * d)) (F (m + 1 / 2 * d)) (F (m + 3 / 2 * d)) ≤ L
  --> b1 : Numerics.ctl 1 (F (m + -1 / 2 * d)) (F (m + 1 / 2 * d)) (F (m + 3 / 2 * d)) ≤ L
  simp only [Numerics.ctl, sixth, if_true, one_ne_zero, if_false] at a0 a1 b0 b1
  --> a0 : F (m + -1 / 2 * d) ≤ L
  --> a1 : F (m + -1 / 2 * d) + (F (m + -1 / 2 * d) + F (m + -1 / 2 * d) - F (m + -3 / 2 * d) - F (m + 1 / 2 * d)) * (1 / 6) ≤ L
  --> b0 : F (m + 1 / 2 * d) ≤ L
  --> b1 : F (m + 1 / 2 * d) + (F (m + 1 / 2 * d) + F (m + 1 / 2 * d) - F (m + -1 / 2 * d) - F (m + 3 / 2 * d)) * (1 / 6) ≤ L
  have g := fun t (u : -(3/2) ≤ t ∧ t ≤ 3/2) => abs_le.1 (h t (abs_le.2 u))
  --> g : ∀ (t : ℝ), -(3 / 2) ≤ t ∧ t ≤ 3 / 2 → -(E * t ^ 4) ≤ F (m + t * d) - (a + b * t + c * t ^ 2 + e * t ^ 3) ∧ F (m + t * d) - (a + b * t + c * t ^ 2 + e * t ^ 3) ≤ E * t ^ 4
  have y : 0 ≤ 1 - x := by linarith
  have y2 : 0 ≤ 2 - x := by linarith
  have q1 : (x - 1/2)^2 ≤ 1/4 := by nlinarith only [h0, h1]
  have q2 : (x - 1/2)^4 + 1/16 + 82/32 * (x * (1-x)) ≤ 0.77 := by nlinarith only [q1, sq_nonneg (x-1/2)]
  linear_combination (1-x)^3 * a0 + ((1-x)*x*(2-x)) * a1 + x^3 * b0 + (x*(1-x)*(1+x)) * b1
    + (g (x-1/2) ⟨by linarith, by linarith⟩).2 + ((1-x)*x*(2-x)/6) * (g (-3/2) (by norm_num)).2
    + (x*(1-x)*(1+x)/6) * (g (3/2) (by norm_num)).2 + ((1+x)*(1-x)*(2-x)/2) * (g (-1/2) (by norm_num)).1
    + ((1+x)*x*(2-x)/2) * (g (1/2) (by norm_num)).1 + E * q2

lemma cover (g : ℕ → ℝ) (n : ℕ) {x : ℝ} (h0 : g 0 ≤ x) (h1 : x < g n) : ∃ i < n, g i ≤ x ∧ x < g (i+1) := by
  induction n with
  | zero => linarith
  | succ n ih =>
    rcases lt_or_ge x (g n) with h | h
    · obtain ⟨i, a, b⟩ := ih h; exact ⟨i, by omega, b⟩
    · exact ⟨n, by omega, h, h1⟩

lemma cover' {a d x : ℝ} {s : ℕ} (hs : 0 < s) (hd : 0 < d) (h0 : a ≤ x) (h1 : x ≤ a + s*d) :
    ∃ i < s, ∃ y : ℝ, 0 ≤ y ∧ y ≤ 1 ∧ x = a + (i + y) * d := by
  rcases h1.lt_or_eq with h | h
  --> h : x < a + ↑s * d
  · obtain ⟨i, hi, u, v⟩ := cover (fun i => a + i*d) s (by simpa) h
    --> i : ℕ;  hi : i < s;  u : a + ↑i * d ≤ x;  v : x < a + ↑(i + 1) * d
    push_cast at v
    --> v : x < a + (↑i + 1) * d
    exact ⟨i, hi, (x - a - i*d)/d, div_nonneg (by linarith) hd.le, (div_le_one hd).2 (by linarith), by field_simp; /-> ⊢ x = a + (↑i * d + (x - a - ↑i * d)) -/ ring⟩
  --> h : x = a + ↑s * d
  · exact ⟨s-1, by omega, 1, by simp, le_rfl, by simp [h, hs]⟩

def gp (a d : ℝ) (t : ℕ) : ℝ := a + ((t:ℝ) - 1) * d
def ct (a d : ℝ) (t c : ℕ) (F : ℝ → ℝ) : ℝ := ctl c (F (gp a d t)) (F (gp a d (t+1))) (F (gp a d (t+2)))

lemma everett (F : ℝ → ℝ) (a w : ℝ) {x E L : ℝ} {s : ℕ} (hs : 0 < s) (hw : 0 < w) (h0 : a ≤ x) (h1 : x ≤ a + w)
    (hc : ∀ m, a ≤ m → m ≤ a + w → Cub F m (w/s) E)
    (h : ∀ t < s+1, |a + t * (w/s) - x| ≤ w/s → ∀ c < 2, ct a (w/s) t c F ≤ L - 0.77 * E) : F x ≤ L := by
  have hd : 0 < w/s := by positivity
  have e : w = s * (w/s) := by field_simp
  generalize w/s = d at *
  --> d : ℝ;  hc : ∀ (m : ℝ), a ≤ m → m ≤ a + w → Cub F m d E
  --> h : ∀ t < s + 1, |a + ↑t * d - x| ≤ d → ∀ c < 2, ct a d t c F ≤ L - 0.77 * E;  hd : 0 < d
  --> e : w = ↑s * d
  subst e
  --> hw : 0 < ↑s * d;  h1 : x ≤ a + ↑s * d;  hc : ∀ (m : ℝ), a ≤ m → m ≤ a + ↑s * d → Cub F m d E
  obtain ⟨i, hi, y, y0, y1, rfl⟩ := cover' hs hd h0 h1
  --> i : ℕ;  hi : i < s;  y : ℝ;  y0 : 0 ≤ y;  y1 : y ≤ 1;  h0 : a ≤ a + (↑i + y) * d
  --> h : ∀ t < s + 1, |a + ↑t * d - (a + (↑i + y) * d)| ≤ d → ∀ c < 2, ct a d t c F ≤ L - 0.77 * E
  --> h1 : a + (↑i + y) * d ≤ a + ↑s * d  ⊢ F (a + (↑i + y) * d) ≤ L
  have i1 : (i:ℝ) + 1 ≤ s := by exact_mod_cast hi
  have i0 : (0:ℝ) ≤ i := by positivity
  have := (hc (a + (i + 1/2)*d) (by nlinarith) (by nlinarith)).le (L := L - 0.77*E) y0 y1 ?_ ?_
  --> this : F (a + (↑i + 1 / 2) * d + (y - 1 / 2) * d) ≤ L - 0.77 * E + 0.77 * E
  · convert this using 2 <;> ring
  --> ⊢ ∀ a_1 < 2, ctl a_1 (F (a + (↑i + 1 / 2) * d + -3 / 2 * d)) (F (a + (↑i + 1 / 2) * d + -1 / 2 * d)) (F (a + (↑i + 1 / 2) * d + 1 / 2 * d)) ≤ L - 0.77 * E
  · intro c hc
    --> c : ℕ;  hc : c < 2  ⊢ ctl c … … … ≤ L - 0.77 * E
    refine le_trans (le_of_eq ?_) (h i (by omega) (abs_le.2 ⟨by nlinarith, by nlinarith⟩) c hc)
    --> ⊢ … = ct a d i c F
    unfold ct gp; push_cast; /-> ⊢ … = ctl c (F (a + (↑i - 1) * d)) (F (a + (↑i + 1 - 1) * d)) (F (a + (↑i + 2 - 1) * d)) -/ congr 2 <;> ring
  --> ⊢ ∀ a_1 < 2, ctl a_1 (F (a + (↑i + 1 / 2) * d + -1 / 2 * d)) (F (a + (↑i + 1 / 2) * d + 1 / 2 * d)) (F (a + (↑i + 1 / 2) * d + 3 / 2 * d)) ≤ L - 0.77 * E
  · intro c hc
    --> c : ℕ;  hc : c < 2  ⊢ ctl c … … … ≤ L - 0.77 * E
    refine le_trans (le_of_eq ?_) (h (i+1) (by omega) (abs_le.2 ⟨by push_cast; nlinarith, by push_cast; nlinarith⟩) c hc)
    --> ⊢ … = ct a d (i + 1) c F
    unfold ct gp; push_cast; /-> ⊢ … = ctl c (F (a + (↑i + 1 - 1) * d)) (F (a + (↑i + 1 + 1 - 1) * d)) (F (a + (↑i + 1 + 2 - 1) * d)) -/ congr 2 <;> ring

lemma cos_taylor (n : ℕ) : ∀ p y : ℝ, 0 ≤ y →
    |cos (p + y) - ∑ k ∈ range n, cos (p + k * (π/2)) * (y^k / k.factorial)| ≤ y^n / n.factorial := by
  have D (k : ℕ) (y : ℝ) : HasDerivAt (fun y : ℝ => y^(k+1) / (k+1).factorial) (y^k / k.factorial) y := by
    refine ((hasDerivAt_pow (k+1) y).div_const _).congr_deriv ?_
    --> ⊢ ↑(k + 1) * y ^ (k + 1 - 1) / ↑(k + 1).factorial = y ^ k / ↑k.factorial
    simp [Nat.factorial_succ]; /-> ⊢ (↑k + 1) * y ^ k / ((↑k + 1) * ↑k.factorial) = y ^ k / ↑k.factorial -/ field_simp
  induction n with
  --> ⊢ ∀ (p y : ℝ), 0 ≤ y → |cos (p + y) - ∑ k ∈ range 0, …| ≤ y ^ 0 / ↑(Nat.factorial 0)
  | zero => intro p y _; /-> p y : ℝ;  a✝ : 0 ≤ y -/ simpa using abs_cos_le_one _
  | succ n ih =>
    --> ih : ∀ (p y : ℝ), 0 ≤ y → |cos (p + y) - ∑ k ∈ range n, cos (p + ↑k * (π / 2)) * (y ^ k / ↑k.factorial)| ≤ y ^ n / ↑n.factorial
    --> ⊢ ∀ (p y : ℝ), 0 ≤ y → |cos (p + y) - ∑ k ∈ range (n + 1), …| ≤ y ^ (n + 1) / ↑(n + 1).factorial
    intro p y hy
    --> p y : ℝ;  hy : 0 ≤ y
    have d (y : ℝ) : HasDerivAt (fun y => cos (p + y) - ∑ k ∈ range (n+1), cos (p + k * (π/2)) * (y^k / k.factorial))
        (cos (p + π/2 + y) - ∑ k ∈ range n, cos (p + π/2 + k * (π/2)) * (y^k / k.factorial)) y := by
      simp only [sum_range_succ', pow_zero]
      --> ⊢ HasDerivAt (fun y => cos (p + y) - (∑ k ∈ range n, cos (p + ↑(k + 1) * (π / 2)) * (y ^ (k + 1) / ↑(k + 1).factorial) + cos (p + ↑0 * (π / 2)) * (1 / ↑(Nat.factorial 0)))) … y
      refine HasDerivAt.fun_sub ((((hasDerivAt_id' y).const_add p).cos).congr_deriv ?_) (.add_const _ (.fun_sum fun k _ => ((D k y).const_mul _).congr_deriv ?_))
      --> ⊢ -sin (p + y) * 1 = cos (p + π / 2 + y)
      · rw [add_right_comm, cos_add_pi_div_two]; /-> ⊢ -sin (p + y) * 1 = -sin (p + y) -/ simp
      --> k : ℕ;  x✝ : k ∈ range n  ⊢ cos (p + ↑(k + 1) * (π / 2)) * (y ^ k / ↑k.factorial) = …
      · push_cast; congr 2; /-> ⊢ p + (↑k + 1) * (π / 2) = p + π / 2 + ↑k * (π / 2) -/ ring
    exact image_norm_le_of_norm_deriv_right_le_deriv_boundary (a := 0) (b := y)
      (fun x _ => (d x).continuousAt.continuousWithinAt) (fun x _ => (d x).hasDerivWithinAt)
      (by simp [sum_range_succ']) (D n) (fun x hx => ih _ x hx.1) ⟨hy, le_rfl⟩

lemma cos4 (p y : ℝ) : |cos (p + y) - (cos p - sin p * y - cos p * y^2/2 + sin p * y^3/6)| ≤ y^4/24 := by
  wlog hy : 0 ≤ y generalizing p y
  --> this : ∀ (p y : ℝ), 0 ≤ y → |cos (p + y) - (cos p - sin p * y - cos p * y ^ 2 / 2 + sin p * y ^ 3 / 6)| ≤ y ^ 4 / 24
  --> hy : ¬0 ≤ y
  · have := this (-p) (-y) (by linarith)
    --> this : |cos (-p + -y) - (cos (-p) - sin (-p) * -y - cos (-p) * (-y) ^ 2 / 2 + sin (-p) * (-y) ^ 3 / 6)| ≤ (-y) ^ 4 / 24
    rw [← neg_add, cos_neg, cos_neg, sin_neg] at this
    --> this : |cos (p + y) - (cos p - -sin p * -y - cos p * (-y) ^ 2 / 2 + -sin p * (-y) ^ 3 / 6)| ≤ (-y) ^ 4 / 24
    convert this using 2 <;> ring
  --> hy : 0 ≤ y
  have := cos_taylor 4 p y hy
  --> this : |cos (p + y) - ∑ k ∈ range 4, cos (p + ↑k * (π / 2)) * (y ^ k / ↑k.factorial)| ≤ y ^ 4 / ↑(Nat.factorial 4)
  simp only [sum_range_succ, Nat.cast_succ, add_mul, ← add_assoc, one_mul, cos_add_pi_div_two, sin_add_pi_div_two] at this
  --> this : |cos (p + y) - (∑ k ∈ range 0, … + cos (p + ↑0 * (π / 2)) * (y ^ 0 / ↑(Nat.factorial 0)) + -sin (p + ↑0 * (π / 2)) * (y ^ 1 / ↑(Nat.factorial 1)) + -cos (p + ↑0 * (π / 2)) * (y ^ 2 / ↑(Nat.factorial 2)) + - -sin (p + ↑0 * (π / 2)) * (y ^ 3 / ↑(Nat.factorial 3)))| ≤ y ^ 4 / ↑(Nat.factorial 4)
  norm_num [Nat.factorial] at this
  --> this : |cos (p + y) - (cos p + -(sin p * y) + -(cos p * (y ^ 2 / 2)) + sin p * (y ^ 3 / 6))| ≤ y ^ 4 / 24
  exact le_trans (le_of_eq (congrArg _ (by ring))) this

lemma cub_cos (w p m d : ℝ) : Cub (fun x => cos (w*x + p)) m d ((w*d)^4/24) := by
  refine ⟨cos (w*m+p), -sin (w*m+p) * (w*d), -cos (w*m+p) * (w*d)^2/2, sin (w*m+p) * (w*d)^3/6, fun t _ => ?_⟩
  --> t : ℝ;  x✝ : |t| ≤ 3 / 2
  --> ⊢ |(fun x => cos (w * x + p)) (m + t * d) - (cos (w * m + p) + -sin (w * m + p) * (w * d) * t + -cos (w * m + p) * (w * d) ^ 2 / 2 * t ^ 2 + sin (w * m + p) * (w * d) ^ 3 / 6 * t ^ 3)| ≤ (w * d) ^ 4 / 24 * t ^ 4
  have := cos4 (w*m+p) (w*d*t)
  --> this : |cos (w * m + p + w * d * t) - (cos (w * m + p) - sin (w * m + p) * (w * d * t) - cos (w * m + p) * (w * d * t) ^ 2 / 2 + sin (w * m + p) * (w * d * t) ^ 3 / 6)| ≤ (w * d * t) ^ 4 / 24
  ring_nf at this ⊢; exact this

/-- A majorant for the first Taylor coefficients and the remainder. -/
def Maj (e : ℝ) : ℕ → (ℝ → ℝ) → ℝ → Prop
  | 0, F, A => ∀ t : ℝ, |t| ≤ 3/2 → |F t| ≤ A
  | n+1, F, A => |e| ≤ 1/2 ∧ ∃ c G B, Maj e n G B ∧ |c| + B ≤ A ∧ ∀ t : ℝ, |t| ≤ 3/2 → F t = c + e * t * G t

lemma Maj.down {e n} : ∀ {F A}, Maj e (n+1) F A → Maj e n F A := by
  induction n with
  | zero =>
    --> ⊢ ∀ {F : ℝ → ℝ} {A : ℝ}, Maj e (0 + 1) F A → Maj e 0 F A
    rintro F A ⟨he, c, G, B, h, k, l⟩ t ht
    --> F : ℝ → ℝ;  A : ℝ;  he : |e| ≤ 1 / 2;  c : ℝ;  G : ℝ → ℝ;  B : ℝ;  h : Maj e 0 G B;  k : |c| + B ≤ A
    --> l : ∀ (t : ℝ), |t| ≤ 3 / 2 → F t = c + e * t * G t;  t : ℝ;  ht : |t| ≤ 3 / 2  ⊢ |F t| ≤ A
    have := h t ht
    --> this : |G t| ≤ B
    have := abs_nonneg (G t)
    --> this : 0 ≤ |G t|
    grw [l t ht, abs_add_le, abs_mul, abs_mul, he, ht]; /-> ⊢ |c| + 1 / 2 * (3 / 2) * |G t| ≤ A -/ linarith
  --> ih : ∀ {F : ℝ → ℝ} {A : ℝ}, Maj e (n + 1) F A → Maj e n F A
  --> ⊢ ∀ {F : ℝ → ℝ} {A : ℝ}, Maj e (n + 1 + 1) F A → Maj e (n + 1) F A
  | succ n ih => rintro F A ⟨he, c, G, B, h, k⟩; /-> F : ℝ → ℝ;  A : ℝ;  he : |e| ≤ 1 / 2;  c : ℝ;  G : ℝ → ℝ;  B : ℝ;  h : Maj e (n + 1) G B;  k : |c| + B ≤ A ∧ ∀ (t : ℝ), |t| ≤ 3 / 2 → F t = c + e * t * G t -/ exact ⟨he, c, G, B, ih h, k⟩

lemma Maj.zero {e n F A} (h : Maj e n F A) : Maj e 0 F A := by
  induction n with
  --> h : Maj e 0 F A
  | zero => exact h
  --> ih : Maj e n F A → Maj e 0 F A;  h : Maj e (n + 1) F A
  | succ n ih => exact ih h.down

lemma Maj.nonneg {e n F A} (h : Maj e n F A) : 0 ≤ A := (abs_nonneg _).trans (h.zero 0 (by norm_num))

lemma Maj.congr {e n F G A B} (h : Maj e n F A) (k : ∀ t : ℝ, |t| ≤ 3/2 → G t = F t) (l : A = B) : Maj e n G B := by
  subst l
  --> ⊢ Maj e n G A
  cases n with
  --> h : Maj e 0 F A  ⊢ Maj e 0 G A
  | zero => intro t ht; rw [k t ht]; /-> t : ℝ;  ht : |t| ≤ 3 / 2  ⊢ |F t| ≤ A -/ exact h t ht
  --> h : Maj e (n + 1) F A  ⊢ Maj e (n + 1) G A
  | succ n => obtain ⟨he, c, G, B, h, a, b⟩ := h; /-> k : ∀ (t : ℝ), |t| ≤ 3 / 2 → G✝ t = F t;  he : |e| ≤ 1 / 2;  c : ℝ;  h : Maj e n G B;  a : |c| + B ≤ A;  b : ∀ (t : ℝ), |t| ≤ 3 / 2 → F t = c + e * t * G t  ⊢ Maj e (n + 1) G✝ A -/ exact ⟨he, c, G, B, h, a, fun t ht => (k t ht).trans (b t ht)⟩

lemma Maj.const {e : ℝ} {n} (he : |e| ≤ 1/2) (c : ℝ) : Maj e n (fun _ => c) |c| := by
  induction n generalizing c with
  --> ⊢ Maj e 0 (fun x => c) |c|
  | zero => intro t _; /-> t : ℝ;  a✝ : |t| ≤ 3 / 2  ⊢ |(fun x => c) t| ≤ |c| -/ exact le_rfl
  --> ih : ∀ (c : ℝ), Maj e n (fun x => c) |c|  ⊢ Maj e (n + 1) (fun x => c) |c|
  | succ n ih => exact ⟨he, c, _, _, ih 0, by simp, by simp⟩

lemma Maj.add {e n F G A B} (h : Maj e n F A) (k : Maj e n G B) : Maj e n (fun t => F t + G t) (A + B) := by
  induction n generalizing F G A B with
  --> h : Maj e 0 F A;  k : Maj e 0 G B  ⊢ Maj e 0 (fun t => F t + G t) (A + B)
  | zero => intro t ht; /-> t : ℝ;  ht : |t| ≤ 3 / 2  ⊢ |(fun t => F t + G t) t| ≤ A + B -/ exact (abs_add_le _ _).trans (add_le_add (h t ht) (k t ht))
  | succ n ih =>
    --> ih : ∀ {F G : ℝ → ℝ} {A B : ℝ}, Maj e n F A → Maj e n G B → Maj e n (fun t => F t + G t) (A + B)
    --> h : Maj e (n + 1) F A;  k : Maj e (n + 1) G B  ⊢ Maj e (n + 1) (fun t => F t + G t) (A + B)
    obtain ⟨he, c, _, _, h, a, b⟩ := h
    --> he : |e| ≤ 1 / 2;  c : ℝ;  h : Maj e n w✝¹ w✝;  a : |c| + w✝ ≤ A
    --> b : ∀ (t : ℝ), |t| ≤ 3 / 2 → F t = c + e * t * w✝¹ t
    obtain ⟨he, c', _, _, k, a', b'⟩ := k
    --> h : Maj e n w✝³ w✝²;  a : |c| + w✝² ≤ A;  b : ∀ (t : ℝ), |t| ≤ 3 / 2 → F t = c + e * t * w✝³ t
    --> c' : ℝ;  k : Maj e n w✝¹ w✝;  a' : |c'| + w✝ ≤ B
    --> b' : ∀ (t : ℝ), |t| ≤ 3 / 2 → G t = c' + e * t * w✝¹ t
    exact ⟨he, c+c', _, _, ih h k, by linarith [abs_add_le c c'], fun t ht => by linear_combination b t ht + b' t ht⟩

lemma Maj.mul {e n F G A B} (h : Maj e n F A) (k : Maj e n G B) : Maj e n (fun t => F t * G t) (A * B) := by
  induction n generalizing F G A B with
  --> h : Maj e 0 F A;  k : Maj e 0 G B  ⊢ Maj e 0 (fun t => F t * G t) (A * B)
  | zero => intro t ht; rw [abs_mul]; /-> t : ℝ;  ht : |t| ≤ 3 / 2  ⊢ |F t| * |G t| ≤ A * B -/ exact mul_le_mul (h t ht) (k t ht) (abs_nonneg _) h.nonneg
  | succ n ih =>
    --> ih : ∀ {F G : ℝ → ℝ} {A B : ℝ}, Maj e n F A → Maj e n G B → Maj e n (fun t => F t * G t) (A * B)
    --> h : Maj e (n + 1) F A;  k : Maj e (n + 1) G B  ⊢ Maj e (n + 1) (fun t => F t * G t) (A * B)
    have k0 := k.down
    --> k0 : Maj e n G B
    have := k.nonneg
    --> this : 0 ≤ B
    obtain ⟨he, c, F', _, h, a, b⟩ := h
    --> he : |e| ≤ 1 / 2;  c : ℝ;  F' : ℝ → ℝ;  h : Maj e n F' w✝;  a : |c| + w✝ ≤ A
    --> b : ∀ (t : ℝ), |t| ≤ 3 / 2 → F t = c + e * t * F' t
    obtain ⟨he, c', _, _, k, a', b'⟩ := k
    --> h : Maj e n F' w✝²;  a : |c| + w✝² ≤ A;  c' : ℝ;  k : Maj e n w✝¹ w✝;  a' : |c'| + w✝ ≤ B
    --> b' : ∀ (t : ℝ), |t| ≤ 3 / 2 → G t = c' + e * t * w✝¹ t
    refine ⟨he, c*c', _, _, (ih (.const he c) k).add (ih h k0), ?_, fun t ht => by linear_combination G t * b t ht + c * b' t ht⟩
    --> ⊢ |c * c'| + (|c| * w✝ + w✝² * B) ≤ A * B
    rw [abs_mul]; /-> ⊢ |c| * |c'| + (|c| * w✝ + w✝² * B) ≤ A * B -/ linear_combination B * a + |c| * a'

lemma Maj.inv {e n F A a} (h : Maj e n F A) (ha : A < a) : Maj e n (fun t => 1 / (a + F t)) (1 / (a - A)) := by
  have p : 0 < a - A := by linarith
  have z := fun t ht => (abs_le.1 (h.zero t ht)).1
  --> z : ∀ (t : ℝ), |t| ≤ 3 / 2 → -A ≤ F t
  induction n with
  | zero =>
    --> h : Maj e 0 F A  ⊢ Maj e 0 (fun t => 1 / (a + F t)) (1 / (a - A))
    intro t ht
    --> t : ℝ;  ht : |t| ≤ 3 / 2  ⊢ |(fun t => 1 / (a + F t)) t| ≤ 1 / (a - A)
    rw [abs_of_pos (one_div_pos.2 (by linarith [z t ht]))]
    --> ⊢ (fun t => 1 / (a + F t)) t ≤ 1 / (a - A)
    exact one_div_le_one_div_of_le p (by linarith [z t ht])
  | succ n ih =>
    --> ih : Maj e n F A → Maj e n (fun t => 1 / (a + F t)) (1 / (a - A));  h : Maj e (n + 1) F A
    --> ⊢ Maj e (n + 1) (fun t => 1 / (a + F t)) (1 / (a - A))
    have k := ih h.down
    --> k : Maj e n (fun t => 1 / (a + F t)) (1 / (a - A))
    obtain ⟨he, c, G, B, h, u, b⟩ := h
    --> he : |e| ≤ 1 / 2;  c : ℝ;  G : ℝ → ℝ;  B : ℝ;  h : Maj e n G B;  u : |c| + B ≤ A
    --> b : ∀ (t : ℝ), |t| ≤ 3 / 2 → F t = c + e * t * G t
    have p2 : 0 < a + c := by linarith [neg_abs_le c, h.nonneg]
    refine ⟨he, 1/(a+c), _, _, (Maj.const he (-(1/(a+c)))).mul (h.mul k), ?_, fun t ht => ?_⟩
    --> ⊢ |1 / (a + c)| + |(-(1 / (a + c)))| * (B * (1 / (a - A))) ≤ 1 / (a - A)
    · rw [abs_neg, abs_of_pos (by positivity)]; field_simp; /-> ⊢ a - A + B ≤ a + c -/ linarith [neg_abs_le c]
    --> t : ℝ;  ht : |t| ≤ 3 / 2
    --> ⊢ (fun t => 1 / (a + F t)) t = 1 / (a + c) + e * t * (-(1 / (a + c)) * (G t * (1 / (a + F t))))
    · have : 0 < a + F t := by linarith [z t ht]
      field_simp; /-> ⊢ a + c = a + F t + -(e * t * G t) -/ linarith [b t ht]

lemma Maj.pow {e n F A} (h : Maj e (n+1) F A) (k : ℕ) : Maj e (n+1) (fun t => F t ^ k) (A ^ k) := by
  induction k with
  --> ⊢ Maj e (n + 1) (fun t => F t ^ 0) (A ^ 0)
  | zero => simpa using Maj.const h.1 1
  --> ih : Maj e (n + 1) (fun t => F t ^ k) (A ^ k)  ⊢ Maj e (n + 1) (fun t => F t ^ (k + 1)) (A ^ (k + 1))
  | succ k ih => simp only [pow_succ]; /-> ⊢ Maj e (n + 1) (fun t => F t ^ k * F t) (A ^ k * A) -/ exact ih.mul h

lemma Maj.sum {e : ℝ} {n} {F : ℕ → ℝ → ℝ} {A : ℕ → ℝ} (he : |e| ≤ 1/2) {k : ℕ} (h : ∀ i < k, Maj e n (F i) (A i)) :
    Maj e n (fun t => ∑ i ∈ range k, F i t) (∑ i ∈ range k, A i) := by
  induction k with
  --> h : ∀ i < 0, Maj e n (F i) (A i)  ⊢ Maj e n (fun t => ∑ i ∈ range 0, F i t) (∑ i ∈ range 0, A i)
  | zero => simpa using Maj.const he 0
  --> ih : (∀ i < k, Maj e n (F i) (A i)) → Maj e n (fun t => ∑ i ∈ range k, F i t) (∑ i ∈ range k, A i)
  --> h : ∀ i < k + 1, Maj e n (F i) (A i)
  --> ⊢ Maj e n (fun t => ∑ i ∈ range (k + 1), F i t) (∑ i ∈ range (k + 1), A i)
  | succ k ih => simp only [sum_range_succ]; /-> ⊢ Maj e n (fun t => ∑ i ∈ range k, F i t + F k t) (∑ i ∈ range k, A i + A k) -/ exact (ih fun i _ => h i (by omega)).add (h k (by omega))

lemma Maj.cub {e m d A} {F : ℝ → ℝ} (h : Maj e 4 (fun t => F (m + t*d)) A) : Cub F m d (e^4 * A) := by
  obtain ⟨_, c0, _, _, ⟨_, c1, _, _, ⟨_, c2, _, _, ⟨_, c3, G, _, h, _, h3⟩, _, h2⟩, _, h1⟩, _, h0⟩ := h
  --> left✝⁷ : |e| ≤ 1 / 2;  c0 : ℝ;  left✝⁶ : |e| ≤ 1 / 2;  c1 : ℝ;  left✝⁵ : |e| ≤ 1 / 2;  c2 : ℝ
  --> left✝⁴ : |e| ≤ 1 / 2;  c3 : ℝ;  G : ℝ → ℝ;  h : Maj e 0 G w✝;  left✝³ : |c3| + w✝ ≤ w✝¹
  --> h3 : ∀ (t : ℝ), |t| ≤ 3 / 2 → w✝² t = c3 + e * t * G t;  left✝² : |c2| + w✝¹ ≤ w✝³
  --> h2 : ∀ (t : ℝ), |t| ≤ 3 / 2 → w✝⁴ t = c2 + e * t * w✝² t;  left✝¹ : |c1| + w✝³ ≤ w✝⁵
  --> h1 : ∀ (t : ℝ), |t| ≤ 3 / 2 → w✝⁶ t = c1 + e * t * w✝⁴ t;  left✝ : |c0| + w✝⁵ ≤ A
  --> h0 : ∀ (t : ℝ), |t| ≤ 3 / 2 → (fun t => F (m + t * d)) t = c0 + e * t * w✝⁶ t
  refine ⟨c0, c1*e, c2*e^2, c3*e^3, fun t ht => ?_⟩
  --> t : ℝ;  ht : |t| ≤ 3 / 2
  --> ⊢ |F (m + t * d) - (c0 + c1 * e * t + c2 * e ^ 2 * t ^ 2 + c3 * e ^ 3 * t ^ 3)| ≤ e ^ 4 * A * t ^ 4
  have : |G t| ≤ A := by linarith [h t ht, abs_nonneg c0, abs_nonneg c1, abs_nonneg c2, abs_nonneg c3]
  simp only at h0
  --> h0 : ∀ (t : ℝ), |t| ≤ 3 / 2 → F (m + t * d) = c0 + e * t * w✝⁶ t
  rw [h0 t ht, h1 t ht, h2 t ht, h3 t ht]
  --> ⊢ |c0 + e * t * (c1 + e * t * (c2 + e * t * (c3 + e * t * G t))) - …| ≤ e ^ 4 * A * t ^ 4
  rw [abs_le] at this ⊢
  --> this : -A ≤ G t ∧ G t ≤ A
  --> ⊢ -(e ^ 4 * A * t ^ 4) ≤ … ∧ c0 + e * t * (c1 + e * t * (c2 + e * t * (c3 + e * t * G t))) - (c0 + c1 * e * t + c2 * e ^ 2 * t ^ 2 + c3 * e ^ 3 * t ^ 3) ≤ e ^ 4 * A * t ^ 4
  exact ⟨by linear_combination (e^4*t^4) * this.1, by linear_combination (e^4*t^4) * this.2⟩
end

noncomputable section
open Numerics Finset MeasureTheory Real
/-! ## The radial splines -/

def rp (n : ℕ) (t : ℝ) : ℝ := max t 0 ^ (n+1)
lemma rp_pos {n} {t : ℝ} (h : 0 ≤ t) : rp n t = t^(n+1) := by simp [rp, h]
lemma rp_neg {n} {t : ℝ} (h : t ≤ 0) : rp n t = 0 := by simp [rp, h]
@[fun_prop] lemma rp_cont (n) : Continuous (rp n) := by unfold rp; /-> ⊢ Continuous fun t => max t 0 ^ (n + 1) -/ fun_prop
lemma rp_der (n t) : HasDerivAt (rp (n+1)) ((n+2) * rp n t) t := by
  refine hasDerivAt_of_hasDerivAt_of_ne' (g := fun t => (n+2) * rp n t) (x := 0) (fun y hy => ?_) (by fun_prop) (by fun_prop) t
  --> y : ℝ;  hy : y ≠ 0  ⊢ HasDerivAt (rp (n + 1)) ((↑n + 2) * rp n y) y
  rcases hy.lt_or_gt with h | h
  --> h : y < 0
  · rw [rp_neg h.le, mul_zero]
    --> ⊢ HasDerivAt (rp (n + 1)) 0 y
    exact (hasDerivAt_const y (0:ℝ)).congr_of_eventuallyEq ((eventually_le_nhds h).mono fun _ => rp_neg)
  --> h : 0 < y
  · rw [rp_pos h.le]
    --> ⊢ HasDerivAt (rp (n + 1)) ((↑n + 2) * y ^ (n + 1)) y
    exact ((hasDerivAt_pow (n+2) y).congr_of_eventuallyEq ((eventually_ge_nhds h).mono fun _ => rp_pos)).congr_deriv (by simp)

def BN (n : ℕ) (t : ℝ) : ℝ := rp n (t+3) - 4 * rp n (t+2) + 6 * rp n (t+1) - 4 * rp n (t+0) + rp n (t + -1)
lemma BN_zero {n} {t : ℝ} (hn : n = 1 ∨ n = 2) (h : t ≤ -3 ∨ 1 ≤ t) : BN n t = 0 := by
  rcases h with h | h
  --> h : t ≤ -3
  · simp (disch := with_unfolding_all linarith) only [BN, rp_neg]; /-> ⊢ 0 - 4 * 0 + 6 * 0 - 4 * 0 + 0 = 0 -/ ring
  --> h : 1 ≤ t
  · simp (disch := with_unfolding_all linarith) only [BN, rp_pos]; /-> ⊢ (t + 3) ^ (n + 1) - 4 * (t + 2) ^ (n + 1) + 6 * (t + 1) ^ (n + 1) - 4 * (t + 0) ^ (n + 1) + (t + -1) ^ (n + 1) = 0 -/ rcases hn with rfl | rfl <;> ring
lemma BN_der (t) : HasDerivAt (BN 2) (3 * BN 1 t) t := by
  have d (c) := (rp_der 1 (t+c)).comp_add_const t c
  --> d : ∀ (c : ℝ), HasDerivAt (fun x => rp (1 + 1) (x + c)) ((↑1 + 2) * rp 1 (t + c)) t
  refine (((((d 3).fun_sub ((d 2).const_mul 4)).fun_add ((d 1).const_mul 6)).fun_sub ((d 0).const_mul 4)).fun_add (d (-1))).congr_deriv ?_
  --> ⊢ (↑1 + 2) * rp 1 (t + 3) - 4 * ((↑1 + 2) * rp 1 (t + 2)) + 6 * ((↑1 + 2) * rp 1 (t + 1)) - 4 * ((↑1 + 2) * rp 1 (t + 0)) + (↑1 + 2) * rp 1 (t + -1) = 3 * BN 1 t
  unfold BN; push_cast; /-> ⊢ (1 + 2) * rp 1 (t + 3) - 4 * ((1 + 2) * rp 1 (t + 2)) + 6 * ((1 + 2) * rp 1 (t + 1)) - 4 * ((1 + 2) * rp 1 (t + 0)) + (1 + 2) * rp 1 (t + -1) = 3 * (rp 1 (t + 3) - 4 * rp 1 (t + 2) + 6 * rp 1 (t + 1) - 4 * rp 1 (t + 0) + rp 1 (t + -1)) -/ ring
def SN (n a : ℕ) (r : ℝ) : ℝ := ∑ g ∈ range (K+3), C g a * BN n (10*r - (15 + g))
def spl (r : ℝ) (a : ℕ) : ℝ := SN 2 a r / 6
def spd (r : ℝ) (a : ℕ) : ℝ := SN 1 a r * 5
lemma spl_der (a r) : HasDerivAt (spl · a) (spd r a) r := by
  refine ((HasDerivAt.fun_sum fun (g : ℕ) _ => ((BN_der _).comp r (((hasDerivAt_id' r).const_mul 10).sub_const (15+(g:ℝ)))).const_mul (C g a)).div_const 6).congr_deriv ?_
  --> ⊢ (∑ i ∈ range (K + 3), C i a * (3 * BN 1 (10 * r - (15 + ↑i)) * (10 * 1))) / 6 = spd r a
  simp only [spd, SN, sum_div, sum_mul]; /-> ⊢ ∑ i ∈ range (K + 3), … / 6 = ∑ i ∈ range (K + 3), C i a * BN 1 (10 * r - (15 + ↑i)) * 5 -/ exact sum_congr rfl fun _ _ => by ring
lemma spd_cont (a) : Continuous (spd · a) := by unfold spd SN BN; /-> ⊢ Continuous fun x => (∑ g ∈ range (K + 3), C g a * (rp 1 (10 * x - (15 + ↑g) + 3) - 4 * rp 1 (10 * x - (15 + ↑g) + 2) + 6 * rp 1 (10 * x - (15 + ↑g) + 1) - 4 * rp 1 (10 * x - (15 + ↑g) + 0) + rp 1 (10 * x - (15 + ↑g) + -1))) * 5 -/ fun_prop
lemma spl_small {r : ℝ} {a} (h : r ≤ 1) : spl r a = 0 := by
  rw [spl, SN, sum_eq_zero fun g _ => ?_, zero_div]
  --> g : ℕ;  x✝ : g ∈ range (K + 3)  ⊢ C g a * BN 2 (10 * r - (15 + ↑g)) = 0
  rw [BN_zero (by simp) (.inl (by linarith [g.cast_nonneg (α := ℝ)])), mul_zero]
lemma SN_large (F : Facts) {n r a} (hn : n = 1 ∨ n = 2) (h : R ≤ r) (ha : a < nH) : SN n a r = 0 := by
  refine sum_eq_zero fun g hg => ?_
  --> g : ℕ;  hg : g ∈ range (K + 3)  ⊢ C g a * BN n (10 * r - (15 + ↑g)) = 0
  rcases lt_or_ge g K with k | k
  --> k : g < K
  · have : (g:ℝ) + 1 ≤ K := by exact_mod_cast k
    rw [BN_zero hn (.inr (by unfold R at h; linarith)), mul_zero]
  --> k : K ≤ g
  · obtain ⟨i, rfl⟩ := Nat.exists_eq_add_of_le k
    --> i : ℕ;  hg : K + i ∈ range (K + 3);  k : K ≤ K + i
    --> ⊢ C (K + i) a * BN n (10 * r - (15 + ↑(K + i))) = 0
    rw [F.2.1.2.2.1 a ha i (by simpa using hg), zero_mul]
lemma SN_cell {n j a} {x : ℝ} (hn : n = 1 ∨ n = 2) (hj : j < K) (hx : |x| ≤ 0.05) : SN n a (cen j + x) =
    C j a * ((10*x+3.5)^(n+1) - 4*(10*x+2.5)^(n+1) + 6*(10*x+1.5)^(n+1) - 4*(10*x+0.5)^(n+1)) +
    C (j+1) a * ((10*x+2.5)^(n+1) - 4*(10*x+1.5)^(n+1) + 6*(10*x+0.5)^(n+1)) +
    C (j+2) a * ((10*x+1.5)^(n+1) - 4*(10*x+0.5)^(n+1)) + C (j+3) a * (10*x+0.5)^(n+1) := by
  obtain ⟨x0, x1⟩ := abs_le.1 hx
  --> x0 : -5e-2 ≤ x;  x1 : x ≤ 5e-2
  rw [SN, ← sum_subset (s₁ := Ico j (j+4)) (by intro g; simp; omega), sum_Ico_eq_sum_range]
  --> ⊢ ∑ k ∈ range (j + 4 - j), C (j + k) a * BN n (10 * (cen j + x) - (15 + ↑(j + k))) = …
  · have e (k : ℕ) : 10 * (cen j + x) - (15 + (j + k : ℕ)) = 10*x + 0.5 - k := by unfold cen; push_cast; /-> ⊢ 10 * (1.55 + ↑j / 10 + x) - (15 + (↑j + ↑k)) = 10 * x + 0.5 - ↑k -/ ring
    simp only [e]
    --> ⊢ ∑ x_1 ∈ range (j + 4 - j), C (j + x_1) a * BN n (10 * x + 0.5 - ↑x_1) = …
    simp only [Nat.add_sub_cancel_left, sum_range_succ, sum_range_zero, BN, add_zero]
    push_cast
    simp (disch := with_unfolding_all linarith) only [rp_pos, rp_neg]
    rcases hn with rfl | rfl <;> ring
  --> ⊢ ∀ x_1 ∈ range (K + 3), x_1 ∉ Ico j (j + 4) → C x_1 a * BN n (10 * (cen j + x) - (15 + ↑x_1)) = 0
  · intro g _ hg
    --> g : ℕ;  a✝ : g ∈ range (K + 3);  hg : g ∉ Ico j (j + 4)
    --> ⊢ C g a * BN n (10 * (cen j + x) - (15 + ↑g)) = 0
    rw [BN_zero hn, mul_zero]
    --> ⊢ 10 * (cen j + x) - (15 + ↑g) ≤ -3 ∨ 1 ≤ 10 * (cen j + x) - (15 + ↑g)
    have : (j:ℝ) + 4 ≤ g ∨ (g:ℝ) + 1 ≤ j := by norm_cast; simp at hg; /-> hg : j ≤ g → j + 4 ≤ g  ⊢ j + 4 ≤ g ∨ g + 1 ≤ j -/ omega
    unfold cen
    --> ⊢ 10 * (1.55 + ↑j / 10 + x) - (15 + ↑g) ≤ -3 ∨ 1 ≤ 10 * (1.55 + ↑j / 10 + x) - (15 + ↑g)
    exact this.imp (fun _ => by linarith) (fun _ => by linarith)

def bs (r : ℝ) : ℕ → ℝ := if r < R then spl r else 0
def bd (r : ℝ) : ℕ → ℝ := if r < R then spd r else 0
lemma bs_eq (F : Facts) {r a} (ha : a < nH) : bs r a = spl r a := by
  unfold bs; split_ifs with h; rfl; /-> h : ¬r < R  ⊢ 0 a = spl r a -/ simp [spl, SN_large F (.inr rfl) (not_lt.1 h) ha]
lemma bd_eq (F : Facts) {r a} (ha : a < nH) : bd r a = spd r a := by
  unfold bd; split_ifs with h; rfl; /-> h : ¬r < R  ⊢ 0 a = spd r a -/ simp [spd, SN_large F (.inl rfl) (not_lt.1 h) ha]

def cel (r : ℝ) : ℕ := ⌊10*r - 15⌋₊
def loc (r : ℝ) : ℝ := r - cen (cel r)
lemma cel_loc (r) : cen (cel r) + loc r = r := by simp [loc]
lemma loc_le {r : ℝ} (h : 1.5 ≤ r) : |loc r| ≤ 0.05 := by
  have := Nat.floor_le (a := 10*r-15) (by linarith)
  --> this : ↑⌊10 * r - 15⌋₊ ≤ 10 * r - 15
  have := Nat.lt_floor_add_one (10*r-15)
  --> this : 10 * r - 15 < ↑⌊10 * r - 15⌋₊ + 1
  unfold loc cen cel; /-> ⊢ |r - (1.55 + ↑⌊10 * r - 15⌋₊ / 10)| ≤ 5e-2 -/ exact abs_le.2 ⟨by linarith, by linarith⟩
lemma cel_lt {r : ℝ} (h : 1.5 ≤ r) {k : ℕ} : cel r < k ↔ r < 1.5 + k/10 := by
  rw [cel, Nat.floor_lt (by linarith)]; /-> ⊢ 10 * r - 15 < ↑k ↔ r < 1.5 + ↑k / 10 -/ constructor <;> intro <;> linarith
lemma cen_ge (j) : 1.55 ≤ cen j := le_add_of_nonneg_right (by positivity)

section
variable {r : ℝ} (h : 1.5 ≤ r) (k : r < R)
include h k
lemma bs_poly (a) : bs r a = ∑ e ∈ range 4, Pc (cel r) e a * loc r ^ e := by
  have := SN_cell (a := a) (.inr rfl) ((cel_lt h).2 k) (loc_le h)
  rw [cel_loc] at this
  --> this : SN 2 a r = C (cel r) a * ((10 * loc r + 3.5) ^ (2 + 1) - 4 * (10 * loc r + 2.5) ^ (2 + 1) + 6 * (10 * loc r + 1.5) ^ (2 + 1) - 4 * (10 * loc r + 0.5) ^ (2 + 1)) + C (cel r + 1) a * ((10 * loc r + 2.5) ^ (2 + 1) - 4 * (10 * loc r + 1.5) ^ (2 + 1) + 6 * (10 * loc r + 0.5) ^ (2 + 1)) + C (cel r + 2) a * ((10 * loc r + 1.5) ^ (2 + 1) - 4 * (10 * loc r + 0.5) ^ (2 + 1)) + C (cel r + 3) a * (10 * loc r + 0.5) ^ (2 + 1)
  rw [bs, if_pos k, spl, this]; simp [sum_range_succ, Pc]; ring
lemma bd_poly (a) : bd r a = Pc (cel r) 1 a + 2 * Pc (cel r) 2 a * loc r + 3 * Pc (cel r) 3 a * loc r ^ 2 := by
  have := SN_cell (a := a) (.inl rfl) ((cel_lt h).2 k) (loc_le h)
  rw [cel_loc] at this
  --> this : SN 1 a r = C (cel r) a * ((10 * loc r + 3.5) ^ (1 + 1) - 4 * (10 * loc r + 2.5) ^ (1 + 1) + 6 * (10 * loc r + 1.5) ^ (1 + 1) - 4 * (10 * loc r + 0.5) ^ (1 + 1)) + C (cel r + 1) a * ((10 * loc r + 2.5) ^ (1 + 1) - 4 * (10 * loc r + 1.5) ^ (1 + 1) + 6 * (10 * loc r + 0.5) ^ (1 + 1)) + C (cel r + 2) a * ((10 * loc r + 1.5) ^ (1 + 1) - 4 * (10 * loc r + 0.5) ^ (1 + 1)) + C (cel r + 3) a * (10 * loc r + 0.5) ^ (1 + 1)
  rw [bd, if_pos k, spd, this]; simp [Pc]; ring
lemma bs_hull : ∃ w : ℕ → ℝ, (∀ i, 0 ≤ w i) ∧ ∑ i ∈ range 4, w i = 1 ∧ bs r = ∑ i ∈ range 4, w i • C (cel r + i) := by
  obtain ⟨x0, x1⟩ := abs_le.1 (loc_le h)
  --> x0 : -5e-2 ≤ loc r;  x1 : loc r ≤ 5e-2
  obtain ⟨u, hu, u0⟩ : ∃ u, u = 1/2 + 10 * loc r ∧ 0 ≤ u := ⟨_, rfl, by linarith⟩
  obtain ⟨v, hv, v0⟩ : ∃ u, u = 1/2 - 10 * loc r ∧ 0 ≤ u := ⟨_, rfl, by linarith⟩
  refine ⟨fun i => (if i = 0 then v^3 else if i = 1 then 1 + 3*v + 3*v^2*u else if i = 2 then 1 + 3*u + 3*u^2*v else u^3)/6, fun i => by positivity, ?_, ?_⟩
  --> ⊢ ∑ i ∈ range 4, (fun i => (if i = 0 then v ^ 3 else if i = 1 then 1 + 3 * v + 3 * v ^ 2 * u else if i = 2 then 1 + 3 * u + 3 * u ^ 2 * v else u ^ 3) / 6) i = 1
  · simp [sum_range_succ, hu, hv]; /-> ⊢ (2⁻¹ - 10 * loc r) ^ 3 / 6 + (1 + 3 * (2⁻¹ - 10 * loc r) + 3 * (2⁻¹ - 10 * loc r) ^ 2 * (2⁻¹ + 10 * loc r)) / 6 + (1 + 3 * (2⁻¹ + 10 * loc r) + 3 * (2⁻¹ + 10 * loc r) ^ 2 * (2⁻¹ - 10 * loc r)) / 6 + (2⁻¹ + 10 * loc r) ^ 3 / 6 = 1 -/ ring
  --> ⊢ bs r = ∑ i ∈ range 4, (fun i => (if i = 0 then v ^ 3 else if i = 1 then 1 + 3 * v + 3 * v ^ 2 * u else if i = 2 then 1 + 3 * u + 3 * u ^ 2 * v else u ^ 3) / 6) i • C (cel r + i)
  · ext a; simp [sum_range_succ, hu, hv, bs_poly h k, Pc]; /-> a : ℕ  ⊢ (long) -/ ring
lemma bs_Pr : bs r = ∑ e ∈ range 5, (loc r ^ e * (1/r)) • Pr (cel r) e := by
  have : 0 < r := by linarith
  ext a; simp [sum_range_succ, bs_poly h k, Pr, Pz, loc]; field_simp; ring
lemma bd_Pd : bd r = ∑ e ∈ range 5, (loc r ^ e * (1/r)) • Pd (cel r) e := by
  have : 0 < r := by linarith
  ext a; simp [sum_range_succ, bd_poly h k, Pd, Pz, loc]; field_simp; /-> a : ℕ  ⊢ r * (Pc (cel r) 1 a + 2 * Pc (cel r) 2 a * (r - cen (cel r)) + (r - cen (cel r)) ^ 2 * 3 * Pc (cel r) 3 a) = Pc (cel r) 1 a * cen (cel r) + (r - cen (cel r)) * (Pc (cel r) 2 a * cen (cel r) * (1 + 1) + Pc (cel r) 1 a) + (r - cen (cel r)) ^ 2 * (cen (cel r) * Pc (cel r) 3 a * (2 + 1) + 2 * Pc (cel r) 2 a) + (r - cen (cel r)) ^ 3 * 3 * Pc (cel r) 3 a -/ ring
lemma bs_Pz : (1/r) • bs r = ∑ e ∈ range 5, (loc r ^ e * (1/r)) • Pz (cel r) e := by
  ext a; simp [sum_range_succ, bs_poly h k, Pz]; /-> a : ℕ  ⊢ r⁻¹ * (Pc (cel r) 0 a + Pc (cel r) 1 a * loc r + Pc (cel r) 2 a * loc r ^ 2 + Pc (cel r) 3 a * loc r ^ 3) = r⁻¹ * Pc (cel r) 0 a + loc r * r⁻¹ * Pc (cel r) 1 a + loc r ^ 2 * r⁻¹ * Pc (cel r) 2 a + loc r ^ 3 * r⁻¹ * Pc (cel r) 3 a -/ ring
end

def bil (A : ℕ → ℕ → ℝ) : (ℕ → ℝ) →ₗ[ℝ] (ℕ → ℝ) →ₗ[ℝ] ℝ :=
  ∑ b ∈ range nb, ∑ a ∈ range nb, A a b • (LinearMap.proj a : (ℕ → ℝ) →ₗ[ℝ] ℝ).smulRight (LinearMap.proj b)
lemma bil_eq (A u v) : bil A u v = ∑ b ∈ range nb, ∑ a ∈ range nb, A a b * (u a * v b) := by simp [bil]
lemma bil_eq' (A u v) : bil A u v = ∑ b ∈ range nb, v b * ∑ a ∈ range nb, u a * A a b := by
  simp only [bil_eq, mul_sum]; congr! 2; /-> x✝¹ : ℕ;  a✝¹ : x✝¹ ∈ range nb;  x✝ : ℕ;  a✝ : x✝ ∈ range nb  ⊢ A x✝ x✝¹ * (u x✝ * v x✝¹) = v x✝¹ * (u x✝ * A x✝ x✝¹) -/ ring
lemma bil_T (A : ℕ → ℕ → ℝ) (u v) : bil (fun a b => A b a) u v = bil A v u := by
  rw [bil_eq, bil_eq, sum_comm]; congr! 2; /-> x✝¹ : ℕ;  a✝¹ : x✝¹ ∈ range nb;  x✝ : ℕ;  a✝ : x✝ ∈ range nb  ⊢ A x✝ x✝¹ * (u x✝¹ * v x✝) = A x✝ x✝¹ * (v x✝ * u x✝¹) -/ ring
lemma H_top (F : Facts) {m} (hm : m + 1 = MP) : bil (H m) = 0 := by
  refine sum_eq_zero fun b hb => sum_eq_zero fun a ha => ?_
  --> b : ℕ;  hb : b ∈ range nb;  a : ℕ;  ha : a ∈ range nb
  --> ⊢ H m a b • (LinearMap.proj a).smulRight (LinearMap.proj b) = 0
  rw [(F.2.1.2.2.2.2.1 m (by omega) a (mem_range.1 ha) b (mem_range.1 hb)).resolve_left (by omega), zero_smul]
lemma MP_ge : 2 ≤ MP := by unfold MP; /-> ⊢ 2 ≤ 11 -/ omega

/-! ## Triangles -/
def chb (m : ℕ) (c : ℝ) : ℝ := ∑ k ∈ range MP, cheb m k * c^k
lemma cheb_cos (t : ℝ) (m : ℕ) : ∀ n, m < n → ∑ k ∈ range n, cheb m k * cos t ^ k = cos (m * t) := by
  induction m using Nat.twoStepInduction with
  --> ⊢ ∀ (n : ℕ), 0 < n → ∑ k ∈ range n, cheb 0 k * cos t ^ k = cos (↑0 * t)
  | zero => intro n h; unfold cheb; /-> n : ℕ;  h : 0 < n  ⊢ ∑ x ∈ range n, (if 0 < 2 then if x = 0 then 1 else 0 else (if x = 0 then 0 else 2 * cheb (0 - 1) (x - 1)) - cheb (0 - 2) x) * cos t ^ x = cos (↑0 * t) -/ simp [h]
  --> ⊢ ∀ (n : ℕ), 1 < n → ∑ k ∈ range n, cheb 1 k * cos t ^ k = cos (↑1 * t)
  | one => intro n h; unfold cheb; /-> n : ℕ;  h : 1 < n  ⊢ ∑ x ∈ range n, (if 1 < 2 then if x = 1 then 1 else 0 else (if x = 0 then 0 else 2 * cheb (1 - 1) (x - 1)) - cheb (1 - 2) x) * cos t ^ x = cos (↑1 * t) -/ simp [h]
  | more m a b =>
    --> a : ∀ (n : ℕ), m < n → ∑ k ∈ range n, cheb m k * cos t ^ k = cos (↑m * t)
    --> b : ∀ (n : ℕ), m + 1 < n → ∑ k ∈ range n, cheb (m + 1) k * cos t ^ k = cos (↑(m + 1) * t)
    --> ⊢ ∀ (n : ℕ), m + 2 < n → ∑ k ∈ range n, cheb (m + 2) k * cos t ^ k = cos (↑(m + 2) * t)
    rintro (_|n) h
    --> h : m + 2 < 0  ⊢ ∑ k ∈ range 0, cheb (m + 2) k * cos t ^ k = cos (↑(m + 2) * t)
    · omega
    --> n : ℕ;  h : m + 2 < n + 1  ⊢ ∑ k ∈ range (n + 1), cheb (m + 2) k * cos t ^ k = cos (↑(m + 2) * t)
    have e (k) : cheb (m+2) k = (if k = 0 then 0 else 2 * cheb (m+1) (k-1)) - cheb m k := by rw [cheb]; /-> ⊢ (if m + 2 < 2 then if k = m + 2 then 1 else 0 else (if k = 0 then 0 else 2 * cheb (m + 2 - 1) (k - 1)) - cheb (m + 2 - 2) k) = … -/ simp
    simp only [e, sub_mul, sum_sub_distrib]
    --> ⊢ ∑ x ∈ range (n + 1), (if x = 0 then 0 else 2 * cheb (m + 1) (x - 1)) * cos t ^ x - ∑ x ∈ range (n + 1), cheb m x * cos t ^ x = cos (↑(m + 2) * t)
    rw [a _ (by omega), sum_range_succ']
    --> ⊢ ∑ k ∈ range n, (if k + 1 = 0 then 0 else 2 * cheb (m + 1) (k + 1 - 1)) * cos t ^ (k + 1) + (if 0 = 0 then 0 else 2 * cheb (m + 1) (0 - 1)) * cos t ^ 0 - cos (↑m * t) = cos (↑(m + 2) * t)
    have : cos ((m+2:ℕ) * t) = 2 * cos ((m+1:ℕ) * t) * cos t - cos (m*t) := by
      rw [two_mul_cos_mul_cos]; push_cast; /-> ⊢ cos ((↑m + 2) * t) = cos ((↑m + 1) * t - t) + cos ((↑m + 1) * t + t) - cos (↑m * t) -/ ring_nf
    rw [this, ← b n (by omega)]; /-> ⊢ … = (2 * ∑ k ∈ range n, cheb (m + 1) k * cos t ^ k) * cos t - cos (↑m * t) -/ simp [mul_sum, sum_mul, pow_succ, mul_assoc]

def cm (m : ℕ) (r s : ℝ) : ℝ :=
  bil (q m) (bs r) (bs s) + bil (H m) (bd r) (bs s) + (m+1) * bil (H m) ((1/r) • bs r) (bs s) +
    if m = 0 then 0 else bil (H (m-1)) (bs r) (bd s) + (1-m) * bil (H (m-1)) (bs r) ((1/s) • bs s)
def Tm (r s t : ℝ) : ℝ := ∑ m ∈ range MP, cm m r s * chb m (lawc r s t)
def ev2 (g : ℕ → ℕ → ℝ) (x ix y iy : ℝ) : ℝ := ∑ j ∈ range 5, (∑ i ∈ range 5, g i j * (x^i * ix)) * (y^j * iy)

lemma Gc_eq (I J m i j) : Gc I J m i j =
    bil (q m) (Pr I i) (Pr J j) + bil (H m) (Pd I i) (Pr J j) + (m+1) * bil (H m) (Pz I i) (Pr J j) +
    if m = 0 then 0 else bil (H (m-1)) (Pr I i) (Pd J j) + (1-m) * bil (H (m-1)) (Pr I i) (Pz J j) := by
  unfold Gc Ga Gb
  --> ⊢ ∑ b ∈ range nb, ((∑ a ∈ range nb, (q m a b * Pr I i a + H m a b * (Pd I i a + (↑m + 1) * Pz I i a))) * Pr J j b + (if m = 0 then 0 else ∑ a ∈ range nb, H (m - 1) a b * Pr I i a) * (Pd J j b + (1 - ↑m) * Pz J j b)) = …
  split_ifs <;> simp only [bil_eq, zero_mul, add_zero, mul_sum, sum_mul, ← sum_add_distrib] <;>
    exact sum_congr rfl fun _ _ => sum_congr rfl fun _ _ => by ring

lemma cm_eq {r s : ℝ} (h : 1.5 ≤ r) (k : r < R) (h' : 1.5 ≤ s) (k' : s < R) (m) :
    cm m r s = ev2 (Gc (cel r) (cel s) m) (loc r) (1/r) (loc s) (1/s) := by
  rw [cm, bs_Pz h k, bs_Pz h' k', bs_Pr h k, bs_Pr h' k', bd_Pd h k, bd_Pd h' k']
  simp only [ev2, Gc_eq, map_sum, map_smul, LinearMap.sum_apply, LinearMap.smul_apply, smul_eq_mul]
  split_ifs <;> simp only [add_zero, mul_sum, sum_mul, ← sum_add_distrib] <;>
    exact sum_congr rfl fun _ _ => sum_congr rfl fun _ _ => by ring

lemma ev2_sum (g : ℕ → ℕ → ℕ → ℝ) (c : ℕ → ℝ) (n x ix y iy) :
    ev2 (fun i j => ∑ m ∈ range n, g m i j * c m) x ix y iy = ∑ m ∈ range n, ev2 (g m) x ix y iy * c m := by
  simp only [ev2, sum_mul]; rw [sum_comm_cycle]
  --> ⊢ ∑ z ∈ range n, ∑ x_1 ∈ range 5, ∑ y_1 ∈ range 5, g z y_1 x_1 * c z * (x ^ y_1 * ix) * (y ^ x_1 * iy) = ∑ x_1 ∈ range n, ∑ x_2 ∈ range 5, ∑ i ∈ range 5, g x_1 i x_2 * (x ^ i * ix) * (y ^ x_2 * iy) * c x_1
  exact sum_congr rfl fun _ _ => sum_congr rfl fun _ _ => sum_congr rfl fun _ _ => by ring
lemma ev2_T (g h : ℕ → ℕ → ℝ) (x ix y iy) :
    ev2 (fun i j => g i j + h j i) x ix y iy = ev2 g x ix y iy + ev2 h y iy x ix := by
  simp only [ev2, sum_range_succ, sum_range_zero]; ring
def gsh (I J L k i j : ℕ) : ℝ := ∑ m ∈ range MP, Gd I J m i j * (lawc (cen I) (cen J) (cen L) ^ (m-k) * m.choose k)
def vtx (I J L : ℕ) (x y z : ℝ) : ℝ := if max I J < K then ∑ k ∈ range MP,
  ev2 (gsh I J L k) x (1/(cen I + x)) y (1/(cen J + y)) * (lawc (cen I + x) (cen J + y) (cen L + z) - lawc (cen I) (cen J) (cen L))^k else 0
def vmj (I J L : ℕ) (x y z : ℝ) : ℝ := if max I J < K then ∑ k ∈ range MP,
  ev2 (fun i j => |gsh I J L k i j|) x (1/(cen I - x)) y (1/(cen J - y)) * (umaj (cen I) (cen J) (cen L) x y z)^k else 0
def Ts (r s t : ℝ) := Tm r s t + Tm s r t

lemma Ts_eq {r s : ℝ} (h : 1.5 ≤ r) (h' : 1.5 ≤ s) (t) : Ts r s t = vtx (cel r) (cel s) (cel t) (loc r) (loc s) (loc t) := by
  unfold vtx
  --> ⊢ Ts r s t = if max (cel r) (cel s) < K then ∑ k ∈ range MP, ev2 (gsh (cel r) (cel s) (cel t) k) (loc r) (1 / (cen (cel r) + loc r)) (loc s) (1 / (cen (cel s) + loc s)) * (lawc (cen (cel r) + loc r) (cen (cel s) + loc s) (cen (cel t) + loc t) - lawc (cen (cel r)) (cen (cel s)) (cen (cel t))) ^ k else 0
  split_ifs with k <;> rw [max_lt_iff, cel_lt h, cel_lt h', ← R] at k
  --> k : r < R ∧ s < R  ⊢ Ts r s t = …
  · unfold gsh
    --> ⊢ Ts r s t = ∑ k ∈ range MP, ev2 (fun i j => ∑ m ∈ range MP, Gd (cel r) (cel s) m i j * (… ^ (m - k) * ↑(m.choose k))) (loc r) (1 / (cen (cel r) + loc r)) (loc s) (1 / (cen (cel s) + loc s)) * (lawc (cen (cel r) + loc r) (cen (cel s) + loc s) (cen (cel t) + loc t) - lawc (cen (cel r)) (cen (cel s)) (cen (cel t))) ^ k
    simp only [cel_loc, ev2_sum, sum_mul]
    --> ⊢ Ts r s t = ∑ x ∈ range MP, ∑ i ∈ range MP, ev2 (Gd (cel r) (cel s) i) (loc r) (1 / r) (loc s) (1 / s) * (… ^ (i - x) * ↑(i.choose x)) * (lawc r s t - …) ^ x
    rw [sum_comm]
    --> ⊢ Ts r s t = ∑ y ∈ range MP, ∑ x ∈ range MP, ev2 (Gd (cel r) (cel s) y) (loc r) (1 / r) (loc s) (1 / s) * (… ^ (y - x) * ↑(y.choose x)) * …
    trans ∑ m ∈ range MP, ev2 (fun i j => Gd (cel r) (cel s) m i j) (loc r) (1/r) (loc s) (1/s) * lawc r s t ^ m
    --> ⊢ Ts r s t = ∑ m ∈ range MP, ev2 (fun i j => Gd (cel r) (cel s) m i j) (loc r) (1 / r) (loc s) (1 / s) * lawc r s t ^ m
    · simp only [Gd, ev2_sum, ev2_T, sum_mul, Ts, Tm, cm_eq h k.1 h' k.2, cm_eq h' k.2 h k.1, chb, mul_sum, ← sum_add_distrib,
        show lawc s r t = lawc r s t by unfold lawc; /-> ⊢ (s * s + r * r - t * t) * (1 / (2 * s * r)) = (r * r + s * s - t * t) * (1 / (2 * r * s)) -/ ring]
      --> ⊢ ∑ x ∈ range MP, ∑ x_1 ∈ range MP, (ev2 (Gc (cel r) (cel s) x) (loc r) (1 / r) (loc s) (1 / s) * (cheb x x_1 * lawc r s t ^ x_1) + ev2 (Gc (cel s) (cel r) x) (loc s) (1 / s) (loc r) (1 / r) * (cheb x x_1 * lawc r s t ^ x_1)) = ∑ x ∈ range MP, ∑ i ∈ range MP, (ev2 (Gc (cel r) (cel s) i) (loc r) (1 / r) (loc s) (1 / s) + ev2 (Gc (cel s) (cel r) i) (loc s) (1 / s) (loc r) (1 / r)) * cheb i x * lawc r s t ^ x
      rw [sum_comm]
      --> ⊢ ∑ y ∈ range MP, ∑ x ∈ range MP, (… * (cheb x y * lawc r s t ^ y) + … * (cheb x y * lawc r s t ^ y)) = …
      exact sum_congr rfl fun _ _ => sum_congr rfl fun _ _ => by ring
    --> ⊢ ∑ m ∈ range MP, ev2 (fun i j => Gd (cel r) (cel s) m i j) (loc r) (1 / r) (loc s) (1 / s) * lawc r s t ^ m = …
    · refine sum_congr rfl fun m hm => ?_
      --> m : ℕ;  hm : m ∈ range MP
      --> ⊢ … = ∑ x ∈ range MP, ev2 (Gd (cel r) (cel s) m) (loc r) (1 / r) (loc s) (1 / s) * (… ^ (m - x) * ↑(m.choose x)) * …
      generalize lawc (cen _) _ _ = c
      --> c : ℝ  ⊢ … = ∑ x ∈ range MP, … * (c ^ (m - x) * ↑(m.choose x)) * (lawc r s t - c) ^ x
      conv_lhs => rw [← sub_add_cancel (lawc r s t) c, add_pow, mul_sum]
      --> ⊢ ∑ i ∈ range (m + 1), … * ((lawc r s t - c) ^ i * c ^ (m - i) * ↑(m.choose i)) = …
      refine sum_subset_zero_on_sdiff (range_subset_range.2 (mem_range.1 hm)) (fun k hk => ?_) fun _ _ => by ring
      --> k : ℕ;  hk : k ∈ range MP \ range (m + 1)
      --> ⊢ … * (c ^ (m - k) * ↑(m.choose k)) * (lawc r s t - c) ^ k = 0
      simp [Nat.choose_eq_zero_of_lt (show m < k by simp at hk; /-> hk : k < MP ∧ m < k -/ omega)]
  --> k : ¬(r < R ∧ s < R)  ⊢ Ts r s t = 0
  · rcases not_and_or.1 k with k | k <;> simp only [Ts, Tm, cm, bs, bd, if_neg k] <;> simp

lemma vtx_maj {e x y z X Y Z} (I J L) (hx : Maj e 4 x X) (hy : Maj e 4 y Y) (hz : Maj e 4 z Z) (a : X < 1.55) (b : Y < 1.55) :
    Maj e 4 (fun t => vtx I J L (x t) (y t) (z t)) (vmj I J L X Y Z) := by
  have he := hx.1
  --> he : |e| ≤ 1 / 2
  have c := Maj.const (n := 4) he
  --> c : ∀ (c : ℝ), Maj e 4 (fun x => c) |c|
  have ix := hx.inv (a.trans_le (cen_ge I))
  --> ix : Maj e 4 (fun t => 1 / (cen I + x t)) (1 / (cen I - X))
  have iy := hy.inv (b.trans_le (cen_ge J))
  --> iy : Maj e 4 (fun t => 1 / (cen J + y t)) (1 / (cen J - Y))
  unfold vtx vmj ev2
  split_ifs
  swap; /-> h✝ : ¬max I J < K  ⊢ Maj e 4 (fun t => 0) 0 -/ simpa using c 0
  --> h✝ : max I J < K  ⊢ (long)
  refine .sum he fun k _ => .mul (.sum he fun j _ => .mul (.sum he fun i _ => (c _).mul ((hx.pow i).mul ix)) ((hy.pow j).mul iy)) (.pow ?_ k)
  --> k : ℕ;  x✝ : k < MP
  --> ⊢ Maj e (3 + 1) (fun t => lawc (cen I + x t) (cen J + y t) (cen L + z t) - lawc (cen I) (cen J) (cen L)) (umaj (cen I) (cen J) (cen L) X Y Z)
  refine (((((((c (cen I - lawc (cen I) (cen J) (cen L) * cen J)).mul hx).add ((c (cen J - lawc (cen I) (cen J) (cen L) * cen I)).mul hy)).add
    ((c (-cen L)).mul hz)).add ((c (1/2)).mul (((hx.mul hx).add (hy.mul hy)).add ((c (-1)).mul (hz.mul hz))))).add
    ((c (-lawc (cen I) (cen J) (cen L))).mul (hx.mul hy))).mul (ix.mul iy)).congr (fun t ht => ?_) (by norm_num [umaj])
  --> t : ℝ;  ht : |t| ≤ 3 / 2
  --> ⊢ … = ((cen I - lawc (cen I) (cen J) (cen L) * cen J) * x t + (cen J - lawc (cen I) (cen J) (cen L) * cen I) * y t + -cen L * z t + 1 / 2 * (x t * x t + y t * y t + -1 * (z t * z t)) + -lawc (cen I) (cen J) (cen L) * (x t * y t)) * (1 / (cen I + x t) * (1 / (cen J + y t)))
  have := cen_ge I; have := cen_ge J
  --> this✝ : 1.55 ≤ cen I;  this : 1.55 ≤ cen J
  have : 0 < cen I + x t := by linarith [(abs_le.1 (hx.zero t ht)).1]
  have : 0 < cen J + y t := by linarith [(abs_le.1 (hy.zero t ht)).1]
  unfold lawc; field_simp; ring

def cyc (v : ℕ → ℕ → ℕ → ℝ → ℝ → ℝ → ℝ) (I J L : ℕ) (x y z : ℝ) := v J L I y z x + v I L J x z y + v I J L x y z
lemma sum3 {α} [AddCommMonoid α] (g : ℕ → α) : ∑ i ∈ range 3, g i = g 0 + g 1 + g 2 := by simp [sum_range_succ]
lemma sum2 {α} [AddCommMonoid α] (g : ℕ → α) : ∑ i ∈ range 2, g i = g 0 + g 1 := by simp [sum_range_succ]
lemma horner (g : ℕ → ℝ) (c : ℝ) : g 0 + c * (g 1 + c * (g 2 + c * (g 3 + c * (g 4 + c * (g 5 + c * (g 6 + c * (g 7 + c * (g 8 + c * (g 9 + c * g 10)))))))))
    = ∑ k ∈ range MP, g k * c^k := by simp only [MP, sum_range_succ, sum_range_zero]; /-> ⊢ … = 0 + g 0 * c ^ 0 + g 1 * c ^ 1 + g 2 * c ^ 2 + g 3 * c ^ 3 + g 4 * c ^ 4 + g 5 * c ^ 5 + g 6 * c ^ 6 + g 7 * c ^ 7 + g 8 * c ^ 8 + g 9 * c ^ 9 + g 10 * c ^ 10 -/ ring
lemma sz {n} {g : ℕ → ℕ} (h : ∑ i ∈ range n, g i = 0) {i} (hi : i < n) : g i = 0 := sum_eq_zero_iff.1 h i (mem_range.2 hi)
lemma iz {p : Prop} {_ : Decidable p} (h : (if p then 0 else 1 : ℕ) = 0) : p := by simpa using h

lemma tri_grid {I J L s ro} (h : tribad I J L s ro = 0) {i j k a b c} (hi : i < s+1) (hj : j < s+1) (hk : k < s+1) (ha : a < 2) (hb : b < 2) (hc : c < 2)
    (hn : ¬ (15+I+J)*s + i + j + 3 < L*s + k) :
    (ct (-0.05) (0.1/s) k c fun z => ct (-0.05) (0.1/s) j b fun y => ct (-0.05) (0.1/s) i a fun x => cyc vtx I J L x y z) ≤
    -(0.77 * (0.1/s/ro)^4 * (cyc vmj I J L (0.05+0.1/s+ro) (0.05+0.1/s) (0.05+0.1/s) + 5/3 * cyc vmj I J L (0.05+0.1/s) (0.05+0.1/s+ro) (0.05+0.1/s)
      + 25/9 * cyc vmj I J L (0.05+0.1/s) (0.05+0.1/s) (0.05+0.1/s+ro))) := by
  unfold tribad at h
  extract_lets -merge ce onn c0 sh g xi r pw g1 g2 r2 iv vert f0 rad vmaj maj lim plane at h
  --> ce onn : ℕ → ℕ;  c0 : ℕ → ℝ;  sh : ℕ → ℕ → ℕ → ℝ;  g : ℕ → ℕ → ℕ → ℕ → ℝ;  xi : ℕ → ℝ;  r : ℕ → ℕ → ℝ
  --> pw : ℕ → ℕ → ℕ → ℝ;  g1 g2 : ℕ → ℕ → ℕ → ℕ → ℝ;  r2 : ℕ → ℕ → ℝ;  iv : ℕ → ℕ → ℕ → ℝ
  --> vert : ℕ → ℕ → ℕ → ℕ → ℝ;  f0 : ℕ → ℕ → ℕ → ℝ;  rad : ℕ → ℕ → ℝ;  vmaj : ℕ → ℝ → ℝ → ℝ → ℝ
  --> maj : ℕ → ℝ;  lim : ℝ;  plane : ℕ → ℕ → ℕ;  h : ∑ i ∈ range (s + 1), ∑ a ∈ range 2, plane i a = 0
  have h1 : plane i a = 0 := sz (sz h hi) ha
  have h2 := (iz (sz (sz (sz (sz h1 hj) hb) hk) hc)).resolve_left hn
  have e1 (v t u w) : (if onn v < K then vert v t u w else 0) = vtx (ce (sp v)) (ce (sQ v)) (ce v) (xi t) (xi u) (xi w) := by
    refine ite_congr rfl (fun o : onn v < K => ?_) fun _ => rfl
    --> o : onn v < K
    --> ⊢ vert v t u w = ∑ k ∈ range MP, ev2 (gsh (ce (sp v)) (ce (sQ v)) (ce v) k) (xi t) (1 / (cen (ce (sp v)) + xi t)) (xi u) (1 / (cen (ce (sQ v)) + xi u)) * (lawc (cen (ce (sp v)) + xi t) (cen (ce (sQ v)) + xi u) (cen (ce v) + xi w) - lawc (cen (ce (sp v))) (cen (ce (sQ v))) (cen (ce v))) ^ k
    refine (horner (g2 v t u) _).trans ?_
    --> ⊢ ∑ k ∈ range MP, g2 v t u k * ((r2 (sp v) t + r2 (sQ v) u - r2 v w) * iv v t u - c0 v) ^ k = …
    simp only [g2, g1, g, if_pos o]; /-> ⊢ ∑ x ∈ range MP, (∑ x_1 ∈ range 5, (∑ x_2 ∈ range 5, (∑ m ∈ range MP, Gd (ce (sp v)) (ce (sQ v)) m x_2 x_1 * sh v x m) * pw (sp v) t x_2) * pw (sQ v) u x_1) * … ^ x = … -/ rfl
  have e2 (i j k) : f0 i j k = cyc vtx I J L (xi i) (xi j) (xi k) := by
    simp only [f0, e1, sum3]; /-> ⊢ vtx (ce (sp 0)) (ce (sQ 0)) (ce 0) (xi (sel (sp 0) i j k)) (xi (sel (sQ 0) i j k)) (xi (sel 0 i j k)) + vtx (ce (sp 1)) (ce (sQ 1)) (ce 1) (xi (sel (sp 1) i j k)) (xi (sel (sQ 1) i j k)) (xi (sel 1 i j k)) + vtx (ce (sp 2)) (ce (sQ 2)) (ce 2) (xi (sel (sp 2) i j k)) (xi (sel (sQ 2) i j k)) (xi (sel 2 i j k)) = cyc vtx I J L (xi i) (xi j) (xi k) -/ rfl
  have e3 (v x y z) : (if onn v < K then vmaj v x y z else 0) = vmj (ce (sp v)) (ce (sQ v)) (ce v) x y z := by
    refine ite_congr rfl (fun o : onn v < K => ?_) fun _ => rfl
    --> o : onn v < K
    --> ⊢ vmaj v x y z = ∑ k ∈ range MP, ev2 (fun i j => |gsh (ce (sp v)) (ce (sQ v)) (ce v) k i j|) x (1 / (cen (ce (sp v)) - x)) y (1 / (cen (ce (sQ v)) - y)) * umaj (cen (ce (sp v))) (cen (ce (sQ v))) (cen (ce v)) x y z ^ k
    simp only [vmaj, g, if_pos o]; rfl
  simp only [e2] at h2
  refine le_trans h2 (le_of_eq ?_)
  --> ⊢ lim = -(0.77 * (0.1 / ↑s / ro) ^ 4 * (cyc vmj I J L (5e-2 + 0.1 / ↑s + ro) (5e-2 + 0.1 / ↑s) (5e-2 + 0.1 / ↑s) + 5 / 3 * cyc vmj I J L (5e-2 + 0.1 / ↑s) (5e-2 + 0.1 / ↑s + ro) (5e-2 + 0.1 / ↑s) + 25 / 9 * cyc vmj I J L (5e-2 + 0.1 / ↑s) (5e-2 + 0.1 / ↑s) (5e-2 + 0.1 / ↑s + ro)))
  simp only [lim, maj, e3, sum3]
  simp [cyc, rad, ce, sp, sQ, sel]

lemma Maj.mono {e n F A B} (h : Maj e (n+1) F A) (k : A ≤ B) : Maj e (n+1) F B := by
  obtain ⟨he, c, G, B, h, a, b⟩ := h; /-> k : A ≤ B✝;  he : |e| ≤ 1 / 2;  c : ℝ;  G : ℝ → ℝ;  h : Maj e n G B;  a : |c| + B ≤ A;  b : ∀ (t : ℝ), |t| ≤ 3 / 2 → F t = c + e * t * G t  ⊢ Maj e (n + 1) F B✝ -/ exact ⟨he, c, G, B, h, a.trans k, b⟩

attribute [local irreducible] vtx vmj tribad ctl Cub in
lemma tri_cell {I J L s} {ro x y z : ℝ} (h : tribad I J L s ro = 0) (hs : 2 ≤ s) (r0 : 0.1 ≤ ro) (r1 : ro ≤ 1)
    (hx : |x| ≤ 0.05) (hy : |y| ≤ 0.05) (hz : |z| ≤ 0.05) (tr : cen L + z ≤ cen I + x + (cen J + y)) : cyc vtx I J L x y z ≤ 0 := by
  have s2 : (2:ℝ) ≤ s := by exact_mod_cast hs
  have s0 : 0 < s := by omega
  have d0 : (0:ℝ) < 0.1/s := by positivity
  have d1 : (0.1:ℝ)/s * s = 0.1 := by field_simp
  have d2 : (0.1:ℝ)/s ≤ 0.05 := by nlinarith
  have he : |0.1/s/ro| ≤ 1/2 := by rw [abs_of_pos (by positivity), div_le_iff₀ (by positivity)]; /-> ⊢ 0.1 / ↑s ≤ 1 / 2 * ro -/ linarith
  have V {m : ℝ} (a : -0.05 ≤ m) (b : m ≤ -0.05 + 0.1) : Maj (0.1/s/ro) 4 (fun t => m + t * (0.1/s)) (0.05+0.1/s+ro) := by
    refine ⟨he, m, _, _, .const he ro, ?_, fun t _ => by field_simp⟩
    --> ⊢ |m| + |ro| ≤ 5e-2 + 0.1 / ↑s + ro
    have : |m| ≤ 0.05 := abs_le.2 ⟨a, by linarith⟩
    rw [abs_of_pos (a := ro) (by linarith)]; /-> ⊢ |m| + ro ≤ 5e-2 + 0.1 / ↑s + ro -/ linarith
  have P {m : ℝ} (a : |m| ≤ 0.05) : Maj (0.1/s/ro) 4 (fun _ => m) (0.05+0.1/s) := (Maj.const he m).mono (by linarith)
  --> P : ∀ {m : ℝ}, |m| ≤ 5e-2 → Maj (0.1 / ↑s / ro) 4 (fun x => m) (5e-2 + 0.1 / ↑s)
  have G {t : ℕ} (a : t ≤ s+2) : Maj (0.1/s/ro) 4 (fun _ => gp (-0.05) (0.1/s) t) (0.05+0.1/s) := by
    have : (t:ℝ) ≤ s + 2 := by exact_mod_cast a
    have := t.cast_nonneg (α := ℝ)
    --> this : 0 ≤ ↑t
    refine (Maj.const he _).mono (abs_le.2 ⟨?_, ?_⟩) <;> unfold gp <;> nlinarith
  --> G : ∀ {t : ℕ}, t ≤ s + 2 → Maj (0.1 / ↑s / ro) 4 (fun x => gp (-5e-2) (0.1 / ↑s) t) (5e-2 + 0.1 / ↑s)
  have M {e x y z} {X Y Z : ℝ} (hx : Maj e 4 x X) (hy : Maj e 4 y Y) (hz : Maj e 4 z Z) (a : X < 1.55) (b : Y < 1.55) (c : Z < 1.55) :
      Maj e 4 (fun t => cyc vtx I J L (x t) (y t) (z t)) (cyc vmj I J L X Y Z) :=
    ((vtx_maj _ _ _ hy hz hx b c).add (vtx_maj _ _ _ hx hz hy a c)).add (vtx_maj _ _ _ hx hy hz a b)
  have p : (0.05:ℝ)+0.1/s < 1.55 := by linarith
  have v : 0.05+0.1/s+ro < 1.55 := by linarith
  refine everett (cyc vtx I J L · y z) (-0.05) 0.1 s0 (by norm_num) (abs_le.1 hx).1 (by linarith [le_abs_self x])
    (fun m a b => Maj.cub (F := (cyc vtx I J L · y z)) (M (V a b) (P hy) (P hz) v p p)) fun i hi ei a ha => ?_
  --> i : ℕ;  hi : i < s + 1;  ei : |-5e-2 + ↑i * (0.1 / ↑s) - x| ≤ 0.1 / ↑s;  a : ℕ;  ha : a < 2
  --> ⊢ (ct (-5e-2) (0.1 / ↑s) i a fun x => cyc vtx I J L x y z) ≤ 0 - 0.77 * ((0.1 / ↑s / ro) ^ 4 * cyc vmj I J L (5e-2 + 0.1 / ↑s + ro) (5e-2 + 0.1 / ↑s) (5e-2 + 0.1 / ↑s))
  have c2 {m} (a b) {t} (ht : t ≤ s+2) := Maj.cub (F := fun y => cyc vtx I J L (gp (-0.05) (0.1/s) t) y z) (M (G ht) (@V m a b) (P hz) p v p)
  --> c2 : ∀ {m : ℝ}, -5e-2 ≤ m → m ≤ -5e-2 + 0.1 → ∀ {t : ℕ}, t ≤ s + 2 → Cub (fun y => cyc vtx I J L (gp (-5e-2) (0.1 / ↑s) t) y z) m (0.1 / ↑s) ((0.1 / ↑s / ro) ^ 4 * cyc vmj I J L (5e-2 + 0.1 / ↑s) (5e-2 + 0.1 / ↑s + ro) (5e-2 + 0.1 / ↑s))
  refine everett (fun y => ct _ _ i a (cyc vtx I J L · y z)) (-0.05) 0.1 s0 (by norm_num) (abs_le.1 hy).1 (by linarith [le_abs_self y])
    (fun m u w => Cub.ctl a (c2 u w (by omega)) (c2 u w (by omega)) (c2 u w (by omega))) fun j hj ej b hb => ?_
  --> j : ℕ;  hj : j < s + 1;  ej : |-5e-2 + ↑j * (0.1 / ↑s) - y| ≤ 0.1 / ↑s;  b : ℕ;  hb : b < 2
  --> ⊢ (ct (-5e-2) (0.1 / ↑s) j b fun y => ct (-5e-2) (0.1 / ↑s) i a fun x => cyc vtx I J L x y z) ≤ … - 0.77 * (5 / 3 * ((0.1 / ↑s / ro) ^ 4 * cyc vmj I J L (5e-2 + 0.1 / ↑s) (5e-2 + 0.1 / ↑s + ro) (5e-2 + 0.1 / ↑s)))
  have c3 {m} (a b) {t u} (ht : t ≤ s+2) (hu : u ≤ s+2) :=
    Maj.cub (F := fun z => cyc vtx I J L (gp (-0.05) (0.1/s) t) (gp (-0.05) (0.1/s) u) z) (M (G ht) (G hu) (@V m a b) p p v)
  --> c3 : ∀ {m : ℝ}, -5e-2 ≤ m → m ≤ -5e-2 + 0.1 → ∀ {t u : ℕ}, t ≤ s + 2 → u ≤ s + 2 → Cub (fun z => cyc vtx I J L (gp (-5e-2) (0.1 / ↑s) t) (gp (-5e-2) (0.1 / ↑s) u) z) m (0.1 / ↑s) ((0.1 / ↑s / ro) ^ 4 * cyc vmj I J L (5e-2 + 0.1 / ↑s) (5e-2 + 0.1 / ↑s) (5e-2 + 0.1 / ↑s + ro))
  have c4 {m} (u w) {t} (ht : t ≤ s+2) := Cub.ctl a (@c3 m u w i t (by omega) ht) (@c3 m u w (i+1) t (by omega) ht) (@c3 m u w (i+2) t (by omega) ht)
  refine everett (fun z => ct _ _ j b fun y => ct _ _ i a (cyc vtx I J L · y z)) (-0.05) 0.1 s0 (by norm_num) (abs_le.1 hz).1 (by linarith [le_abs_self z])
    (fun m u w => Cub.ctl b (c4 u w (by omega)) (c4 u w (by omega)) (c4 u w (by omega))) fun k hk ek c hc => ?_
  --> k : ℕ;  hk : k < s + 1;  ek : |-5e-2 + ↑k * (0.1 / ↑s) - z| ≤ 0.1 / ↑s;  c : ℕ;  hc : c < 2
  --> ⊢ (ct (-5e-2) (0.1 / ↑s) k c fun z => ct (-5e-2) (0.1 / ↑s) j b …) ≤ … - 0.77 * (5 / 3 * (5 / 3 * ((0.1 / ↑s / ro) ^ 4 * cyc vmj I J L (5e-2 + 0.1 / ↑s) (5e-2 + 0.1 / ↑s) (5e-2 + 0.1 / ↑s + ro))))
  refine (tri_grid h hi hj hk ha hb hc (not_lt.2 ?_)).trans (le_of_eq (by ring))
  --> ⊢ L * s + k ≤ (15 + I + J) * s + i + j + 3
  rify
  --> ⊢ ↑L * ↑s + ↑k ≤ (15 + ↑I + ↑J) * ↑s + ↑i + ↑j + 3
  refine le_of_mul_le_mul_right ?_ d0
  --> ⊢ (↑L * ↑s + ↑k) * (0.1 / ↑s) ≤ ((15 + ↑I + ↑J) * ↑s + ↑i + ↑j + 3) * (0.1 / ↑s)
  unfold cen at tr
  --> tr : 1.55 + ↑L / 10 + z ≤ 1.55 + ↑I / 10 + x + (1.55 + ↑J / 10 + y)
  linear_combination tr + (abs_le.1 ei).1 + (abs_le.1 ej).1 + (abs_le.1 ek).2 + ((L:ℝ) - 15 - I - J) * d1

lemma tri_all (F : Facts) {a b c : ℝ} (ha : 1.5 ≤ a) (hb : 1.5 ≤ b) (hc : 1.5 ≤ c) (ta : a ≤ b + c) (tb : b ≤ a + c) (tc : c ≤ a + b) :
    Ts b c a + Ts a c b + Ts a b c ≤ 0 := by
  have key {a b c : ℝ} (ha : 1.5 ≤ a) (ab : a ≤ b) (bc : b ≤ c) (tc : c ≤ a + b) : Ts b c a + Ts a c b + Ts a b c ≤ 0 := by
    have hb := ha.trans ab; have hc := hb.trans bc
    --> hb : 1.5 ≤ b;  hc : 1.5 ≤ c
    have m1 : cel a ≤ cel b := Nat.floor_mono (by linarith)
    have m2 : cel b ≤ cel c := Nat.floor_mono (by linarith)
    rw [Ts_eq hb hc, Ts_eq ha hc, Ts_eq ha hb]
    --> ⊢ vtx (cel b) (cel c) (cel a) (loc b) (loc c) (loc a) + vtx (cel a) (cel c) (cel b) (loc a) (loc c) (loc b) + vtx (cel a) (cel b) (cel c) (loc a) (loc b) (loc c) ≤ 0
    by_cases k : cel b < K
    --> k : cel b < K
    · have m3 : cel c < cel a + cel b + 17 := by
        have u := (cel_lt ha).1 (Nat.lt_add_one _); have v := (cel_lt hb).1 (Nat.lt_add_one _)
        --> u : a < 1.5 + ↑(cel a + 1) / 10;  v : b < 1.5 + ↑(cel b + 1) / 10
        rw [cel_lt hc]; push_cast at *; /-> u : a < 1.5 + (↑(cel a) + 1) / 10;  v : b < 1.5 + (↑(cel b) + 1) / 10  ⊢ c < 1.5 + (↑(cel a) + ↑(cel b) + 17) / 10 -/ linarith
      obtain ⟨u, v, w, h⟩ := (F.2.2.2.2.2.2.2.1 _ k (cel a) (by omega) _ m3).resolve_left (by omega)
      --> u : 2 ≤ sub (cel a) (cel b) (cel c);  v : 0.1 ≤ rho (cel a) (cel b) (cel c)
      --> w : rho (cel a) (cel b) (cel c) ≤ 1
      --> h : tribad (cel a) (cel b) (cel c) (sub (cel a) (cel b) (cel c)) (rho (cel a) (cel b) (cel c)) = 0
      exact tri_cell h u v w (loc_le ha) (loc_le hb) (loc_le hc) (by simpa only [cel_loc])
    --> k : ¬cel b < K
    · simp [vtx, k, show ¬ cel c < K by omega]
  unfold Ts at *
  --> key : ∀ {a b c : ℝ}, 1.5 ≤ a → a ≤ b → b ≤ c → c ≤ a + b → Tm b c a + Tm c b a + (Tm a c b + Tm c a b) + (Tm a b c + Tm b a c) ≤ 0
  --> ⊢ Tm b c a + Tm c b a + (Tm a c b + Tm c a b) + (Tm a b c + Tm b a c) ≤ 0
  rcases le_total a b with u | u <;> rcases le_total b c with v | v <;> rcases le_total a c with w | w <;>
  first
  | linarith [key (by assumption) u v (by linarith)] | linarith [key (by assumption) v u (by linarith)] | linarith [key (by assumption) u w (by linarith)]
  | linarith [key (by assumption) w u (by linarith)] | linarith [key (by assumption) w v (by linarith)] | linarith [key (by assumption) v w (by linarith)]
end

noncomputable section
open Numerics Finset MeasureTheory Real
/-! ## The inequality for one atom and its neighbours -/

def TP (Y : ℕ → ℕ → ℕ → ℝ) (t u : ℝ) : ℝ :=
  ∑ j ∈ range MP, ∑ k ∈ range MP, (cos (j*t) * cos (k*u) * Y 0 j k + sin (j*t) * sin (k*u) * Y 1 j k)
def Fm (Y : ℕ → ℕ → ℕ → ℕ → ℕ → ℝ) (t u : ℝ) : (ℕ → ℝ) →ₗ[ℝ] (ℕ → ℝ) →ₗ[ℝ] ℝ :=
  ∑ j ∈ range MP, ∑ k ∈ range MP, ((cos (j*t) * cos (k*u)) • bil (Y 0 j k) + (sin (j*t) * sin (k*u)) • bil (Y 1 j k))
lemma Fm_eq (Y t u v w) : Fm Y t u v w = TP (fun s j k => bil (Y s j k) v w) t u := by simp [Fm, TP]
lemma TP_msk (Y : ℕ → ℕ → ℕ → ℝ) (t u) : TP (fun s j k => msk s j k (Y s j k)) t u = TP Y t u := by
  refine sum_congr rfl fun j _ => sum_congr rfl fun k _ => ?_
  --> j : ℕ;  x✝¹ : j ∈ range MP;  k : ℕ;  x✝ : k ∈ range MP
  --> ⊢ cos (↑j * t) * cos (↑k * u) * (fun s j k => msk s j k (Y s j k)) 0 j k + sin (↑j * t) * sin (↑k * u) * (fun s j k => msk s j k (Y s j k)) 1 j k = cos (↑j * t) * cos (↑k * u) * Y 0 j k + sin (↑j * t) * sin (↑k * u) * Y 1 j k
  by_cases j = 0 <;> by_cases k = 0 <;> simp [msk, *]
lemma ang (t : ℝ) : ∃ (s x : ℝ) (n : ℤ), (s = 1 ∨ s = -1) ∧ 0 ≤ x ∧ x ≤ π ∧ t = s*x + n*(2*π) := by
  obtain ⟨n, h | h⟩ := cos_eq_cos_iff.1 (cos_arccos (neg_one_le_cos t) (cos_le_one t))
  --> n : ℤ;  h : t = 2 * ↑n * π + arccos (cos t)
  · exact ⟨1, arccos (cos t), n, by simp, arccos_nonneg _, arccos_le_pi _, by linarith⟩
  --> n : ℤ;  h : t = 2 * ↑n * π - arccos (cos t)
  · exact ⟨-1, arccos (cos t), n, by simp, arccos_nonneg _, arccos_le_pi _, by linarith⟩
lemma trig_per {s : ℝ} (hs : s = 1 ∨ s = -1) (j : ℕ) (x : ℝ) (n : ℤ) :
    cos (j * (s*x + n*(2*π))) = cos (j*x) ∧ sin (j * (s*x + n*(2*π))) = s * sin (j*x) := by
  rw [show j * (s*x + n*(2*π)) = s * (j*x) + (j*n : ℤ) * (2*π) by push_cast; ring, cos_add_int_mul_two_pi, sin_add_int_mul_two_pi]
  --> ⊢ cos (s * (↑j * x)) = cos (↑j * x) ∧ sin (s * (↑j * x)) = s * sin (↑j * x)
  rcases hs with rfl | rfl <;> simp
lemma TP_per {s : ℝ} (hs : s = 1 ∨ s = -1) (Y) (x y : ℝ) (n m : ℤ) : TP Y (s*x + n*(2*π)) (s*y + m*(2*π)) = TP Y x y := by
  simp only [TP, trig_per hs]; /-> ⊢ ∑ x_1 ∈ range MP, ∑ x_2 ∈ range MP, (cos (↑x_1 * x) * cos (↑x_2 * y) * Y 0 x_1 x_2 + s * sin (↑x_1 * x) * (s * sin (↑x_2 * y)) * Y 1 x_1 x_2) = ∑ j ∈ range MP, ∑ k ∈ range MP, (cos (↑j * x) * cos (↑k * y) * Y 0 j k + sin (↑j * x) * sin (↑k * y) * Y 1 j k) -/ rcases hs with rfl | rfl <;> simp
def TE (Y : ℕ → ℕ → ℕ → ℝ) (a c d : ℝ) : ℝ := ∑ j ∈ range MP, ∑ k ∈ range MP,
  (201/7700) * (|Y 0 j k + Y 1 j k| * ((j*a - k*c)*d)^4 + |Y 0 j k - Y 1 j k| * ((j*a + k*c)*d)^4)
lemma TP_cub (Y) (a b c e m d : ℝ) : Cub (fun x => TP Y (a*x+b) (c*x+e)) m d (TE Y a c d) := by
  refine .sum _ fun j => .sum _ fun k => (((cub_cos (j*a-k*c) (j*b-k*e) m d).mul ((Y 0 j k + Y 1 j k)/2)).add
    ((cub_cos (j*a+k*c) (j*b+k*e) m d).mul ((Y 0 j k - Y 1 j k)/2))).mono (fun x => ?_) ?_
  --> j k : ℕ;  x : ℝ
  --> ⊢ cos (↑j * (a * x + b)) * cos (↑k * (c * x + e)) * Y 0 j k + sin (↑j * (a * x + b)) * sin (↑k * (c * x + e)) * Y 1 j k = (Y 0 j k + Y 1 j k) / 2 * cos ((↑j * a - ↑k * c) * x + (↑j * b - ↑k * e)) + (Y 0 j k - Y 1 j k) / 2 * cos ((↑j * a + ↑k * c) * x + (↑j * b + ↑k * e))
  · rw [show (j*a-k*c)*x + (j*b-k*e) = j*(a*x+b) - k*(c*x+e) by ring, show (j*a+k*c)*x + (j*b+k*e) = j*(a*x+b) + k*(c*x+e) by ring, cos_add, cos_sub]; /-> ⊢ … = (Y 0 j k + Y 1 j k) / 2 * (cos (↑j * (a * x + b)) * cos (↑k * (c * x + e)) + sin (↑j * (a * x + b)) * sin (↑k * (c * x + e))) + (Y 0 j k - Y 1 j k) / 2 * (cos (↑j * (a * x + b)) * cos (↑k * (c * x + e)) - sin (↑j * (a * x + b)) * sin (↑k * (c * x + e))) -/ ring
  --> j k : ℕ
  --> ⊢ |(Y 0 j k + Y 1 j k) / 2| * (((↑j * a - ↑k * c) * d) ^ 4 / 24) + |(Y 0 j k - Y 1 j k) / 2| * (((↑j * a + ↑k * c) * d) ^ 4 / 24) ≤ 201 / 7700 * (|Y 0 j k + Y 1 j k| * ((↑j * a - ↑k * c) * d) ^ 4 + |Y 0 j k - Y 1 j k| * ((↑j * a + ↑k * c) * d) ^ 4)
  · rw [abs_div, abs_div, abs_two]
    --> ⊢ |Y 0 j k + Y 1 j k| / 2 * (((↑j * a - ↑k * c) * d) ^ 4 / 24) + |Y 0 j k - Y 1 j k| / 2 * (((↑j * a + ↑k * c) * d) ^ 4 / 24) ≤ …
    have : 0 ≤ |Y 0 j k + Y 1 j k| * ((j*a - k*c)*d)^4 + |Y 0 j k - Y 1 j k| * ((j*a + k*c)*d)^4 := by positivity
    linarith
lemma ct_sum (a d t c n) (F : ℕ → ℝ → ℝ) : ct a d t c (fun x => ∑ k ∈ range n, F k x) = ∑ k ∈ range n, ct a d t c (F k) := by
  simp only [ct, ctl_eq, mul_sum, sum_add_distrib]

attribute [local irreducible] Cub TE ctl in
lemma pair_grid {l g h n1 n2} {d0 s x y : ℝ} (hp : pairbad l g h n1 n2 d0 = 0) (h1 : 0 < n1) (h2 : 0 < n2) (hd : d0 ≤ 3)
    (hs : s = 1 ∨ s = -1) (x0 : 0 ≤ x) (x1 : x ≤ π) (y0 : d0 ≤ y) (y1 : y ≤ π) : Fm (YY l) x (x + s*y) (C g) (C h) ≤ eps l := by
  unfold pairbad at hp
  extract_lets Y T U A B lim row at hp
  --> Y T U A B : ℕ → ℕ → ℕ → ℝ;  lim : ℝ;  row : ℕ → ℕ → ℕ
  --> hp : ∑ t ∈ range (n1 + 1), ∑ a ∈ range 2, row t a = 0
  simp only [Fm_eq, bil_eq']; rw [← TP_msk]
  --> ⊢ TP (fun s j k => msk s j k (∑ b ∈ range nb, C h b * ∑ a ∈ range nb, C g a * YY l s j k a b)) x (x + s * y) ≤ eps l
  change TP Y _ _ ≤ _
  --> ⊢ TP Y x (x + s * y) ≤ eps l
  clear_value Y
  refine everett (E := TE Y 1 1 (π/n1)) (fun x => TP Y x (x + s*y)) 0 π h1 pi_pos x0 (by linarith)
    (fun m _ _ => (TP_cub Y 1 0 1 (s*y) _ _).mono (by simp) le_rfl) fun t ht _ a ha => ?_
  --> t : ℕ;  ht : t < n1 + 1;  x✝ : |0 + ↑t * (π / ↑n1) - x| ≤ π / ↑n1;  a : ℕ;  ha : a < 2
  --> ⊢ (ct 0 (π / ↑n1) t a fun x => TP Y x (x + s * y)) ≤ eps l - 0.77 * TE Y 1 1 (π / ↑n1)
  have c (m x) : Cub (fun y => TP Y x (x + s*y)) m ((π-d0)/n2) (TE Y 0 s ((π-d0)/n2)) := (TP_cub Y 0 x s x _ _).mono (by simp [add_comm]) le_rfl
  refine everett (E := 5/3 * TE Y 0 s ((π-d0)/n2)) (fun y => ct 0 (π/n1) t a fun x => TP Y x (x + s*y)) d0 (π-d0) h2 (by linarith [pi_gt_three]) y0 (by linarith)
    (fun m _ _ => by simp only [ct]; exact (Cub.ctl a (c m (gp 0 (π/n1) t)) (c m (gp 0 (π/n1) (t+1))) (c m (gp 0 (π/n1) (t+2))) :)) fun u hu _ b hb => ?_
  --> u : ℕ;  hu : u < n2 + 1;  x✝ : |d0 + ↑u * ((π - d0) / ↑n2) - y| ≤ (π - d0) / ↑n2;  b : ℕ;  hb : b < 2
  --> ⊢ (ct d0 ((π - d0) / ↑n2) u b fun y => ct 0 (π / ↑n1) t a fun x => TP Y x (x + s * y)) ≤ eps l - 0.77 * TE Y 1 1 (π / ↑n1) - 0.77 * (5 / 3 * TE Y 0 s ((π - d0) / ↑n2))
  have k : row t a = 0 := sz (sz hp ht) ha
  let v (s u : ℕ) := ∑ k ∈ range MP, ctl a (B s t k) (B s (t+1) k) (B s (t+2) k) * U s u k
  have k : ctl b (v 0 u) (v 0 (u+1)) (v 0 (u+2)) + |ctl b (v 1 u) (v 1 (u+1)) (v 1 (u+2))| ≤ lim := iz (sz (sz k hu) hb)
  have e (t u) : TP Y (gp 0 (π/n1) t) (gp 0 (π/n1) t + s * gp d0 ((π-d0)/n2) u) = ∑ k ∈ range MP, (B 0 t k * U 0 u k + s * (B 1 t k * U 1 u k)) := by
    rw [TP, sum_comm]
    --> ⊢ ∑ y ∈ range MP, ∑ x ∈ range MP, (cos (↑x * gp 0 (π / ↑n1) t) * cos (↑y * …) * Y 0 x y + sin (↑x * gp 0 (π / ↑n1) t) * sin (↑y * (gp 0 (π / ↑n1) t + s * gp d0 ((π - d0) / ↑n2) u)) * Y 1 x y) = …
    refine sum_congr rfl fun k _ => ?_
    --> k : ℕ;  x✝ : k ∈ range MP
    --> ⊢ ∑ x ∈ range MP, (cos (↑x * gp 0 (π / ↑n1) t) * cos (↑k * …) * Y 0 x k + sin (↑x * gp 0 (π / ↑n1) t) * sin (↑k * …) * Y 1 x k) = B 0 t k * U 0 u k + s * (B 1 t k * U 1 u k)
    simp only [B, A, T, Tall, U, trig, if_true, one_ne_zero, if_false]
    unfold gp
    generalize 0 + ((t:ℝ) - 1) * (π/n1) = α
    --> α : ℝ  ⊢ (long)
    generalize d0 + ((u:ℝ) - 1) * ((π-d0)/n2) = β
    --> β : ℝ
    --> ⊢ ∑ x ∈ range MP, (cos (↑x * α) * cos (↑k * (α + s * β)) * Y 0 x k + sin (↑x * α) * sin (↑k * (α + s * β)) * Y 1 x k) = ((∑ x ∈ range MP, Y 0 x k * cos (↑x * α)) * cos (↑k * α) + (∑ x ∈ range MP, Y 1 x k * sin (↑x * α)) * sin (↑k * α)) * cos (↑k * β) + s * (((∑ x ∈ range MP, Y 1 x k * sin (↑x * α)) * cos (↑k * α) - (∑ x ∈ range MP, Y 0 x k * cos (↑x * α)) * sin (↑k * α)) * sin (↑k * β))
    simp only [sum_mul, mul_sum, ← sum_add_distrib, ← sum_sub_distrib]
    --> ⊢ … = ∑ x ∈ range MP, ((Y 0 x k * cos (↑x * α) * cos (↑k * α) + Y 1 x k * sin (↑x * α) * sin (↑k * α)) * cos (↑k * β) + s * ((Y 1 x k * sin (↑x * α) * cos (↑k * α) - Y 0 x k * cos (↑x * α) * sin (↑k * α)) * sin (↑k * β)))
    refine sum_congr rfl fun j _ => ?_
    --> j : ℕ;  x✝ : j ∈ range MP
    --> ⊢ cos (↑j * α) * cos (↑k * (α + s * β)) * Y 0 j k + sin (↑j * α) * sin (↑k * (α + s * β)) * Y 1 j k = (Y 0 j k * cos (↑j * α) * cos (↑k * α) + Y 1 j k * sin (↑j * α) * sin (↑k * α)) * cos (↑k * β) + s * ((Y 1 j k * sin (↑j * α) * cos (↑k * α) - Y 0 j k * cos (↑j * α) * sin (↑k * α)) * sin (↑k * β))
    rcases hs with rfl | rfl <;> simp only [mul_add, cos_add, sin_add, neg_mul, mul_neg, one_mul, cos_neg, sin_neg] <;> ring
  have e2 (u) : (ct 0 (π/n1) t a fun x => TP Y x (x + s * gp d0 ((π-d0)/n2) u)) = v 0 u + s * v 1 u := by
    simp only [ct, e, v, ctl_eq, mul_sum, ← sum_add_distrib]
    --> ⊢ ∑ x ∈ range MP, ((1 + 2 * cw a) * (B 0 (t + 1) x * U 0 u x + s * (B 1 (t + 1) x * U 1 u x)) + -cw a * (B 0 t x * U 0 u x + s * (B 1 t x * U 1 u x)) + -cw a * (B 0 (t + 2) x * U 0 u x + s * (B 1 (t + 2) x * U 1 u x))) = ∑ x ∈ range MP, (((1 + 2 * cw a) * B 0 (t + 1) x + -cw a * B 0 t x + -cw a * B 0 (t + 2) x) * U 0 u x + s * (((1 + 2 * cw a) * B 1 (t + 1) x + -cw a * B 1 t x + -cw a * B 1 (t + 2) x) * U 1 u x))
    exact sum_congr rfl fun _ _ => by ring
  have e3 : eps l - 0.77 * TE Y 1 1 (π/n1) - 0.77 * (5/3 * TE Y 0 s ((π-d0)/n2)) = lim := by
    rw [sub_sub]
    --> ⊢ eps l - (0.77 * TE Y 1 1 (π / ↑n1) + 0.77 * (5 / 3 * TE Y 0 s ((π - d0) / ↑n2))) = lim
    simp only [lim, TE, mul_sum, ← sum_add_distrib]
    refine congrArg _ (sum_congr rfl fun j _ => sum_congr rfl fun k _ => ?_)
    --> j : ℕ;  x✝¹ : j ∈ range MP;  k : ℕ;  x✝ : k ∈ range MP  ⊢ (long)
    rcases hs with rfl | rfl <;> ring
  rw [ct, e2, e2, e2, e3]
  --> ⊢ ctl b (v 0 u + s * v 1 u) (v 0 (u + 1) + s * v 1 (u + 1)) (v 0 (u + 2) + s * v 1 (u + 2)) ≤ lim
  have this (z : ℝ) : s * z ≤ |z| := by rcases hs with rfl | rfl <;> simp [le_abs_self, neg_le_abs]
  refine le_trans ?_ ((add_le_add le_rfl (this _)).trans k)
  --> ⊢ … ≤ ctl b (v 0 u) (v 0 (u + 1)) (v 0 (u + 2)) + s * ctl b (v 1 u) (v 1 (u + 1)) (v 1 (u + 2))
  clear_value v
  simp only [ctl_eq]; /-> ⊢ (1 + 2 * cw b) * (v 0 (u + 1) + s * v 1 (u + 1)) + -cw b * (v 0 u + s * v 1 u) + -cw b * (v 0 (u + 2) + s * v 1 (u + 2)) ≤ (1 + 2 * cw b) * v 0 (u + 1) + -cw b * v 0 u + -cw b * v 0 (u + 2) + s * ((1 + 2 * cw b) * v 1 (u + 1) + -cw b * v 1 u + -cw b * v 1 (u + 2)) -/ exact le_of_eq (by ring)

lemma Fm_symm (l t u v w) : Fm (YY l) t u v w = Fm (YY l) u t w v := by
  have e (s j k) : bil (YY l s j k) v w = bil (YY l s k j) w v := by
    rw [← bil_T]; congr 3; ext a b
    --> a b : ℕ  ⊢ YY l s j k b a = YY l s k j a b
    simp only [YY, XX, tri, max_comm (b * MP + j), min_comm (b * MP + j)]
    by_cases h : j = k
    --> h : j = k  ⊢ (long)
    · subst h; simp only [if_true]; ring
    --> h : ¬j = k  ⊢ (long)
    · rw [if_neg h, if_neg (Ne.symm h)]; /-> ⊢ Xd l s (max (a * MP + k) (b * MP + j) * (max (a * MP + k) (b * MP + j) + 1) / 2 + min (a * MP + k) (b * MP + j)) - ga l * 0 - la l * ((if j = k + 1 then H k b a else 0) + if k = j + 1 then H j a b else 0) = Xd l s (max (a * MP + k) (b * MP + j) * (max (a * MP + k) (b * MP + j) + 1) / 2 + min (a * MP + k) (b * MP + j)) - ga l * 0 - la l * ((if k = j + 1 then H j a b else 0) + if j = k + 1 then H k b a else 0) -/ ring
  simp only [Fm_eq, TP, e]; rw [sum_comm]
  --> ⊢ ∑ y ∈ range MP, ∑ x ∈ range MP, (cos (↑x * t) * cos (↑y * u) * ((bil (YY l 0 y x)) w) v + sin (↑x * t) * sin (↑y * u) * ((bil (YY l 1 y x)) w) v) = ∑ x ∈ range MP, ∑ x_1 ∈ range MP, (cos (↑x * u) * cos (↑x_1 * t) * ((bil (YY l 0 x x_1)) w) v + sin (↑x * u) * sin (↑x_1 * t) * ((bil (YY l 1 x x_1)) w) v)
  exact sum_congr rfl fun j _ => sum_congr rfl fun k _ => by ring

lemma pair_ctl (F : Facts) {l g h a b} {t u : ℝ} (hl : l < nL+1) (hg : g < K+3) (hh : h < K+3) (ha : a < 2) (hb : b < 2)
    (hd : 2.25 ≤ rend g a ^ 2 + rend h b ^ 2 - 2 * rend g a * rend h b * cos (u - t)) : Fm (YY l) t u (C g) (C h) ≤ eps l := by
  wlog gh : g < h+1 generalizing g h a b t u
  --> this : ∀ {g h a b : ℕ} {t u : ℝ}, g < K + 3 → h < K + 3 → a < 2 → b < 2 → 2.25 ≤ rend g a ^ 2 + rend h b ^ 2 - 2 * rend g a * rend h b * cos (u - t) → g < h + 1 → ((Fm (YY l) t u) (C g)) (C h) ≤ eps l
  --> gh : ¬g < h + 1
  · rw [Fm_symm]; /-> ⊢ ((Fm (YY l) u t) (C h)) (C g) ≤ eps l -/ exact this hh hg hb ha (by rw [← neg_sub u, cos_neg]; linarith) (by omega)
  --> gh : g < h + 1
  obtain ⟨d0, d3, d⟩ := F.2.2.2.2.2.1.1 h hh g gh
  --> d0 : 0 ≤ dl g h;  d3 : dl g h ≤ 3
  --> d : dl g h = 0 ∨ ∀ a < 2, ∀ b < 2, rend g a ^ 2 + rend h b ^ 2 - 2 * rend g a * rend h b * cos (dl g h) < 2.25
  obtain ⟨n1, n2, p⟩ := F.2.2.2.2.2.1.2 l hl h hh g gh
  --> n1 : 8 ≤ nth l g h;  n2 : 8 ≤ nde l g h;  p : pairbad l g h (nth l g h) (nde l g h) (dl g h) = 0
  obtain ⟨s, x, n, hs, x0, x1, ex⟩ := ang t
  --> s x : ℝ;  n : ℤ;  hs : s = 1 ∨ s = -1;  x0 : 0 ≤ x;  x1 : x ≤ π;  ex : t = s * x + ↑n * (2 * π)
  obtain ⟨s', y, m, hs', y0, y1, ey⟩ := ang (u - t)
  --> s' y : ℝ;  m : ℤ;  hs' : s' = 1 ∨ s' = -1;  y0 : 0 ≤ y;  y1 : y ≤ π
  --> ey : u - t = s' * y + ↑m * (2 * π)
  have : u = s * (x + s*s'*y) + (n+m : ℤ) * (2*π) := by push_cast; /-> ⊢ u = s * (x + s * s' * y) + (↑n + ↑m) * (2 * π) -/ rcases hs with rfl | rfl <;> linarith
  rw [this, ex, Fm_eq, TP_per hs, ← Fm_eq]
  --> ⊢ ((Fm (YY l) x (x + s * s' * y)) (C g)) (C h) ≤ eps l
  refine pair_grid p (by omega) (by omega) d3 (by rcases hs with rfl | rfl <;> rcases hs' with rfl | rfl <;> simp) x0 x1 ?_ y1
  --> ⊢ dl g h ≤ y
  rcases d with d | d
  --> d : dl g h = 0
  · rwa [d]
  --> d : ∀ a < 2, ∀ b < 2, rend g a ^ 2 + rend h b ^ 2 - 2 * rend g a * rend h b * cos (dl g h) < 2.25
  by_contra! k
  --> k : y < dl g h  ⊢ False
  have k := cos_le_cos_of_nonneg_of_le_pi y0 (by linarith [pi_gt_three]) k.le
  --> k : cos (dl g h) ≤ cos y
  have e := (trig_per hs' 1 y m).1
  --> e : cos (↑1 * (s' * y + ↑m * (2 * π))) = cos (↑1 * y)
  simp only [Nat.cast_one, one_mul, ← ey] at e
  --> e : cos (u - t) = cos y
  rw [e] at hd
  --> hd : 2.25 ≤ rend g a ^ 2 + rend h b ^ 2 - 2 * rend g a * rend h b * cos y
  linarith [d a ha b hb, mul_le_mul_of_nonneg_left k (show 0 ≤ 2 * rend g a * rend h b by unfold rend; /-> ⊢ 0 ≤ 2 * (1.5 + ↑(if a = 0 then g - 3 else min (g + 1) K) / 10) * (1.5 + ↑(if b = 0 then h - 3 else min (h + 1) K) / 10) -/ positivity)]

lemma rend_ex {r : ℝ} (h : 1.5 ≤ r) (k : r < R) {i} (hi : i < 4) (c : ℝ) : ∃ a < 2, r^2 - c*r ≤ rend (cel r + i) a ^ 2 - c * rend (cel r + i) a := by
  have u : rend (cel r + i) 0 ≤ r := not_lt.1 ((cel_lt h).not.1 (by simp; /-> ⊢ i ≤ 3 -/ omega))
  have v : r < rend (cel r + i) 1 := (cel_lt h).1 (by have := (cel_lt h).2 k; simp; /-> this : cel r < K  ⊢ cel r < K -/ omega)
  rcases le_total (2*r) c with w | w
  --> w : 2 * r ≤ c
  · exact ⟨0, by omega, by nlinarith⟩
  --> w : c ≤ 2 * r
  · exact ⟨1, by omega, by nlinarith⟩

lemma avg_le {ι} {s : Finset ι} {w g : ι → ℝ} {L} (w0 : ∀ i, 0 ≤ w i) (w1 : ∑ i ∈ s, w i = 1) (h : ∀ i ∈ s, g i ≤ L) : ∑ i ∈ s, w i * g i ≤ L :=
  (sum_le_sum fun i hi => mul_le_mul_of_nonneg_left (h i hi) (w0 i)).trans (by rw [← sum_mul, w1, one_mul])
def inR (r : ℝ) : ℝ := if r ≤ R then 1 else 0
lemma pair_all (F : Facts) {l} {r s t u : ℝ} (hl : l < nL+1) (h : 1.5 ≤ r) (h' : 1.5 ≤ s) (hd : 2.25 ≤ r^2 + s^2 - 2*r*s*cos (u-t)) :
    Fm (YY l) t u (bs r) (bs s) ≤ eps l * (inR r * inR s) := by
  by_cases k : r < R ∧ s < R
  --> k : r < R ∧ s < R
  · obtain ⟨w, w0, w1, e⟩ := bs_hull h k.1
    --> w : ℕ → ℝ;  w0 : ∀ (i : ℕ), 0 ≤ w i;  w1 : ∑ i ∈ range 4, w i = 1
    --> e : bs r = ∑ i ∈ range 4, w i • C (cel r + i)
    obtain ⟨v, v0, v1, e'⟩ := bs_hull h' k.2
    --> v : ℕ → ℝ;  v0 : ∀ (i : ℕ), 0 ≤ v i;  v1 : ∑ i ∈ range 4, v i = 1
    --> e' : bs s = ∑ i ∈ range 4, v i • C (cel s + i)
    simp only [inR, if_pos k.1.le, if_pos k.2.le, mul_one, e, e', map_sum, map_smul, LinearMap.sum_apply, LinearMap.smul_apply, smul_eq_mul]
    --> ⊢ ∑ x ∈ range 4, v x * ∑ x_1 ∈ range 4, w x_1 * ((Fm (YY l) t u) (C (cel r + x_1))) (C (cel s + x)) ≤ eps l
    refine avg_le v0 v1 fun j hj => avg_le w0 w1 fun i hi => ?_
    --> j : ℕ;  hj : j ∈ range 4;  i : ℕ;  hi : i ∈ range 4
    --> ⊢ ((Fm (YY l) t u) (C (cel r + i))) (C (cel s + j)) ≤ eps l
    rw [mem_range] at hi hj
    --> hj : j < 4;  hi : i < 4
    have := (cel_lt h).2 k.1; have := (cel_lt h').2 k.2
    --> this✝ : cel r < K;  this : cel s < K
    obtain ⟨a, ha, _⟩ := rend_ex h k.1 hi (2*s*cos (u-t))
    --> a : ℕ;  ha : a < 2
    --> right✝ : r ^ 2 - 2 * s * cos (u - t) * r ≤ rend (cel r + i) a ^ 2 - 2 * s * cos (u - t) * rend (cel r + i) a
    obtain ⟨b, hb, _⟩ := rend_ex h' k.2 hj (2*rend (cel r + i) a*cos (u-t))
    --> b : ℕ;  hb : b < 2
    --> right✝ : s ^ 2 - 2 * rend (cel r + i) a * cos (u - t) * s ≤ rend (cel s + j) b ^ 2 - 2 * rend (cel r + i) a * cos (u - t) * rend (cel s + j) b
    exact pair_ctl F hl (by omega) (by omega) ha hb (by linarith)
  --> k : ¬(r < R ∧ s < R)
  · have := F.2.1.2.2.2.2.2.2.2.1 l hl
    --> this : 0 ≤ eps l
    trans 0
    --> ⊢ ((Fm (YY l) t u) (bs r)) (bs s) ≤ 0
    · rcases not_and_or.1 k with k | k <;> simp only [bs, if_neg k] <;> simp
    --> ⊢ 0 ≤ eps l * (inR r * inR s)
    · unfold inR; /-> ⊢ 0 ≤ eps l * ((if r ≤ R then 1 else 0) * if s ≤ R then 1 else 0) -/ positivity

def XY (l s j k a b : ℕ) : ℝ := XX l s (a*MP+j) (b*MP+k)
def dot (c : ℕ → ℝ) : (ℕ → ℝ) →ₗ[ℝ] ℝ := ∑ a ∈ range nb, c a • LinearMap.proj a
lemma dot_eq (c v) : dot c v = ∑ a ∈ range nb, c a * v a := by simp [dot]
def lin (l : ℕ) (t : ℝ) : (ℕ → ℝ) →ₗ[ℝ] ℝ := ∑ j ∈ range MP, cos (j*t) • dot (Xb l · j)
lemma sum_flat (n m : ℕ) (g : ℕ → ℝ) : ∑ i ∈ range (n*m), g i = ∑ j ∈ range m, ∑ a ∈ range n, g (a*m+j) := by
  rw [sum_comm]
  --> ⊢ ∑ i ∈ range (n * m), g i = ∑ y ∈ range n, ∑ x ∈ range m, g (y * m + x)
  induction n with
  --> ⊢ ∑ i ∈ range (0 * m), g i = ∑ y ∈ range 0, ∑ x ∈ range m, g (y * m + x)
  | zero => simp
  --> ih : ∑ i ∈ range (n * m), g i = ∑ y ∈ range n, ∑ x ∈ range m, g (y * m + x)
  --> ⊢ ∑ i ∈ range ((n + 1) * m), g i = ∑ y ∈ range (n + 1), ∑ x ∈ range m, g (y * m + x)
  | succ n ih => rw [Nat.succ_mul, sum_range_add, ih, sum_range_succ]
lemma quad_sum {ι} (S : Finset ι) (n) (M : ℕ → ℕ → ℝ) (x : ι → ℕ → ℝ) :
    ∑ p ∈ S, ∑ q ∈ S, ∑ i ∈ range n, ∑ j ∈ range n, x p i * M i j * x q j = ∑ i ∈ range n, ∑ j ∈ range n, (∑ p ∈ S, x p i) * M i j * ∑ p ∈ S, x p j := by
  rw [sum_comm_cycle]; refine sum_congr rfl fun i _ => ?_
  --> i : ℕ;  x✝ : i ∈ range n  ⊢ ∑ x_1 ∈ S, ∑ y ∈ S, ∑ j ∈ range n, x x_1 i * M i j * x y j = …
  rw [sum_comm_cycle]; simp only [sum_mul]; /-> ⊢ ∑ z ∈ range n, ∑ x_1 ∈ S, ∑ y ∈ S, x x_1 i * M i z * x y z = ∑ x_1 ∈ range n, ∑ i_1 ∈ S, x i_1 i * M i x_1 * ∑ p ∈ S, x p x_1 -/ simp only [mul_sum]

lemma psd_all (F : Facts) {l} (hl : l < nL+1) {ι} (S : Finset ι) (c : ℝ) (t : ι → ℝ) (v : ι → ℕ → ℝ) :
    0 ≤ c * X0 l * c + 2 * c * ∑ p ∈ S, lin l (t p) (v p) + ∑ p ∈ S, ∑ q ∈ S, Fm (XY l) (t p) (t q) (v p) (v q) := by
  obtain ⟨x, hx⟩ : ∃ x : ℕ → ι → ℕ → ℝ, ∀ j ∈ range MP, ∀ s p a, x s p (a*MP+j) = v p a * trig s (j * t p) := by
    refine ⟨fun s p i => v p (i / MP) * trig s ((i % MP : ℕ) * t p), fun j hj s p a => ?_⟩
    --> j : ℕ;  hj : j ∈ range MP;  s : ℕ;  p : ι;  a : ℕ
    --> ⊢ (fun s p i => v p (i / MP) * trig s (↑(i % MP) * t p)) s p (a * MP + j) = v p a * trig s (↑j * t p)
    have : (a*MP+j)/MP = a ∧ (a*MP+j) % MP = j := by simp only [MP, mem_range] at *; /-> hj : j < 11  ⊢ (a * 11 + j) / 11 = a ∧ (a * 11 + j) % 11 = j -/ omega
    simp only [this]
  have e (p q) : Fm (XY l) (t p) (t q) (v p) (v q) = ∑ s ∈ range 2, ∑ i ∈ range (nb*MP), ∑ j ∈ range (nb*MP), x s p i * XX l s i j * x s q j := by
    simp only [sum2, Fm_eq, TP, bil_eq, mul_sum, sum_flat, ← sum_add_distrib]
    refine sum_congr rfl fun j hj => ?_
    --> j : ℕ;  hj : j ∈ range MP  ⊢ (long)
    rw [sum_comm_cycle]
    refine sum_congr rfl fun a _ => sum_congr rfl fun k hk => sum_congr rfl fun b _ => ?_
    --> a : ℕ;  x✝¹ : a ∈ range nb;  k : ℕ;  hk : k ∈ range MP;  b : ℕ;  x✝ : b ∈ range nb
    --> ⊢ cos (↑j * t p) * cos (↑k * t q) * (XY l 0 j k a b * (v p a * v q b)) + sin (↑j * t p) * sin (↑k * t q) * (XY l 1 j k a b * (v p a * v q b)) = x 0 p (a * MP + j) * XX l 0 (a * MP + j) (b * MP + k) * x 0 q (b * MP + k) + x 1 p (a * MP + j) * XX l 1 (a * MP + j) (b * MP + k) * x 1 q (b * MP + k)
    simp [hx j hj, hx k hk, trig, XY]; /-> ⊢ cos (↑j * t p) * cos (↑k * t q) * (XX l 0 (a * MP + j) (b * MP + k) * (v p a * v q b)) + sin (↑j * t p) * sin (↑k * t q) * (XX l 1 (a * MP + j) (b * MP + k) * (v p a * v q b)) = v p a * cos (↑j * t p) * XX l 0 (a * MP + j) (b * MP + k) * (v q b * cos (↑k * t q)) + v p a * sin (↑j * t p) * XX l 1 (a * MP + j) (b * MP + k) * (v q b * sin (↑k * t q)) -/ ring
  have e2 : ∑ p ∈ S, lin l (t p) (v p) = ∑ i ∈ range (nb*MP), Xb l (i/MP) (i%MP) * ∑ p ∈ S, x 0 p i := by
    simp only [mul_sum]; rw [sum_comm]
    --> ⊢ ∑ p ∈ S, (lin l (t p)) (v p) = ∑ y ∈ S, ∑ x_1 ∈ range (nb * MP), Xb l (x_1 / MP) (x_1 % MP) * x 0 y x_1
    simp only [sum_flat, lin, LinearMap.sum_apply, LinearMap.smul_apply, smul_eq_mul, dot_eq, mul_sum]
    --> ⊢ ∑ p ∈ S, ∑ x ∈ range MP, ∑ i ∈ range nb, cos (↑x * t p) * (Xb l i x * v p i) = ∑ x_1 ∈ S, ∑ j ∈ range MP, ∑ a ∈ range nb, Xb l ((a * MP + j) / MP) ((a * MP + j) % MP) * x 0 x_1 (a * MP + j)
    refine sum_congr rfl fun p _ => sum_congr rfl fun j hj => sum_congr rfl fun a _ => ?_
    --> p : ι;  x✝¹ : p ∈ S;  j : ℕ;  hj : j ∈ range MP;  a : ℕ;  x✝ : a ∈ range nb
    --> ⊢ cos (↑j * t p) * (Xb l a j * v p a) = Xb l ((a * MP + j) / MP) ((a * MP + j) % MP) * x 0 p (a * MP + j)
    have : (a*MP+j)/MP = a ∧ (a*MP+j) % MP = j := by simp only [MP, mem_range] at hj ⊢; omega
    simp only [this, hx j hj, trig, if_true]; /-> ⊢ cos (↑j * t p) * (Xb l a j * v p a) = Xb l a j * (v p a * cos (↑j * t p)) -/ ring
  have h0 := (F.2.2.2.2.1 l hl).1 fun i => if i = 0 then c else ∑ p ∈ S, x 0 p (i-1)
  --> h0 : 0 ≤ ∑ i ∈ range (nb * MP + 1), ∑ j ∈ range (nb * MP + 1), (if i = 0 then c else ∑ p ∈ S, x 0 p (i - 1)) * (fun i j => Xm l i j) i j * if j = 0 then c else ∑ p ∈ S, x 0 p (j - 1)
  have h1 := (F.2.2.2.2.1 l hl).2 fun i => ∑ p ∈ S, x 1 p i
  --> h1 : 0 ≤ ∑ i ∈ range (nb * MP), ∑ j ∈ range (nb * MP), (∑ p ∈ S, x 1 p i) * (fun i j => XX l 1 i j) i j * ∑ p ∈ S, x 1 p j
  simp only [e, e2, sum2, sum_add_distrib, quad_sum]
  --> ⊢ 0 ≤ c * X0 l * c + 2 * c * ∑ i ∈ range (nb * MP), Xb l (i / MP) (i % MP) * ∑ p ∈ S, x 0 p i + (∑ i ∈ range (nb * MP), ∑ j ∈ range (nb * MP), (∑ p ∈ S, x 0 p i) * XX l 0 i j * ∑ p ∈ S, x 0 p j + ∑ i ∈ range (nb * MP), ∑ j ∈ range (nb * MP), (∑ p ∈ S, x 1 p i) * XX l 1 i j * ∑ p ∈ S, x 1 p j)
  simp only [sum_range_succ', Xm, Nat.add_one_ne_zero, if_true, if_false, Nat.add_sub_cancel, sum_add_distrib] at h0
  --> h0 : 0 ≤ ∑ x_1 ∈ range (nb * MP), ∑ x_2 ∈ range (nb * MP), (∑ x_3 ∈ S, x 0 x_3 x_1) * XX l 0 x_1 x_2 * ∑ x_3 ∈ S, x 0 x_3 x_2 + ∑ x_1 ∈ range (nb * MP), c * Xb l (x_1 / MP) (x_1 % MP) * ∑ x_2 ∈ S, x 0 x_2 x_1 + (∑ x_1 ∈ range (nb * MP), (∑ x_2 ∈ S, x 0 x_2 x_1) * Xb l (x_1 / MP) (x_1 % MP) * c + c * X0 l * c)
  simp only [mul_assoc c, ← mul_sum _ _ c, ← sum_mul _ _ c, mul_comm (∑ _ ∈ S, _) (Xb _ _ _)] at h0
  --> h0 : 0 ≤ … + c * ∑ i ∈ range (nb * MP), Xb l (i / MP) (i % MP) * ∑ x_1 ∈ S, x 0 x_1 i + ((∑ i ∈ range (nb * MP), Xb l (i / MP) (i % MP) * ∑ x_1 ∈ S, x 0 x_1 i) * c + c * (X0 l * c))
  linarith

def wf (r : ℝ) : ℝ := if r < R then ∑ e ∈ range 4, wc (cel r) e * loc r ^ e else 0
lemma diag_grid {l c p i} (h : diagbad l c p i = 0) (t : ℝ) (v) (hv : v = fun a => ∑ e ∈ range 4, Pc c e a * mom p i e) :
    Fm (XY l) t t v v + 2 * lin l t v - ga l * (∑ e ∈ range 4, wc c e * mom p i e) - 2 * la l * dot f v * cos t ≤ 0 := by
  unfold diagbad at h
  extract_lets B Y y V err at h
  --> B : ℕ → ℝ;  Y : ℕ → ℕ → ℕ → ℝ;  y V : ℕ → ℝ;  err : ℝ
  --> h : (∑ t ∈ range 128, ∑ a ∈ range 2, if ctl a (V t) (V (t + 1)) (V (t + 2)) + err ≤ 0 then 0 else 1) = 0
  obtain rfl : v = B := hv
  --> ⊢ ((Fm (XY l) t t) B) B + 2 * (lin l t) B - … - 2 * la l * (dot f) B * cos t ≤ 0
  suffices k : TP Y t t + ∑ j ∈ range MP, y j * cos (j*t) ≤ 0 by
    --> k : TP Y t t + ∑ j ∈ range MP, y j * cos (↑j * t) ≤ 0
    have e : Fm (XY l) t t B B = TP Y t t := by simp only [Fm_eq, bil_eq']; rw [← TP_msk]; /-> ⊢ TP (fun s j k => msk s j k (∑ b ∈ range nb, B b * ∑ a ∈ range nb, B a * XY l s j k a b)) t t = TP Y t t -/ rfl
    have e2 (j) : y j = 2 * dot (Xb l · j) B - (if j = 0 then ga l * (∑ e ∈ range 4, wc c e * mom p i e) else 0) - if j = 1 then 2 * la l * dot f B else 0 := by
      simp only [y, dot_eq, mul_comm (B _)]
    have m : 0 < MP ∧ 1 < MP := by have := MP_ge; /-> this : 2 ≤ MP -/ omega
    simp only [e2, sub_mul, sum_sub_distrib, ite_mul, zero_mul, sum_ite_eq', mem_range, m, if_true, Nat.cast_zero, Nat.cast_one, one_mul, cos_zero, mul_assoc (2:ℝ), ← mul_sum] at k
    --> k : TP Y t t + (2 * ∑ i ∈ range MP, (dot fun x => Xb l x i) B * cos (↑i * t) - (ga l * ∑ e ∈ range 4, wc c e * mom p i e) * 1 - 2 * (la l * (dot f) B * cos t)) ≤ 0
    simp only [e, lin, LinearMap.sum_apply, LinearMap.smul_apply, smul_eq_mul, mul_comm (cos _)]
    --> ⊢ TP Y t t + 2 * ∑ x ∈ range MP, (dot fun x_1 => Xb l x_1 x) B * cos (↑x * t) - … - 2 * la l * (dot f) B * cos t ≤ 0
    linarith
  obtain ⟨s, x, n, hs, x0, x1, rfl⟩ := ang t
  --> s x : ℝ;  n : ℤ;  hs : s = 1 ∨ s = -1;  x0 : 0 ≤ x;  x1 : x ≤ π
  --> ⊢ TP Y (s * x + ↑n * (2 * π)) (s * x + ↑n * (2 * π)) + ∑ j ∈ range MP, y j * cos (↑j * (s * x + ↑n * (2 * π))) ≤ 0
  simp only [TP_per hs, trig_per hs]
  --> ⊢ TP Y x x + ∑ x_1 ∈ range MP, y x_1 * cos (↑x_1 * x) ≤ 0
  refine everett (s := 127) (E := err / 0.77) (fun t => TP Y t t + ∑ j ∈ range MP, y j * cos (j*t)) 0 π (by omega) pi_pos x0 (by linarith)
    (fun m _ _ => ((TP_cub Y 1 0 1 0 _ _).add (.sum MP fun j => (cub_cos j 0 _ _).mul (y j))).mono (by simp) ?_) fun t ht _ a ha => ?_
  --> m : ℝ;  x✝¹ : 0 ≤ m;  x✝ : m ≤ 0 + π
  --> ⊢ TE Y 1 1 (π / ↑127) + ∑ i ∈ range MP, |y i| * ((↑i * (π / ↑127)) ^ 4 / 24) ≤ err / 0.77
  · have : 0 ≤ ∑ j ∈ range MP, |y j| * (j * (π/127))^4 := by positivity
    simp only [TE, err, ← mul_sum, mul_one, ← mul_div_assoc _ _ (24:ℝ), ← sum_div, Nat.cast_ofNat]
    rw [le_div_iff₀ (by norm_num)]
    linarith
  --> t : ℕ;  ht : t < 127 + 1;  x✝ : |0 + ↑t * (π / ↑127) - x| ≤ π / ↑127;  a : ℕ;  ha : a < 2
  --> ⊢ (ct 0 (π / ↑127) t a fun t => TP Y t t + ∑ j ∈ range MP, y j * cos (↑j * t)) ≤ 0 - 0.77 * (err / 0.77)
  · have k := iz (sz (sz h ht) ha)
    --> k : ctl a (V t) (V (t + 1)) (V (t + 2)) + err ≤ 0
    have e (t) : V t = TP Y (gp 0 (π/127) t) (gp 0 (π/127) t) + ∑ j ∈ range MP, y j * cos (j * gp 0 (π/127) t) := by
      refine congrArg₂ (· + ·) ?_ rfl
      --> ⊢ ∑ s ∈ range 2, ∑ k ∈ range MP, (∑ j ∈ range MP, Y s j k * T1 s t j) * T1 s t k = …
      rw [sum2, TP, sum_comm]
      --> ⊢ ∑ k ∈ range MP, (∑ j ∈ range MP, Y 0 j k * T1 0 t j) * T1 0 t k + ∑ k ∈ range MP, (∑ j ∈ range MP, Y 1 j k * T1 1 t j) * T1 1 t k = ∑ y ∈ range MP, ∑ x ∈ range MP, (cos (↑x * gp 0 (π / 127) t) * cos (↑y * gp 0 (π / 127) t) * Y 0 x y + sin (↑x * gp 0 (π / 127) t) * sin (↑y * gp 0 (π / 127) t) * Y 1 x y)
      simp only [sum_mul, ← sum_add_distrib, T1, trig, gp, if_true, one_ne_zero, if_false]
      exact sum_congr rfl fun j _ => sum_congr rfl fun k _ => by ring
    simp only [ct, Nat.cast_ofNat, ← e]
    --> ⊢ ctl a (V t) (V (t + 1)) (V (t + 2)) ≤ 0 - 0.77 * (err / 0.77)
    linear_combination k

lemma diag_all (F : Facts) {l} (hl : l < nL+1) {r : ℝ} (h : 1.5 ≤ r) (t : ℝ) :
    Fm (XY l) t t (bs r) (bs r) + 2 * lin l t (bs r) ≤ ga l * wf r + 2 * la l * (dot f (bs r) * cos t) := by
  by_cases k : r < R
  swap; /-> k : ¬r < R -/ simp [bs, wf, k]
  --> k : r < R
  obtain ⟨x0, x1⟩ := abs_le.1 (loc_le h)
  --> x0 : -5e-2 ≤ loc r;  x1 : loc r ≤ 5e-2
  obtain ⟨p, hp, y, y0, y1, e⟩ := cover' (s := 4) (d := 1/40) (by omega) (by norm_num) x0 (by push_cast; /-> ⊢ loc r ≤ -5e-2 + 4 * (1 / 40) -/ linarith)
  --> p : ℕ;  hp : p < 4;  y : ℝ;  y0 : 0 ≤ y;  y1 : y ≤ 1;  e : loc r = -5e-2 + (↑p + y) * (1 / 40)
  obtain ⟨w, w0, w1, w2⟩ : ∃ w : ℕ → ℝ, (∀ i, 0 ≤ w i) ∧ ∑ i ∈ range 4, w i = 1 ∧ ∀ c : ℕ → ℝ,
      ∑ e ∈ range 4, c e * loc r ^ e = ∑ i ∈ range 4, w i * ∑ e ∈ range 4, c e * mom p i e := by
    have := sub_nonneg.2 y1
    --> this : 0 ≤ 1 - y
    refine ⟨fun i => y^i * (1-y)^(3-i) * Nat.choose 3 i, fun i => by positivity, ?_, fun c => ?_⟩ <;> simp [sum_range_succ, mom, knot, e] <;> ring
  obtain ⟨v, hv⟩ : ∃ v : ℕ → ℕ → ℝ, ∀ i, v i = fun a => ∑ e ∈ range 4, Pc (cel r) e a * mom p i e := ⟨_, fun _ => rfl⟩
  have e : bs r = ∑ i ∈ range 4, w i • v i := by ext a; /-> a : ℕ  ⊢ bs r a = (∑ i ∈ range 4, w i • v i) a -/ simp [bs_poly h k, w2, hv]
  let Λ := Fm (XY l) t t (bs r) + (Fm (XY l) t t).flip (bs r) + (2:ℝ) • lin l t - (2 * la l * cos t) • dot f
  have := avg_le (g := fun i => Λ (v i) - ga l * ∑ e ∈ range 4, wc (cel r) e * mom p i e) (L := Fm (XY l) t t (bs r) (bs r)) w0 w1 fun i hi => by
    --> i : ℕ;  hi : i ∈ range 4
    --> ⊢ Λ (v i) - ga l * ∑ e ∈ range 4, wc (cel r) e * mom p i e ≤ ((Fm (XY l) t t) (bs r)) (bs r)
    have a := diag_grid (F.2.2.2.2.2.2.1 l hl _ ((cel_lt h).2 k) p hp i (mem_range.1 hi)) t _ (hv i)
    --> a : ((Fm (XY l) t t) (v i)) (v i) + 2 * (lin l t) (v i) - ga l * ∑ e ∈ range 4, wc (cel r) e * mom p i e - 2 * la l * (dot f) (v i) * cos t ≤ 0
    have b := psd_all F hl {()} 0 (fun _ => t) (fun _ => v i - bs r)
    --> b : 0 ≤ 0 * X0 l * 0 + 2 * 0 * ∑ p ∈ {()}, (lin l t) (v i - bs r) + ∑ p ∈ {()}, ∑ q ∈ {()}, ((Fm (XY l) t t) (v i - bs r)) (v i - bs r)
    simp [Λ] at b ⊢; /-> b : ((Fm (XY l) t t) (bs r)) (v i) ≤ ((Fm (XY l) t t) (v i)) (v i) - ((Fm (XY l) t t) (v i)) (bs r) + ((Fm (XY l) t t) (bs r)) (bs r)  ⊢ ((Fm (XY l) t t) (bs r)) (v i) + ((Fm (XY l) t t) (v i)) (bs r) + 2 * (lin l t) (v i) ≤ ((Fm (XY l) t t) (bs r)) (bs r) + … + 2 * la l * cos t * (dot f) (v i) -/ linarith
  --> this : ∑ i ∈ range 4, w i * (Λ (v i) - ga l * ∑ e ∈ range 4, wc (cel r) e * mom p i e) ≤ ((Fm (XY l) t t) (bs r)) (bs r)
  have e2 : ∑ i ∈ range 4, w i * Λ (v i) = Λ (bs r) := by rw [e]; /-> ⊢ ∑ i ∈ range 4, w i * Λ (v i) = Λ (∑ i ∈ range 4, w i • v i) -/ simp
  simp only [mul_sub, sum_sub_distrib, e2, mul_left_comm (w _), ← mul_sum, ← w2] at this
  --> this : Λ (bs r) - ga l * ∑ e ∈ range 4, wc (cel r) e * loc r ^ e ≤ ((Fm (XY l) t t) (bs r)) (bs r)
  simp [Λ] at this
  --> this : ((Fm (XY l) t t) (bs r)) (bs r) + ((Fm (XY l) t t) (bs r)) (bs r) + 2 * (lin l t) (bs r) ≤ ((Fm (XY l) t t) (bs r)) (bs r) + … + 2 * la l * cos t * (dot f) (bs r)
  rw [wf, if_pos k]; /-> ⊢ … ≤ ga l * ∑ e ∈ range 4, wc (cel r) e * loc r ^ e + 2 * la l * ((dot f) (bs r) * cos t) -/ linarith

def Qf (r s t u : ℝ) : ℝ := ∑ m ∈ range MP, bil (q m) (bs r) (bs s) * cos (m * (t-u))
def Hf (r s t u : ℝ) : ℝ := ∑ m ∈ range MP, bil (H m) (bs r) (bs s) * cos ((m+1) * t - m * u)
lemma YY_eq (F : Facts) (l r s t u) : Fm (XY l) t u (bs r) (bs s) = Fm (YY l) t u (bs r) (bs s) +
    ga l / 2 * (Qf r s t u + Qf s r u t) + la l * (Hf r s t u + Hf s r u t) := by
  have e (o j k v w) : bil (XY l o j k) v w = bil (YY l o j k) v w + ga l / 2 * (if j = k then bil (q j) v w + bil (q j) w v else 0) +
      la l * ((if j = k+1 then bil (H k) v w else 0) + if k = j+1 then bil (H j) w v else 0) := by
    rw [← bil_T _ v w, ← bil_T _ v w]
    --> ⊢ ((bil (XY l o j k)) v) w = (((bil (YY l o j k)) v) w + ga l / 2 * if j = k then ((bil (q j)) v) w + ((bil fun a b => q j b a) v) w else 0) + la l * (… + if k = j + 1 then ((bil fun a b => H j b a) v) w else 0)
    simp only [bil_eq, YY, XY]
    split_ifs <;> simp only [mul_zero, add_zero, zero_add, mul_sum, ← sum_add_distrib] <;> exact sum_congr rfl fun j _ => sum_congr rfl fun k _ => by ring
  have e1 (r s t u) : Hf r s t u = ∑ k ∈ range MP, ∑ j ∈ range MP, (if j = k+1 then bil (H k) (bs r) (bs s) else 0) * cos (j*t - k*u) := by
    refine sum_congr rfl fun k hk => ?_
    --> k : ℕ;  hk : k ∈ range MP  ⊢ ((bil (H k)) (bs r)) (bs s) * cos ((↑k + 1) * t - ↑k * u) = …
    by_cases h : k + 1 < MP
    --> h : k + 1 < MP
    · simp [h]
    --> h : ¬k + 1 < MP
    · simp [H_top F (show k + 1 = MP by simp at hk; /-> hk : k < MP -/ omega)]
  have e2 : Qf r s t u + Qf s r u t = ∑ j ∈ range MP, ∑ k ∈ range MP, (if j = k then bil (q j) (bs r) (bs s) + bil (q j) (bs s) (bs r) else 0) * cos (j*t - k*u) := by
    rw [Qf, Qf, ← sum_add_distrib]
    --> ⊢ ∑ x ∈ range MP, (((bil (q x)) (bs r)) (bs s) * cos (↑x * (t - u)) + ((bil (q x)) (bs s)) (bs r) * cos (↑x * (u - t))) = …
    refine sum_congr rfl fun k hk => ?_
    --> k : ℕ;  hk : k ∈ range MP
    --> ⊢ ((bil (q k)) (bs r)) (bs s) * cos (↑k * (t - u)) + ((bil (q k)) (bs s)) (bs r) * cos (↑k * (u - t)) = ∑ k_1 ∈ range MP, (if k = k_1 then ((bil (q k)) (bs r)) (bs s) + ((bil (q k)) (bs s)) (bs r) else 0) * cos (↑k * t - ↑k_1 * u)
    simp only [ite_mul, zero_mul, sum_ite_eq, if_pos hk, mul_sub, cos_sub]; /-> ⊢ ((bil (q k)) (bs r)) (bs s) * (cos (↑k * t) * cos (↑k * u) + sin (↑k * t) * sin (↑k * u)) + ((bil (q k)) (bs s)) (bs r) * (cos (↑k * u) * cos (↑k * t) + sin (↑k * u) * sin (↑k * t)) = (((bil (q k)) (bs r)) (bs s) + ((bil (q k)) (bs s)) (bs r)) * (cos (↑k * t) * cos (↑k * u) + sin (↑k * t) * sin (↑k * u)) -/ ring
  rw [e2, e1, sum_comm (f := fun k j => ite (j = k+1) _ _ * _), e1]
  simp only [Fm_eq, TP, e, mul_sum, ← sum_add_distrib, cos_sub]
  exact sum_congr rfl fun j _ => sum_congr rfl fun k _ => by ring

section
variable {ι : Type} [DecidableEq ι] (S : Finset ι)
lemma swap2 (g : ι → ι → ℝ) : ∑ j ∈ S, ∑ k ∈ S.erase j, g k j = ∑ j ∈ S, ∑ k ∈ S.erase j, g j k :=
  sum_comm' (by intro a b; simp only [mem_erase]; /-> a b : ι  ⊢ a ∈ S ∧ b ≠ a ∧ b ∈ S ↔ (a ≠ b ∧ a ∈ S) ∧ b ∈ S -/ tauto)

lemma star_lin (F : Facts) {l} (hl : l < nL+1) (r t : ι → ℝ) (h : ∀ j ∈ S, 1.5 ≤ r j)
    (hd : ∀ j ∈ S, ∀ k ∈ S.erase j, 2.25 ≤ r j ^2 + r k ^2 - 2*r j*r k*cos (t k - t j)) (hc : ∑ j ∈ S, inR (r j) ≤ cnt R) :
    0 ≤ X0 l + eps l * cnt R ^ 2 + ga l * ∑ j ∈ S, (wf (r j) + ∑ k ∈ S.erase j, Qf (r j) (r k) (t j) (t k)) +
      2 * la l * ∑ j ∈ S, (dot f (bs (r j)) * cos (t j) + ∑ k ∈ S.erase j, Hf (r j) (r k) (t j) (t k)) := by
  have e0 := F.2.1.2.2.2.2.2.2.2.1 l hl
  --> e0 : 0 ≤ eps l
  have i0 (r) : 0 ≤ inR r := by unfold inR; /-> ⊢ 0 ≤ if r ≤ R then 1 else 0 -/ positivity
  have a := psd_all F hl S 1 t (fun j => bs (r j))
  --> a : 0 ≤ 1 * X0 l * 1 + 2 * 1 * ∑ p ∈ S, (lin l (t p)) (bs (r p)) + ∑ p ∈ S, ∑ q ∈ S, ((Fm (XY l) (t p) (t q)) (bs (r p))) (bs (r q))
  rw [sum_congr rfl fun j hj => (add_sum_erase S (fun k => Fm (XY l) (t j) (t k) (bs (r j)) (bs (r k))) hj).symm] at a
  --> a : 0 ≤ … + ∑ j ∈ S, (((Fm (XY l) (t j) (t j)) (bs (r j))) (bs (r j)) + ∑ x ∈ S.erase j, ((Fm (XY l) (t j) (t x)) (bs (r j))) (bs (r x)))
  have b := sum_le_sum fun j hj => diag_all F hl (h j hj) (t j)
  --> b : ∑ i ∈ S, (((Fm (XY l) (t i) (t i)) (bs (r i))) (bs (r i)) + 2 * (lin l (t i)) (bs (r i))) ≤ ∑ i ∈ S, (ga l * wf (r i) + 2 * la l * ((dot f) (bs (r i)) * cos (t i)))
  have c := sum_le_sum fun j hj => sum_le_sum fun k hk => pair_all F hl (h j hj) (h k (mem_of_mem_erase hk)) (hd j hj k hk)
  --> c : ∑ i ∈ S, ∑ i_1 ∈ S.erase i, ((Fm (YY l) (t i) (t i_1)) (bs (r i))) (bs (r i_1)) ≤ ∑ i ∈ S, ∑ i_1 ∈ S.erase i, eps l * (inR (r i) * inR (r i_1))
  have d := sum_congr (s₁ := S) rfl fun j _ => sum_congr (s₁ := S.erase j) rfl fun k _ => YY_eq F l (r j) (r k) (t j) (t k)
  --> d : ∑ j ∈ S, ∑ k ∈ S.erase j, ((Fm (XY l) (t j) (t k)) (bs (r j))) (bs (r k)) = ∑ j ∈ S, ∑ k ∈ S.erase j, (((Fm (YY l) (t j) (t k)) (bs (r j))) (bs (r k)) + ga l / 2 * (Qf (r j) (r k) (t j) (t k) + Qf (r k) (r j) (t k) (t j)) + la l * (Hf (r j) (r k) (t j) (t k) + Hf (r k) (r j) (t k) (t j)))
  have e : ∑ j ∈ S, inR (r j) * ∑ k ∈ S.erase j, inR (r k) ≤ cnt R ^ 2 := by
    refine (sum_le_sum fun j _ => mul_le_mul_of_nonneg_left (sum_le_sum_of_subset_of_nonneg (erase_subset _ _) fun _ _ _ => i0 _) (i0 _)).trans ?_
    --> ⊢ ∑ i ∈ S, inR (r i) * ∑ i ∈ S, inR (r i) ≤ cnt R ^ 2
    rw [← sum_mul, ← sq]; /-> ⊢ (∑ i ∈ S, inR (r i)) ^ 2 ≤ cnt R ^ 2 -/ exact pow_le_pow_left₀ (sum_nonneg fun _ _ => i0 _) hc 2
  simp only [sum_add_distrib, ← mul_sum] at a b c d ⊢
  --> a : 0 ≤ … + (∑ x ∈ S, ((Fm (XY l) (t x) (t x)) (bs (r x))) (bs (r x)) + ∑ x ∈ S, ∑ x_1 ∈ S.erase x, ((Fm (XY l) (t x) (t x_1)) (bs (r x))) (bs (r x_1)))
  --> b : ∑ x ∈ S, ((Fm (XY l) (t x) (t x)) (bs (r x))) (bs (r x)) + 2 * ∑ i ∈ S, (lin l (t i)) (bs (r i)) ≤ ga l * ∑ i ∈ S, wf (r i) + 2 * la l * ∑ i ∈ S, (dot f) (bs (r i)) * cos (t i)
  --> c : … ≤ eps l * ∑ i ∈ S, inR (r i) * ∑ i ∈ S.erase i, inR (r i)
  --> d : … = ∑ x ∈ S, ∑ x_1 ∈ S.erase x, ((Fm (YY l) (t x) (t x_1)) (bs (r x))) (bs (r x_1)) + ga l / 2 * (∑ x ∈ S, ∑ x_1 ∈ S.erase x, Qf (r x) (r x_1) (t x) (t x_1) + ∑ x ∈ S, ∑ x_1 ∈ S.erase x, Qf (r x_1) (r x) (t x_1) (t x)) + la l * (∑ x ∈ S, ∑ x_1 ∈ S.erase x, Hf (r x) (r x_1) (t x) (t x_1) + ∑ x ∈ S, ∑ x_1 ∈ S.erase x, Hf (r x_1) (r x) (t x_1) (t x))
  --> ⊢ 0 ≤ X0 l + eps l * cnt R ^ 2 + ga l * (∑ x ∈ S, wf (r x) + ∑ x ∈ S, ∑ k ∈ S.erase x, Qf (r x) (r k) (t x) (t k)) + 2 * la l * (∑ x ∈ S, (dot f) (bs (r x)) * cos (t x) + ∑ x ∈ S, ∑ k ∈ S.erase x, Hf (r x) (r k) (t x) (t k))
  rw [swap2 S fun j k => Qf (r j) (r k) (t j) (t k), swap2 S fun j k => Hf (r j) (r k) (t j) (t k)] at d
  --> d : … = … + ga l / 2 * (… + ∑ j ∈ S, ∑ k ∈ S.erase j, Qf (r j) (r k) (t j) (t k)) + la l * (… + ∑ j ∈ S, ∑ k ∈ S.erase j, Hf (r j) (r k) (t j) (t k))
  linarith [mul_le_mul_of_nonneg_left e e0]

lemma packing (z : ι → ℂ) (h : ∀ j ∈ S, ∀ k ∈ S, j ≠ k → 1.5 ≤ ‖z j - z k‖) {a : ℝ} (ha : 0 ≤ a) :
    ∑ j ∈ S, (if ‖z j‖ ≤ a then 1 else 0 : ℝ) ≤ cnt a := by
  have := measure_mono (μ := volume) (s := ⋃ j ∈ S.filter (‖z ·‖ ≤ a), Metric.ball (z j) 0.75) (t := Metric.ball 0 (a + 0.75))
    (Set.iUnion₂_subset fun j hj => Metric.ball_subset_ball' (by rw [dist_zero_right]; /-> j : ι;  hj : j ∈ {x ∈ S | ‖z x‖ ≤ a}  ⊢ 0.75 + ‖z j‖ ≤ a + 0.75 -/ linarith [(mem_filter.1 hj).2]))
  --> this : volume (⋃ j ∈ {x ∈ S | ‖z x‖ ≤ a}, Metric.ball (z j) 0.75) ≤ volume (Metric.ball 0 (a + 0.75))
  rw [measure_biUnion_finset (fun j hj k hk n => Metric.ball_disjoint_ball (by
    --> j : ι;  hj : j ∈ ↑({x ∈ S | ‖z x‖ ≤ a});  k : ι;  hk : k ∈ ↑({x ∈ S | ‖z x‖ ≤ a});  n : j ≠ k
    --> ⊢ 0.75 + 0.75 ≤ dist (z j) (z k)
    rw [dist_eq_norm]; linarith [h j (mem_filter.1 hj).1 k (mem_filter.1 hk).1 n])) fun _ _ => measurableSet_ball] at this
  --> this : ∑ p ∈ S with ‖z p‖ ≤ a, volume (Metric.ball (z p) 0.75) ≤ volume (Metric.ball 0 (a + 0.75))
  have := ENNReal.toReal_mono measure_ball_lt_top.ne this
  --> this : (∑ p ∈ S with ‖z p‖ ≤ a, volume (Metric.ball (z p) 0.75)).toReal ≤ (volume (Metric.ball 0 (a + 0.75))).toReal
  simp only [Complex.volume_ball, sum_const, nsmul_eq_mul, ENNReal.toReal_mul, ENNReal.toReal_pow, ENNReal.toReal_natCast, ENNReal.coe_toReal, NNReal.coe_real_pi] at this
  --> this : ↑(#({x ∈ S | ‖z x‖ ≤ a})) * ((ENNReal.ofReal 0.75).toReal ^ 2 * π) ≤ (ENNReal.ofReal (a + 0.75)).toReal ^ 2 * π
  rw [ENNReal.toReal_ofReal (by positivity), ENNReal.toReal_ofReal (by positivity)] at this
  --> this : ↑(#({x ∈ S | ‖z x‖ ≤ a})) * (0.75 ^ 2 * π) ≤ (a + 0.75) ^ 2 * π
  rw [sum_boole, cnt]
  --> ⊢ ↑(#({x ∈ S | ‖z x‖ ≤ a})) ≤ (a / 0.75 + 1) ^ 2
  exact le_of_mul_le_mul_right (by linear_combination (16/9) * this) pi_pos

def cis (t : ℝ) : ℂ := Complex.exp (t * Complex.I)
@[simp] lemma cis_re (t) : (cis t).re = cos t := Complex.exp_ofReal_mul_I_re t
@[simp] lemma cis_im (t) : (cis t).im = sin t := Complex.exp_ofReal_mul_I_im t
lemma cis_add (t u) : cis (t + u) = cis t * cis u := by simp [cis, add_mul, Complex.exp_add]
lemma polar (z : ℂ) : ‖z‖ * cis z.arg = z := Complex.norm_mul_exp_arg_mul_I z
lemma law (z w : ℂ) : ‖z - w‖^2 = ‖z‖^2 + ‖w‖^2 - 2*‖z‖*‖w‖*cos (z.arg - w.arg) := by
  have : ‖z - w‖^2 = ‖z‖^2 + ‖w‖^2 - 2*(z.re*w.re + z.im*w.im) := by simp [Complex.sq_norm, Complex.normSq_apply]; /-> ⊢ (z.re - w.re) * (z.re - w.re) + (z.im - w.im) * (z.im - w.im) = z.re * z.re + z.im * z.im + (w.re * w.re + w.im * w.im) - 2 * (z.re * w.re + z.im * w.im) -/ ring
  simp only [this, cos_sub, ← Complex.norm_mul_cos_arg, ← Complex.norm_mul_sin_arg]; /-> ⊢ ‖z‖ ^ 2 + ‖w‖ ^ 2 - 2 * (‖z‖ * cos z.arg * (‖w‖ * cos w.arg) + ‖z‖ * sin z.arg * (‖w‖ * sin w.arg)) = ‖z‖ ^ 2 + ‖w‖ ^ 2 - 2 * ‖z‖ * ‖w‖ * (cos z.arg * cos w.arg + sin z.arg * sin w.arg) -/ ring
def Fld (z : ι → ℂ) : ℂ := ∑ j ∈ S, (dot f (bs ‖z j‖) * cis (z j).arg + ∑ k ∈ S.erase j,
  ∑ m ∈ range MP, bil (H m) (bs ‖z j‖) (bs ‖z k‖) * cis ((m+1) * (z j).arg - m * (z k).arg))

lemma star_all (F : Facts) (z : ι → ℂ) (h : ∀ j ∈ S, 1.5 ≤ ‖z j‖) (hd : ∀ j ∈ S, ∀ k ∈ S, j ≠ k → 1.5 ≤ ‖z j - z k‖) :
    E0 + ‖Fld S z‖^2 / 8.0418 ≤ ∑ j ∈ S, (wf ‖z j‖ + ∑ k ∈ S.erase j, Qf ‖z j‖ ‖z k‖ (z j).arg (z k).arg) := by
  obtain ⟨p, hp⟩ : ∃ p, (Fld S z * cis p).re = -‖Fld S z‖ := by
    generalize Fld S z = w
    --> w : ℂ  ⊢ ∃ p, (w * cis p).re = -‖w‖
    refine ⟨π - w.arg, ?_⟩
    --> ⊢ (w * cis (π - w.arg)).re = -‖w‖
    nth_rw 1 [← polar w]; rw [mul_assoc, ← cis_add]; /-> ⊢ (↑‖w‖ * cis (w.arg + (π - w.arg))).re = -‖w‖ -/ simp
  have e : ∑ j ∈ S, (dot f (bs ‖z j‖) * cos ((z j).arg + p) + ∑ k ∈ S.erase j, Hf ‖z j‖ ‖z k‖ ((z j).arg + p) ((z k).arg + p)) = -‖Fld S z‖ := by
    have this (m a b : ℝ) : (m+1)*(a+p) - m*(b+p) = (m+1)*a - m*b + p := by ring
    rw [← hp]; simp only [Hf, this]
    --> ⊢ ∑ x ∈ S, ((dot f) (bs ‖z x‖) * cos ((z x).arg + p) + ∑ k ∈ S.erase x, ∑ x_1 ∈ range MP, ((bil (H x_1)) (bs ‖z x‖)) (bs ‖z k‖) * cos ((↑x_1 + 1) * (z x).arg - ↑x_1 * (z k).arg + p)) = (Fld S z * cis p).re
    simp only [Fld, sum_mul, add_mul, mul_assoc, ← cis_add, Complex.re_sum, Complex.add_re, Complex.re_ofReal_mul, cis_re]
  have k (l) (hl : l < nL+1) := star_lin S F hl (‖z ·‖) (fun j => (z j).arg + p) h (fun j hj k hk => by
    --> l : ℕ;  hl : l < nL + 1;  j : ι;  hj : j ∈ S;  k : ι;  hk : k ∈ S.erase j
    --> ⊢ 2.25 ≤ ‖z j‖ ^ 2 + ‖z k‖ ^ 2 - 2 * ‖z j‖ * ‖z k‖ * cos ((z k).arg + p - ((z j).arg + p))
    have := hd k (mem_of_mem_erase hk) j hj (ne_of_mem_erase hk)
    --> this : 1.5 ≤ ‖z k - z j‖
    rw [add_sub_add_right_eq_sub]; nlinarith [law (z k) (z j)]) (packing S z hd (by unfold R; /-> l : ℕ;  hl : l < nL + 1  ⊢ 0 ≤ 1.5 + ↑K / 10 -/ positivity))
  --> k : ∀ l < nL + 1, 0 ≤ X0 l + eps l * cnt R ^ 2 + ga l * ∑ j ∈ S, (wf ‖z j‖ + ∑ k ∈ S.erase j, Qf ‖z j‖ ‖z k‖ ((z j).arg + p) ((z k).arg + p)) + 2 * la l * ∑ j ∈ S, ((dot f) (bs ‖z j‖) * cos ((z j).arg + p) + ∑ k ∈ S.erase j, Hf ‖z j‖ ‖z k‖ ((z j).arg + p) ((z k).arg + p))
  have e2 (r s t u) : Qf r s (t+p) (u+p) = Qf r s t u := by simp [Qf]
  simp only [e, e2] at k
  --> k : ∀ l < nL + 1, 0 ≤ X0 l + eps l * cnt R ^ 2 + ga l * ∑ x ∈ S, (wf ‖z x‖ + ∑ x_1 ∈ S.erase x, Qf ‖z x‖ ‖z x_1‖ (z x).arg (z x_1).arg) + 2 * la l * -‖Fld S z‖
  generalize ∑ j ∈ S, (wf ‖z j‖ + _) = W at k ⊢
  --> W : ℝ;  k : ∀ l < nL + 1, 0 ≤ X0 l + eps l * cnt R ^ 2 + ga l * W + 2 * la l * -‖Fld S z‖
  --> ⊢ E0 + ‖Fld S z‖ ^ 2 / 8.0418 ≤ W
  obtain ⟨x, x0, hx⟩ : ∃ x : ℝ, 0 ≤ x ∧ ‖Fld S z‖ = 8.0418 * x := ⟨‖Fld S z‖ / 8.0418, by positivity, by ring⟩
  rw [hx] at k ⊢
  --> k : ∀ l < nL + 1, 0 ≤ X0 l + eps l * cnt R ^ 2 + ga l * W + 2 * la l * -(8.0418 * x)
  --> ⊢ E0 + (8.0418 * x) ^ 2 / 8.0418 ≤ W
  obtain ⟨t0, t1, -, a, b⟩ := F.2.1.2.2.2.2.2
  --> t0 : ts 0 = 0;  t1 : 0 < ts nL
  --> a : ∀ l < nL, X0 l + eps l * cnt R ^ 2 + E0 ≤ 8.0418 * ts l * ts (l + 1)
  --> b : X0 nL + eps nL * cnt R ^ 2 < 2 * 8.0418 * ts nL ^ 2
  have k1 := k nL (by omega)
  --> k1 : 0 ≤ X0 nL + eps nL * cnt R ^ 2 + ga nL * W + 2 * la nL * -(8.0418 * x)
  simp only [ga, la, lt_irrefl, if_false] at k1
  --> k1 : 0 ≤ X0 nL + eps nL * cnt R ^ 2 + 0 * W + 2 * ts nL * -(8.0418 * x)
  obtain ⟨l, hl, u, v⟩ := cover ts nL (x := x) (by linarith) (by nlinarith)
  --> l : ℕ;  hl : l < nL;  u : ts l ≤ x;  v : x < ts (l + 1)
  have k2 := k l (by omega)
  --> k2 : 0 ≤ X0 l + eps l * cnt R ^ 2 + ga l * W + 2 * la l * -(8.0418 * x)
  simp only [ga, la, if_pos hl] at k2
  --> k2 : 0 ≤ X0 l + eps l * cnt R ^ 2 + 1 * W + 2 * ((ts l + ts (l + 1)) / 2) * -(8.0418 * x)
  linear_combination k2 + a l hl + 8.0418 * mul_nonneg (sub_nonneg.2 u) (sub_nonneg.2 v.le)
end
end

noncomputable section
open Numerics Finset MeasureTheory Real
/-! ## The vector field and its divergence -/

lemma norm_der {z : ℂ} (hz : z ≠ 0) (e : ℂ) : HasDerivAt (fun t : ℝ => ‖z + t*e‖) (e.re * cos z.arg + e.im * sin z.arg) 0 := by
  have d (a b : ℝ) := (((hasDerivAt_id' (0:ℝ)).mul_const b).const_add a).fun_pow 2
  --> d : ∀ (a b : ℝ), HasDerivAt (fun i => (a + i * b) ^ 2) (↑2 * (a + 0 * b) ^ (2 - 1) * (1 * b)) 0
  have p : z.re^2 + z.im^2 ≠ 0 := by simpa [Complex.normSq_apply, sq] using (Complex.normSq_pos.2 hz).ne'
  have := ((d z.re e.re).fun_add (d z.im e.im)).sqrt (by simpa using p)
  --> this : HasDerivAt (fun y => √((z.re + y * e.re) ^ 2 + (z.im + y * e.im) ^ 2)) ((↑2 * (z.re + 0 * e.re) ^ (2 - 1) * (1 * e.re) + ↑2 * (z.im + 0 * e.im) ^ (2 - 1) * (1 * e.im)) / (2 * √((z.re + 0 * e.re) ^ 2 + (z.im + 0 * e.im) ^ 2))) 0
  refine (this.congr_deriv ?_).congr_of_eventuallyEq (.of_forall fun t => by simp [Complex.norm_eq_sqrt_sq_add_sq])
  --> ⊢ (↑2 * (z.re + 0 * e.re) ^ (2 - 1) * (1 * e.re) + ↑2 * (z.im + 0 * e.im) ^ (2 - 1) * (1 * e.im)) / (2 * √((z.re + 0 * e.re) ^ 2 + (z.im + 0 * e.im) ^ 2)) = e.re * cos z.arg + e.im * sin z.arg
  simp [Complex.cos_arg hz, Complex.sin_arg, Complex.norm_eq_sqrt_sq_add_sq]; /-> ⊢ (2 * z.re * e.re + 2 * z.im * e.im) / (2 * √(z.re ^ 2 + z.im ^ 2)) = e.re * (z.re / √(z.re ^ 2 + z.im ^ 2)) + e.im * (z.im / √(z.re ^ 2 + z.im ^ 2)) -/ ring

def Ph (a : ℕ) (m : ℤ) (z : ℂ) : ℂ := spl ‖z‖ a * (z / ‖z‖)^m
lemma unit_pow {z : ℂ} (hz : z ≠ 0) (m : ℤ) : (z / ‖z‖)^m = cis (m * z.arg) := by
  nth_rw 1 [← polar z]
  --> ⊢ (↑‖z‖ * cis z.arg / ↑‖z‖) ^ m = cis (↑m * z.arg)
  rw [mul_div_cancel_left₀ _ (by simpa), cis, cis, ← Complex.exp_int_mul]; /-> ⊢ Complex.exp (↑m * (↑z.arg * Complex.I)) = Complex.exp (↑(↑m * z.arg) * Complex.I) -/ simp [mul_assoc]
lemma c1_of {g g' : ℝ → ℝ} (h : ∀ x, HasDerivAt g (g' x) x) (c : Continuous g') : ContDiff ℝ 1 g :=
  contDiff_one_iff_deriv.2 ⟨fun x => (h x).differentiableAt, by rwa [deriv_eq h]⟩
@[fun_prop] lemma ofReal_c1 : ContDiff ℝ 1 Complex.ofReal := Complex.ofRealCLM.contDiff
@[fun_prop] lemma Ph_c1 (a m) : ContDiff ℝ 1 (Ph a m) := by
  refine contDiff_iff_contDiffAt.2 fun z => ?_
  --> z : ℂ  ⊢ ContDiffAt ℝ 1 (Ph a m) z
  rcases eq_or_ne z 0 with rfl | hz
  --> ⊢ ContDiffAt ℝ 1 (Ph a m) 0
  · refine (contDiffAt_const (c := (0:ℂ))).congr_of_eventuallyEq ?_
    --> ⊢ Ph a m =ᶠ[nhds 0] fun x => 0
    filter_upwards [Metric.closedBall_mem_nhds (0:ℂ) one_pos] with w hw
    --> w : ℂ;  hw : w ∈ Metric.closedBall 0 1  ⊢ Ph a m w = 0
    simp [Ph, spl_small (mem_closedBall_zero_iff.1 hw)]
  --> hz : z ≠ 0
  · have n : ContDiffAt ℝ 1 (fun z : ℂ => ‖z‖) z := contDiffAt_norm ℝ hz
    have u : ContDiffAt ℝ 1 (fun z : ℂ => z / ‖z‖) z := contDiffAt_id.mul ((ofReal_c1.contDiffAt.comp z n).inv (by simpa))
    refine ((ofReal_c1.comp (c1_of (spl_der a) (spd_cont a))).contDiffAt.comp z n).mul ?_
    --> ⊢ ContDiffAt ℝ 1 (fun x => (x / ↑‖x‖) ^ m) z
    cases m with
    --> k : ℕ  ⊢ ContDiffAt ℝ 1 (fun x => (x / ↑‖x‖) ^ Int.ofNat k) z
    | ofNat k => exact u.pow k
    --> k : ℕ  ⊢ ContDiffAt ℝ 1 (fun x => (x / ↑‖x‖) ^ Int.negSucc k) z
    | negSucc k => simp only [zpow_negSucc]; /-> ⊢ ContDiffAt ℝ 1 (fun x => ((x / ↑‖x‖) ^ (k + 1))⁻¹) z -/ exact (u.pow _).inv (by simpa)

def PD (a : ℕ) (m : ℝ) (z e : ℂ) : ℂ := cis (m * z.arg) *
  (spd ‖z‖ a * (e.re * cos z.arg + e.im * sin z.arg : ℝ) + Complex.I * (m * (1/‖z‖ * spl ‖z‖ a) * (e.im * cos z.arg - e.re * sin z.arg) : ℝ))
lemma Ph_der {z : ℂ} (hz : z ≠ 0) (a m e) : HasDerivAt (fun t : ℝ => Ph a m (z + t*e)) (PD a m z e) 0 := by
  have n := norm_der hz e
  --> n : HasDerivAt (fun t => ‖z + ↑t * e‖) (e.re * cos z.arg + e.im * sin z.arg) 0
  have u := (((hasDerivAt_id' (0:ℝ)).ofReal_comp.mul_const e).const_add z).fun_div n.ofReal_comp (by simpa)
  --> u : HasDerivAt (fun y => (z + ↑y * e) / ↑‖z + ↑y * e‖) ((↑1 * e * ↑‖z + ↑0 * e‖ - (z + ↑0 * e) * ↑(e.re * cos z.arg + e.im * sin z.arg)) / ↑‖z + ↑0 * e‖ ^ 2) 0
  have v := (hasDerivAt_zpow m _ (.inl (by simpa))).comp (0:ℝ) u
  --> v : HasDerivAt ((fun x => x ^ m) ∘ fun y => (z + ↑y * e) / ↑‖z + ↑y * e‖) (↑m * ((z + ↑0 * e) / ↑‖z + ↑0 * e‖) ^ (m - 1) * ((↑1 * e * ↑‖z + ↑0 * e‖ - (z + ↑0 * e) * ↑(e.re * cos z.arg + e.im * sin z.arg)) / ↑‖z + ↑0 * e‖ ^ 2)) 0
  refine (((spl_der a _).comp (0:ℝ) n).ofReal_comp.fun_mul v).congr_deriv ?_
  --> ⊢ ↑(spd ‖z + ↑0 * e‖ a * (e.re * cos z.arg + e.im * sin z.arg)) * ((fun x => x ^ m) ∘ fun y => (z + ↑y * e) / ↑‖z + ↑y * e‖) 0 + ↑(((fun x => spl x a) ∘ fun t => ‖z + ↑t * e‖) 0) * (↑m * ((z + ↑0 * e) / ↑‖z + ↑0 * e‖) ^ (m - 1) * ((↑1 * e * ↑‖z + ↑0 * e‖ - (z + ↑0 * e) * ↑(e.re * cos z.arg + e.im * sin z.arg)) / ↑‖z + ↑0 * e‖ ^ 2)) = PD a (↑m) z e
  simp only [Function.comp, Complex.ofReal_zero, zero_mul, add_zero, Complex.ofReal_one, one_mul]
  --> ⊢ ↑(spd ‖z‖ a * …) * (z / ↑‖z‖) ^ m + ↑(spl ‖z‖ a) * (↑m * (z / ↑‖z‖) ^ (m - 1) * ((e * ↑‖z‖ - z * …) / ↑‖z‖ ^ 2)) = PD a (↑m) z e
  rw [zpow_sub_one₀ (by simpa), unit_pow hz, PD]
  --> ⊢ … * cis (↑m * z.arg) + ↑(spl ‖z‖ a) * (↑m * (cis (↑m * z.arg) * (z / ↑‖z‖)⁻¹) * …) = cis (↑m * z.arg) * (↑(spd ‖z‖ a) * ↑(e.re * cos z.arg + e.im * sin z.arg) + Complex.I * ↑(↑m * (1 / ‖z‖ * spl ‖z‖ a) * (e.im * cos z.arg - e.re * sin z.arg)))
  have r : (‖z‖:ℂ) ≠ 0 := by simpa
  have : e * ‖z‖ = z * ((e.re * cos z.arg + e.im * sin z.arg : ℝ) + Complex.I * (e.im * cos z.arg - e.re * sin z.arg : ℝ)) := by
    have a := (Complex.norm_mul_cos_arg z).symm; have b := (Complex.norm_mul_sin_arg z).symm; have c := sin_sq_add_cos_sq z.arg
    --> a : z.re = ‖z‖ * cos z.arg;  b : z.im = ‖z‖ * sin z.arg;  c : sin z.arg ^ 2 + cos z.arg ^ 2 = 1
    generalize cos z.arg = x at *; generalize sin z.arg = y at *
    --> x : ℝ;  a : z.re = ‖z‖ * x;  y : ℝ;  b : z.im = ‖z‖ * y
    --> n : HasDerivAt (fun t => ‖z + ↑t * e‖) (e.re * x + e.im * y) 0
    --> u : HasDerivAt … ((↑1 * e * ↑‖z + ↑0 * e‖ - (z + ↑0 * e) * ↑(e.re * x + e.im * y)) / ↑‖z + ↑0 * e‖ ^ 2) 0
    --> v : HasDerivAt … (… * ((↑1 * e * ↑‖z + ↑0 * e‖ - (z + ↑0 * e) * ↑(e.re * x + e.im * y)) / ↑‖z + ↑0 * e‖ ^ 2)) 0
    --> c : y ^ 2 + x ^ 2 = 1  ⊢ e * ↑‖z‖ = z * (↑(e.re * x + e.im * y) + Complex.I * ↑(e.im * x - e.re * y))
    apply Complex.ext <;> simp [a, b]
    --> ⊢ e.re * ‖z‖ = ‖z‖ * x * (e.re * x + e.im * y) - ‖z‖ * y * (e.im * x - e.re * y)
    · linear_combination (-e.re*‖z‖) * c
    --> ⊢ e.im * ‖z‖ = ‖z‖ * x * (e.im * x - e.re * y) + ‖z‖ * y * (e.re * x + e.im * y)
    · linear_combination (-e.im*‖z‖) * c
  rw [this]; push_cast; field_simp; ring

/-- `d` is twice the Wirtinger derivative at zero, so its real part is the divergence. -/
def Dv (G : ℂ → ℂ) (d : ℂ) : Prop := ∃ p : ℂ → ℂ, (∀ e, HasDerivAt (fun t : ℝ => G (t*e)) (p e) 0) ∧ Complex.I * p (-Complex.I) - p (-1) = d
lemma Dv.add {G J d e} (h : Dv G d) (k : Dv J e) : Dv (fun w => G w + J w) (d+e) := by
  obtain ⟨p, h, rfl⟩ := h; obtain ⟨q, k, rfl⟩ := k
  --> p : ℂ → ℂ;  h : ∀ (e : ℂ), HasDerivAt (fun t => G (↑t * e)) (p e) 0;  q : ℂ → ℂ
  --> k : ∀ (e : ℂ), HasDerivAt (fun t => J (↑t * e)) (q e) 0
  --> ⊢ Dv (fun w => G w + J w) (Complex.I * p (-Complex.I) - p (-1) + (Complex.I * q (-Complex.I) - q (-1)))
  exact ⟨_, fun e => (h e).fun_add (k e), by ring⟩
lemma Dv.mul {G J d e} (h : Dv G d) (k : Dv J e) : Dv (fun w => G w * J w) (d * J 0 + G 0 * e) := by
  obtain ⟨p, h, rfl⟩ := h; obtain ⟨q, k, rfl⟩ := k
  --> p : ℂ → ℂ;  h : ∀ (e : ℂ), HasDerivAt (fun t => G (↑t * e)) (p e) 0;  q : ℂ → ℂ
  --> k : ∀ (e : ℂ), HasDerivAt (fun t => J (↑t * e)) (q e) 0
  --> ⊢ Dv (fun w => G w * J w) ((Complex.I * p (-Complex.I) - p (-1)) * J 0 + G 0 * (Complex.I * q (-Complex.I) - q (-1)))
  exact ⟨_, fun e => (h e).fun_mul (k e), by simp; /-> ⊢ Complex.I * (p (-Complex.I) * J 0 + G 0 * q (-Complex.I)) - (p (-1) * J 0 + G 0 * q (-1)) = … + … -/ ring⟩
lemma Dv.cmul {G d} (h : Dv G d) (c : ℂ) : Dv (fun w => c * G w) (c * d) := by
  obtain ⟨p, h, rfl⟩ := h
  --> p : ℂ → ℂ;  h : ∀ (e : ℂ), HasDerivAt (fun t => G (↑t * e)) (p e) 0
  --> ⊢ Dv (fun w => c * G w) (c * (Complex.I * p (-Complex.I) - p (-1)))
  exact ⟨_, fun e => (h e).const_mul c, by ring⟩
lemma Dv.sum {ι} {S : Finset ι} {G : ι → ℂ → ℂ} {d : ι → ℂ} (h : ∀ i ∈ S, Dv (G i) (d i)) : Dv (fun w => ∑ i ∈ S, G i w) (∑ i ∈ S, d i) := by
  choose! p h k using h
  --> p : ι → ℂ → ℂ;  h : ∀ i ∈ S, ∀ (e : ℂ), HasDerivAt (fun t => G i (↑t * e)) (p i e) 0
  --> k : ∀ i ∈ S, Complex.I * p i (-Complex.I) - p i (-1) = d i
  exact ⟨_, fun e => .fun_sum fun i hi => h i hi e, by rw [mul_sum, ← sum_sub_distrib]; /-> ⊢ ∑ x ∈ S, (Complex.I * p x (-Complex.I) - p x (-1)) = ∑ i ∈ S, d i -/ exact sum_congr rfl k⟩
lemma Ph_Dv {z : ℂ} (hz : z ≠ 0) (a) (m : ℤ) : Dv (fun w => Ph a m (z + w)) ((spd ‖z‖ a + m * (1/‖z‖ * spl ‖z‖ a) : ℝ) * (cis (m * z.arg) * cis (-z.arg))) := by
  refine ⟨_, Ph_der hz a m, ?_⟩
  --> ⊢ Complex.I * PD a (↑m) z (-Complex.I) - PD a (↑m) z (-1) = … * (cis (↑m * z.arg) * cis (-z.arg))
  unfold PD
  --> ⊢ Complex.I * (cis (↑m * z.arg) * (↑(spd ‖z‖ a) * ↑((-Complex.I).re * cos z.arg + (-Complex.I).im * sin z.arg) + Complex.I * ↑(↑m * (1 / ‖z‖ * spl ‖z‖ a) * ((-Complex.I).im * cos z.arg - (-Complex.I).re * sin z.arg)))) - cis (↑m * z.arg) * (↑(spd ‖z‖ a) * ↑((-1).re * cos z.arg + (-1).im * sin z.arg) + Complex.I * ↑(↑m * (1 / ‖z‖ * spl ‖z‖ a) * ((-1).im * cos z.arg - (-1).re * sin z.arg))) = …
  generalize m * (1/‖z‖ * spl ‖z‖ a) = x
  --> x : ℝ
  --> ⊢ Complex.I * (cis (↑m * z.arg) * (… + Complex.I * ↑(x * …))) - cis (↑m * z.arg) * (… + Complex.I * ↑(x * …)) = ↑(spd ‖z‖ a + x) * (cis (↑m * z.arg) * cis (-z.arg))
  apply Complex.ext <;> simp [-Complex.ofReal_cos, -Complex.ofReal_sin] <;> ring

def f1 (z : ℂ) : ℂ := ∑ a ∈ range nb, f a * Ph a 1 z
def h2 (z w : ℂ) : ℂ := ∑ m ∈ range MP, ∑ b ∈ range nb, ∑ a ∈ range nb, H m a b * (Ph a (m+1) z * Ph b (-m) w)
def df (r : ℝ) : ℝ := dot f (bd r + (1/r) • bs r)
lemma f_cases (F : Facts) {a} (ha : a ∈ range nb) : a < nH ∨ f a = 0 := F.2.1.2.2.2.1 a (mem_range.1 ha)
lemma H_cases (F : Facts) {m a b} (hm : m ∈ range MP) (ha : a ∈ range nb) (hb : b ∈ range nb) : (a < nH ∧ b < nH ∧ m+1 < MP) ∨ H m a b = 0 :=
  F.2.1.2.2.2.2.1 m (mem_range.1 hm) a (mem_range.1 ha) b (mem_range.1 hb)
lemma cis_neg (t) : cis (-t) = (cis t)⁻¹ := by simp [cis, Complex.exp_neg]
lemma cis_ne (t) : cis t ≠ 0 := Complex.exp_ne_zero _
lemma f1_eq (F : Facts) {z : ℂ} (hz : z ≠ 0) : f1 z = dot f (bs ‖z‖) * cis z.arg := by
  rw [dot_eq]; push_cast; rw [sum_mul]
  --> ⊢ f1 z = ∑ i ∈ range nb, ↑(f i) * ↑(bs ‖z‖ i) * cis z.arg
  refine sum_congr rfl fun a ha => ?_
  --> a : ℕ;  ha : a ∈ range nb  ⊢ ↑(f a) * Ph a 1 z = ↑(f a) * ↑(bs ‖z‖ a) * cis z.arg
  rcases f_cases F ha with h | h
  --> h : a < nH
  · rw [Ph, unit_pow hz, bs_eq F h]; /-> ⊢ ↑(f a) * (↑(spl ‖z‖ a) * cis (↑1 * z.arg)) = ↑(f a) * ↑(spl ‖z‖ a) * cis z.arg -/ simp [mul_assoc]
  --> h : f a = 0
  · simp [h]
lemma h2_eq (F : Facts) {z w : ℂ} (hz : z ≠ 0) (hw : w ≠ 0) : h2 z w = ∑ m ∈ range MP, bil (H m) (bs ‖z‖) (bs ‖w‖) * cis ((m+1) * z.arg - m * w.arg) := by
  simp only [bil_eq]; push_cast; simp only [sum_mul]
  --> ⊢ h2 z w = ∑ x ∈ range MP, ∑ x_1 ∈ range nb, ∑ i ∈ range nb, ↑(H x i x_1) * (↑(bs ‖z‖ i) * ↑(bs ‖w‖ x_1)) * cis ((↑x + 1) * z.arg - ↑x * w.arg)
  refine sum_congr rfl fun m hm => sum_congr rfl fun b hb => sum_congr rfl fun a ha => ?_
  --> m : ℕ;  hm : m ∈ range MP;  b : ℕ;  hb : b ∈ range nb;  a : ℕ;  ha : a ∈ range nb
  --> ⊢ ↑(H m a b) * (Ph a (↑m + 1) z * Ph b (-↑m) w) = ↑(H m a b) * (↑(bs ‖z‖ a) * ↑(bs ‖w‖ b)) * cis ((↑m + 1) * z.arg - ↑m * w.arg)
  rcases H_cases F hm ha hb with h | h
  --> h : a < nH ∧ b < nH ∧ m + 1 < MP
  · rw [Ph, Ph, unit_pow hz, unit_pow hw, bs_eq F h.1, bs_eq F h.2.1, sub_eq_add_neg, cis_add]; simp; /-> ⊢ ↑(H m a b) * (↑(spl ‖z‖ a) * cis ((↑m + 1) * z.arg) * (↑(spl ‖w‖ b) * cis (-(↑m * w.arg)))) = ↑(H m a b) * (↑(spl ‖z‖ a) * ↑(spl ‖w‖ b)) * (cis ((↑m + 1) * z.arg) * cis (-(↑m * w.arg))) -/ ring
  --> h : H m a b = 0
  · simp [h]
lemma Dv.congr {G d e} (h : Dv G d) (k : d = e) : Dv G e := k ▸ h
lemma f1_Dv (F : Facts) {z : ℂ} (hz : z ≠ 0) : Dv (fun u => f1 (z+u)) (df ‖z‖) := by
  refine (Dv.sum fun a _ => (Ph_Dv hz a 1).cmul (f a)).congr ?_
  --> ⊢ ∑ i ∈ range nb, ↑(f i) * (↑(spd ‖z‖ i + ↑1 * (1 / ‖z‖ * spl ‖z‖ i)) * (cis (↑1 * z.arg) * cis (-z.arg))) = ↑(df ‖z‖)
  rw [df, dot_eq]; push_cast
  --> ⊢ ∑ x ∈ range nb, ↑(f x) * ((↑(spd ‖z‖ x) + 1 * (1 / ↑‖z‖ * ↑(spl ‖z‖ x))) * (cis (1 * z.arg) * cis (-z.arg))) = ∑ x ∈ range nb, ↑(f x) * ↑((bd ‖z‖ + (1 / ‖z‖) • bs ‖z‖) x)
  refine sum_congr rfl fun a ha => ?_
  --> a : ℕ;  ha : a ∈ range nb
  --> ⊢ ↑(f a) * ((↑(spd ‖z‖ a) + 1 * (1 / ↑‖z‖ * ↑(spl ‖z‖ a))) * (cis (1 * z.arg) * cis (-z.arg))) = ↑(f a) * ↑((bd ‖z‖ + (1 / ‖z‖) • bs ‖z‖) a)
  rcases f_cases F ha with h | h
  --> h : a < nH
  · simp [bs_eq F h, bd_eq F h, cis_neg, cis_ne]
  --> h : f a = 0
  · simp [h]
def dh (z w : ℂ) : ℂ := ∑ m ∈ range MP, (bil (H m) (bd ‖z‖ + (m+1:ℝ) • (1/‖z‖) • bs ‖z‖) (bs ‖w‖) * cis (m * (z.arg - w.arg)) +
  bil (H m) (bs ‖z‖) (bd ‖w‖ - (m:ℝ) • (1/‖w‖) • bs ‖w‖) * cis ((m+1) * (z.arg - w.arg)))
lemma h2_Dv (F : Facts) {z w : ℂ} (hz : z ≠ 0) (hw : w ≠ 0) : Dv (fun u => h2 (z+u) (w+u)) (dh z w) := by
  refine Dv.sum fun m hm => (Dv.sum fun b _ => Dv.sum fun a _ => ((Ph_Dv hz a (m+1)).mul (Ph_Dv hw b (-m))).cmul (H m a b)).congr ?_
  --> m : ℕ;  hm : m ∈ range MP  ⊢ (long)
  simp only [bil_eq, Complex.ofReal_sum, sum_mul, ← sum_add_distrib]
  refine sum_congr rfl fun b hb => sum_congr rfl fun a ha => ?_
  --> b : ℕ;  hb : b ∈ range nb;  a : ℕ;  ha : a ∈ range nb  ⊢ (long)
  rcases H_cases F hm ha hb with h | h
  --> h : a < nH ∧ b < nH ∧ m + 1 < MP  ⊢ (long)
  · simp only [add_zero, Ph, unit_pow hz, unit_pow hw]
    have := cis_ne z.arg
    --> this : cis z.arg ≠ 0  ⊢ (long)
    simp [bs_eq F h.1, bs_eq F h.2.1, bd_eq F h.1, bd_eq F h.2.1, sub_eq_add_neg, mul_add, add_mul, cis_add, cis_neg z.arg]
    field_simp
  --> h : H m a b = 0  ⊢ (long)
  · simp [h]
lemma dh_re (F : Facts) {z w : ℂ} (hz : z ≠ 0) (hw : w ≠ 0) : Qf ‖z‖ ‖w‖ z.arg w.arg + (dh z w).re = Tm ‖z‖ ‖w‖ ‖z - w‖ := by
  have e : lawc ‖z‖ ‖w‖ ‖z - w‖ = cos (z.arg - w.arg) := by
    have := norm_pos_iff.2 hz; have := norm_pos_iff.2 hw
    --> this✝ : 0 < ‖z‖;  this : 0 < ‖w‖
    simp only [lawc, ← sq, law]; field_simp; /-> ⊢ ‖z‖ ^ 2 + ‖w‖ ^ 2 - (‖z‖ ^ 2 + ‖w‖ ^ 2 - ‖z‖ * ‖w‖ * 2 * cos (z.arg - w.arg)) = ‖z‖ * ‖w‖ * 2 * cos (z.arg - w.arg) -/ ring
  have : Tm ‖z‖ ‖w‖ ‖z - w‖ = ∑ m ∈ range MP, cm m ‖z‖ ‖w‖ * cos (m * (z.arg - w.arg)) :=
    sum_congr rfl fun m hm => by rw [e, chb, cheb_cos _ _ _ (mem_range.1 hm)]
  rw [this]
  --> ⊢ Qf ‖z‖ ‖w‖ z.arg w.arg + (dh z w).re = ∑ m ∈ range MP, cm m ‖z‖ ‖w‖ * cos (↑m * (z.arg - w.arg))
  simp only [Qf, dh, cm, Complex.re_sum, Complex.add_re, Complex.re_ofReal_mul, cis_re, add_mul _ (ite _ _ _), sum_add_distrib, ← add_assoc]
  refine congrArg₂ (· + ·) ?_ ?_
  --> ⊢ ∑ m ∈ range MP, ((bil (q m)) (bs ‖z‖)) (bs ‖w‖) * cos (↑m * (z.arg - w.arg)) + ∑ x ∈ range MP, ((bil (H x)) (bd ‖z‖ + (↑x + 1) • (1 / ‖z‖) • bs ‖z‖)) (bs ‖w‖) * cos (↑x * (z.arg - w.arg)) = ∑ x ∈ range MP, (((bil (q x)) (bs ‖z‖)) (bs ‖w‖) + ((bil (H x)) (bd ‖z‖)) (bs ‖w‖) + (↑x + 1) * ((bil (H x)) ((1 / ‖z‖) • bs ‖z‖)) (bs ‖w‖)) * cos (↑x * (z.arg - w.arg))
  · rw [← sum_add_distrib]; refine sum_congr rfl fun m _ => ?_
    --> m : ℕ;  x✝ : m ∈ range MP
    --> ⊢ … + ((bil (H m)) (bd ‖z‖ + (↑m + 1) • (1 / ‖z‖) • bs ‖z‖)) (bs ‖w‖) * cos (↑m * (z.arg - w.arg)) = (((bil (q m)) (bs ‖z‖)) (bs ‖w‖) + ((bil (H m)) (bd ‖z‖)) (bs ‖w‖) + (↑m + 1) * ((bil (H m)) ((1 / ‖z‖) • bs ‖z‖)) (bs ‖w‖)) * cos (↑m * (z.arg - w.arg))
    simp; /-> ⊢ … + (((bil (H m)) (bd ‖z‖)) (bs ‖w‖) + (↑m + 1) * (‖z‖⁻¹ * ((bil (H m)) (bs ‖z‖)) (bs ‖w‖))) * cos (↑m * (z.arg - w.arg)) = (… + (↑m + 1) * (‖z‖⁻¹ * ((bil (H m)) (bs ‖z‖)) (bs ‖w‖))) * cos (↑m * (z.arg - w.arg)) -/ ring
  --> ⊢ ∑ x ∈ range MP, ((bil (H x)) (bs ‖z‖)) (bd ‖w‖ - ↑x • (1 / ‖w‖) • bs ‖w‖) * cos ((↑x + 1) * (z.arg - w.arg)) = ∑ x ∈ range MP, (if x = 0 then 0 else ((bil (H (x - 1))) (bs ‖z‖)) (bd ‖w‖) + (1 - ↑x) * ((bil (H (x - 1))) (bs ‖z‖)) ((1 / ‖w‖) • bs ‖w‖)) * cos (↑x * (z.arg - w.arg))
  · obtain ⟨n, hn⟩ : ∃ n, n + 1 = MP := ⟨MP - 1, rfl⟩
    rw [← hn, sum_range_succ, sum_range_succ', H_top F hn]
    simp [sub_eq_add_neg]

abbrev Cfg (N : ℕ) := Fin N → Space
def toC : Space ≃ₗᵢ[ℝ] ℂ := Complex.orthonormalBasisOneI.repr.symm
section
variable {N : ℕ}
def rel (x : Cfg N) (i j : Fin N) : ℂ := toC (x j) - toC (x i)
lemma rel_norm (x : Cfg N) (i j) : ‖rel x i j‖ = ‖x i - x j‖ := by rw [rel, ← map_sub, toC.norm_map, norm_sub_rev]
lemma rel_sub (x : Cfg N) (i j k) : rel x i j - rel x i k = rel x k j := by simp [rel]
@[fun_prop] lemma rel_c1 (i j : Fin N) : ContDiff ℝ 1 (rel · i j) := by
  have : ContDiff ℝ 1 toC := toC.contDiff
  exact (this.comp (contDiff_apply ℝ Space j)).sub (this.comp (contDiff_apply ℝ Space i))
def ee (i : Fin N) (k : Fin 2) : Cfg N := Pi.single i (EuclideanSpace.single k 1)
def ek (k : Fin 2) : ℂ := toC (EuclideanSpace.single k 1)
lemma ek0 : ek 0 = 1 := by simp [ek, toC]
lemma ek1 : ek 1 = Complex.I := by simp [ek, toC]
lemma rel_move (x : Cfg N) (t : ℝ) (l k i j) : rel (x + t • ee l k) i j = rel x i j + t * ((if j = l then ek k else 0) - if i = l then ek k else 0) := by
  simp only [rel, ee, Pi.add_apply, Pi.smul_apply, map_add, map_smul, Pi.single_apply, apply_ite toC, map_zero, ek, Complex.real_smul]; /-> ⊢ (toC (x j) + ↑t * if j = l then toC (EuclideanSpace.single k 1) else 0) - (toC (x i) + ↑t * if i = l then toC (EuclideanSpace.single k 1) else 0) = toC (x j) - toC (x i) + ↑t * ((if j = l then toC (EuclideanSpace.single k 1) else 0) - if i = l then toC (EuclideanSpace.single k 1) else 0) -/ ring
lemma line_der {E} [NormedAddCommGroup E] [NormedSpace ℝ E] {G : Cfg N → E} {x v d} (c : ContDiff ℝ 1 G)
    (h : HasDerivAt (fun t : ℝ => G (x + t • v)) d 0) : fderiv ℝ G x v = d :=
  HasDerivAt.unique ((c.differentiable one_ne_zero x).hasFDerivAt.hasLineDerivAt v) h
def FF (S : Finset (Fin N)) (i : Fin N) (x : Cfg N) : ℂ := ∑ j ∈ S, (f1 (rel x i j) + ∑ k ∈ S.erase j, h2 (rel x i j) (rel x i k))
lemma FF_c1 (S) (i : Fin N) : ContDiff ℝ 1 (FF S i) := by unfold FF f1 h2; /-> ⊢ ContDiff ℝ 1 fun x => ∑ j ∈ S, (∑ a ∈ range nb, ↑(f a) * Ph a 1 (rel x i j) + ∑ k ∈ S.erase j, ∑ m ∈ range MP, ∑ b ∈ range nb, ∑ a ∈ range nb, ↑(H m a b) * (Ph a (↑m + 1) (rel x i j) * Ph b (-↑m) (rel x i k))) -/ fun_prop
def cpt (k : Fin 2) : ℂ →L[ℝ] ℝ := if k = 0 then Complex.reCLM else Complex.imCLM
def gain (G : Cfg N → ℝ) (v x : Cfg N) : ℝ := fderiv ℝ G x v - G x ^ 2 / 8.0418

lemma star_gain (F : Facts) (S : Finset (Fin N)) (i) (x : Cfg N) (hi : i ∉ S) (h : ∀ j ∈ S, 1.5 ≤ ‖x i - x j‖)
    (hd : ∀ j ∈ S, ∀ k ∈ S, j ≠ k → 1.5 ≤ ‖x k - x j‖) :
    E0 ≤ ∑ k, gain (cpt k ∘ FF S i) (ee i k) x + ∑ j ∈ S, (wf ‖x i - x j‖ + df ‖x i - x j‖) +
      ∑ j ∈ S, ∑ k ∈ S.erase j, Tm ‖x i - x j‖ ‖x i - x k‖ ‖x k - x j‖ := by
  have nz (j) (hj : j ∈ S) : rel x i j ≠ 0 := norm_pos_iff.1 (by rw [rel_norm]; /-> j : Fin N;  hj : j ∈ S  ⊢ 0 < ‖x i - x j‖ -/ linarith [h j hj])
  have a := star_all S F (rel x i) (by simpa only [rel_norm]) (by simpa only [rel_sub, rel_norm])
  --> a : E0 + ‖Fld S (rel x i)‖ ^ 2 / 8.0418 ≤ ∑ j ∈ S, (wf ‖rel x i j‖ + ∑ k ∈ S.erase j, Qf ‖rel x i j‖ ‖rel x i k‖ (rel x i j).arg (rel x i k).arg)
  have e : FF S i x = Fld S (rel x i) := sum_congr rfl fun j hj => congrArg₂ _ (f1_eq F (nz j hj))
    (sum_congr rfl fun k hk => h2_eq F (nz j hj) (nz k (mem_of_mem_erase hk)))
  obtain ⟨p, hp, d⟩ := Dv.sum fun j hj => (f1_Dv F (nz j hj)).add (Dv.sum (S := S.erase j) fun k hk => h2_Dv F (nz j hj) (nz k (mem_of_mem_erase hk)))
  --> p : ℂ → ℂ
  --> hp : ∀ (e : ℂ), HasDerivAt (fun t => (fun w => ∑ i_1 ∈ S, (f1 (rel x i i_1 + w) + ∑ i_2 ∈ S.erase i_1, h2 (rel x i i_1 + w) (rel x i i_2 + w))) (↑t * e)) (p e) 0
  --> d : Complex.I * p (-Complex.I) - p (-1) = ∑ i_1 ∈ S, (↑(df ‖rel x i i_1‖) + ∑ i_2 ∈ S.erase i_1, dh (rel x i i_1) (rel x i i_2))
  have g (k) : fderiv ℝ (cpt k ∘ FF S i) x (ee i k) = cpt k (p (-ek k)) := by
    refine line_der ((cpt k).contDiff.comp (FF_c1 S i)) ((cpt k).hasFDerivAt.comp_hasDerivAt (f := fun t : ℝ => FF S i (x + t • ee i k)) 0
      ((hp _).congr_of_eventuallyEq (.of_forall fun t => ?_)))
    --> t : ℝ
    --> ⊢ (fun t => FF S i (x + t • ee i k)) t = (fun t => (fun w => ∑ i_1 ∈ S, (f1 (rel x i i_1 + w) + ∑ i_2 ∈ S.erase i_1, h2 (rel x i i_1 + w) (rel x i i_2 + w))) (↑t * -ek k)) t
    have this (j) (hj : j ∈ S) : rel (x + t • ee i k) i j = rel x i j + t * -ek k := by simp [rel_move, ne_of_mem_of_not_mem hj hi]
    exact sum_congr rfl fun j hj => congrArg₂ _ (by rw [this j hj]) (sum_congr rfl fun l hl => by rw [this j hj, this l (mem_of_mem_erase hl)])
  have t := sum_congr rfl fun j hj => sum_congr (s₁ := S.erase j) rfl fun k hk => dh_re F (nz j hj) (nz k (mem_of_mem_erase hk))
  --> t : ∑ j ∈ S, ∑ k ∈ S.erase j, (Qf ‖rel x i j‖ ‖rel x i k‖ (rel x i j).arg (rel x i k).arg + (dh (rel x i j) (rel x i k)).re) = ∑ j ∈ S, ∑ k ∈ S.erase j, Tm ‖rel x i j‖ ‖rel x i k‖ ‖rel x i j - rel x i k‖
  have d := congrArg Complex.re d
  --> d : (Complex.I * p (-Complex.I) - p (-1)).re = (∑ i_1 ∈ S, …).re
  rw [← e, Complex.sq_norm, Complex.normSq_apply] at a
  --> a : E0 + ((FF S i x).re * (FF S i x).re + (FF S i x).im * (FF S i x).im) / 8.0418 ≤ …
  simp only [sum_add_distrib, rel_sub, rel_norm, Complex.re_sum, Complex.add_re, Complex.sub_re, Complex.ofReal_re, Complex.I_mul_re] at a t d ⊢
  --> a : … ≤ ∑ x_1 ∈ S, wf ‖x i - x x_1‖ + ∑ x_1 ∈ S, ∑ x_2 ∈ S.erase x_1, Qf ‖x i - x x_1‖ ‖x i - x x_2‖ (rel x i x_1).arg (rel x i x_2).arg
  --> t : ∑ x_1 ∈ S, ∑ x_2 ∈ S.erase x_1, Qf ‖x i - x x_1‖ ‖x i - x x_2‖ (rel x i x_1).arg (rel x i x_2).arg + ∑ x_1 ∈ S, ∑ x_2 ∈ S.erase x_1, (dh (rel x i x_1) (rel x i x_2)).re = ∑ x_1 ∈ S, ∑ x_2 ∈ S.erase x_1, Tm ‖x i - x x_1‖ ‖x i - x x_2‖ ‖x x_2 - x x_1‖
  --> d : -(p (-Complex.I)).im - (p (-1)).re = ∑ x_1 ∈ S, df ‖x i - x x_1‖ + ∑ x_1 ∈ S, ∑ i_1 ∈ S.erase x_1, (dh (rel x i x_1) (rel x i i_1)).re
  --> ⊢ E0 ≤ … + (∑ x_1 ∈ S, wf ‖x i - x x_1‖ + ∑ x_1 ∈ S, df ‖x i - x x_1‖) + …
  simp only [gain, g, Fin.sum_univ_two, ek0, ek1]
  --> ⊢ E0 ≤ (cpt 0) (p (-1)) - (⇑(cpt 0) ∘ FF S i) x ^ 2 / 8.0418 + ((cpt 1) (p (-Complex.I)) - (⇑(cpt 1) ∘ FF S i) x ^ 2 / 8.0418) + … + …
  simp [cpt, -sum_erase_eq_sub]
  --> ⊢ E0 ≤ (p (-1)).re - (FF S i x).re ^ 2 / 8.0418 + ((p (-Complex.I)).im - (FF S i x).im ^ 2 / 8.0418) + … + …
  linear_combination a + t + d

lemma good_gain (F : Facts) (S : Finset (Fin N)) (x : Cfg N) (hd : ∀ j ∈ S, ∀ k, k ≠ j → 1.5 ≤ ‖x j - x k‖) :
    ∑ i ∈ S, E0 ≤ ∑ i ∈ S, ∑ k, gain (cpt k ∘ FF (S.erase i) i) (ee i k) x + ∑ i ∈ S, ∑ j ∈ S.erase i, (wf ‖x i - x j‖ + df ‖x i - x j‖) := by
  have a := sum_le_sum fun i hi => star_gain F (S.erase i) i x (by simp) (fun j hj => hd i hi j (ne_of_mem_erase hj))
    (fun j _ k hk => hd k (mem_of_mem_erase hk) j)
  --> a : ∑ i ∈ S, E0 ≤ ∑ i ∈ S, (∑ k, gain (⇑(cpt k) ∘ FF (S.erase i) i) (ee i k) x + ∑ j ∈ S.erase i, (wf ‖x i - x j‖ + df ‖x i - x j‖) + ∑ j ∈ S.erase i, ∑ k ∈ (S.erase i).erase j, Tm ‖x i - x j‖ ‖x i - x k‖ ‖x k - x j‖)
  rw [sum_add_distrib, sum_add_distrib] at a
  --> a : ∑ i ∈ S, E0 ≤ ∑ x_1 ∈ S, ∑ k, gain (⇑(cpt k) ∘ FF (S.erase x_1) x_1) (ee x_1 k) x + ∑ x_1 ∈ S, ∑ j ∈ S.erase x_1, (wf ‖x x_1 - x j‖ + df ‖x x_1 - x j‖) + ∑ x_1 ∈ S, ∑ j ∈ S.erase x_1, ∑ k ∈ (S.erase x_1).erase j, Tm ‖x x_1 - x j‖ ‖x x_1 - x k‖ ‖x k - x j‖
  let Z (g : Fin N → Fin N → Fin N → ℝ) := ∑ i ∈ S, ∑ j ∈ S.erase i, ∑ k ∈ (S.erase i).erase j, g i j k
  have s1 (g) : Z (fun i j k => g i k j) = Z g := sum_congr rfl fun i _ => swap2 _ _
  have s2 (g) : Z (fun i j k => g j i k) = Z g :=
    (swap2 _ _).trans (sum_congr rfl fun i _ => sum_congr rfl fun j _ => by rw [erase_right_comm])
  let g (i j k) := Tm ‖x i - x j‖ ‖x i - x k‖ ‖x k - x j‖
  have : Z (fun i j k => g i j k + g i k j + g j i k + g j k i + g k i j + g k j i) ≤ 0 := by
    refine sum_nonpos fun i hi => sum_nonpos fun j hj => sum_nonpos fun k hk => ?_
    --> i : Fin N;  hi : i ∈ S;  j : Fin N;  hj : j ∈ S.erase i;  k : Fin N;  hk : k ∈ (S.erase i).erase j
    --> ⊢ (fun i j k => g i j k + g i k j + g j i k + g j k i + g k i j + g k j i) i j k ≤ 0
    simp only [mem_erase] at hj hk
    --> hj : j ≠ i ∧ j ∈ S;  hk : k ≠ j ∧ k ≠ i ∧ k ∈ S
    have t (i j k) := norm_sub_le_norm_sub_add_norm_sub (x i) (x j) (x k)
    --> t : ∀ (i j k : Fin N), ‖x i - x k‖ ≤ ‖x i - x j‖ + ‖x j - x k‖
    have u := norm_sub_rev (x j) (x i); have v := norm_sub_rev (x k) (x i); have w := norm_sub_rev (x k) (x j)
    --> u : ‖x j - x i‖ = ‖x i - x j‖;  v : ‖x k - x i‖ = ‖x i - x k‖;  w : ‖x k - x j‖ = ‖x j - x k‖
    have := tri_all F (hd i hi j hj.1) (hd i hi k hk.2.1) (hd j hj.2 k hk.1) (by linarith [t i k j]) (t i j k) (by linarith [t j i k])
    --> this : Ts ‖x i - x k‖ ‖x j - x k‖ ‖x i - x j‖ + Ts ‖x i - x j‖ ‖x j - x k‖ ‖x i - x k‖ + Ts ‖x i - x j‖ ‖x i - x k‖ ‖x j - x k‖ ≤ 0
    simp only [g, u, v, w, Ts] at this ⊢; linarith
  have b : Z g ≤ 0 := by
    have e (g h : Fin N → Fin N → Fin N → ℝ) : Z (fun i j k => g i j k + h i j k) = Z g + Z h := by simp only [Z, sum_add_distrib]
    simp only [e] at this
    --> this : (((((Z g + Z fun i j k => g i k j) + Z fun i j => g j i) + Z fun i j k => g j k i) + Z fun i j k => g k i j) + Z fun i j k => g k j i) ≤ 0
    linarith [s1 g, s2 g, s1 fun i j k => g j i k, s2 fun i j k => g i k j, s1 fun i j k => g j k i]
  exact a.trans (add_le_of_nonpos_right b)

/-! ## Integration by parts, and localisation -/
def Test (ψ : Cfg N → ℝ) : Prop := ContDiff ℝ 1 ψ ∧ HasCompactSupport ψ
def Bdd {α} [MeasurableSpace α] (U : α → ℝ) : Prop := Measurable U ∧ ∃ c, ∀ x, |U x| ≤ c
lemma Bdd.sum {α ι} [MeasurableSpace α] {U : ι → α → ℝ} (S : Finset ι) (h : ∀ i, Bdd (U i)) : Bdd (fun x => ∑ i ∈ S, U i x) := by
  choose m c h using h
  exact ⟨by fun_prop, _, fun x => (abs_sum_le_sum_abs _ _).trans (sum_le_sum fun i _ => h i x)⟩
lemma Bdd.sub {α} [MeasurableSpace α] {U V : α → ℝ} : Bdd U → Bdd V → Bdd (fun x => U x - V x)
  | ⟨m, _, h⟩, ⟨n, _, k⟩ => ⟨m.sub n, _, fun x => (abs_sub _ _).trans (add_le_add (h x) (k x))⟩
lemma Bdd.dist {U : ℝ → ℝ} (i j : Fin N) : Bdd U → Bdd (fun x : Cfg N => U ‖x i - x j‖)
  | ⟨m, _, h⟩ => ⟨by fun_prop, _, fun _ => h _⟩
def gsq (ψ : Cfg N → ℝ) (x : Cfg N) : ℝ := ∑ i, ∑ k, fderiv ℝ ψ x (ee i k) ^ 2
lemma dcont {ψ : Cfg N → ℝ} (h : ContDiff ℝ 1 ψ) (v) : Continuous (fderiv ℝ ψ · v) := (h.continuous_fderiv one_ne_zero).clm_apply continuous_const
variable {ψ U : Cfg N → ℝ}
lemma Test.int (h : Test ψ) {g : Cfg N → ℝ} (c : Continuous g) (z : ∀ x, ψ x = 0 → fderiv ℝ ψ x = 0 → g x = 0) : Integrable g :=
  c.integrable_of_hasCompactSupport (.intro h.2 fun x hx => z x (image_eq_zero_of_notMem_tsupport hx) (fderiv_of_notMem_tsupport ℝ hx))
lemma Test.isq (h : Test ψ) : Integrable (ψ · ^ 2) := h.int (h.1.continuous.pow 2) (by simp +contextual)
lemma Test.id (h : Test ψ) (v) : Integrable (fderiv ℝ ψ · v ^ 2) := h.int ((dcont h.1 v).pow 2) (by simp +contextual)
lemma Test.ig (h : Test ψ) : Integrable (gsq ψ) := integrable_finset_sum _ fun _ _ => integrable_finset_sum _ fun _ _ => h.id _
lemma Test.iU (h : Test ψ) : Bdd U → Integrable (fun x => U x * ψ x ^ 2)
  | ⟨m, _, k⟩ => h.isq.bdd_mul m.aestronglyMeasurable (.of_forall k)
lemma Test.ie (h : Test ψ) (b : Bdd U) : Integrable (fun x => 8.0418 * gsq ψ x + U x * ψ x ^ 2) := (h.ig.const_mul _).add (h.iU b)
lemma Test.en (h : Test ψ) (b : Bdd U) : energy U ψ = ∫ x, 8.0418 * gsq ψ x + U x * ψ x ^ 2 := by
  rw [integral_add (h.ig.const_mul _) (h.iU b), integral_const_mul]; /-> ⊢ energy U ψ = (8.0418 * ∫ (a : Cfg N), gsq ψ a) + ∫ (a : Cfg N), U a * ψ a ^ 2 -/ rfl

lemma stein (h : Test ψ) (b : Bdd U) (S : Finset (Fin N)) (G : Fin N → Fin 2 → Cfg N → ℝ) (c : ∀ i k, ContDiff ℝ 1 (G i k))
    (p : ∀ x, ψ x ≠ 0 → 0 ≤ ∑ i ∈ S, ∑ k, gain (G i k) (ee i k) x + U x) : 0 ≤ energy U ψ := by
  have z {φ : Cfg N → ℝ} (t : Test φ) (v) : Integrable (fderiv ℝ φ · v) ∧ ∫ x, fderiv ℝ φ x v = 0 := by
    have a := t.int (dcont t.1 v) (by simp +contextual)
    --> a : Integrable (fun x => (fderiv ℝ φ x) v) volume
    refine ⟨a, ?_⟩
    --> ⊢ ∫ (x : Cfg N), (fderiv ℝ φ x) v = 0
    simpa using integral_mul_fderiv_eq_neg_fderiv_mul_of_integrable (μ := volume) (f := fun _ => (1:ℝ)) (g := φ) (v := v) (by simp) (by simpa using a)
      (by simpa using t.int t.1.continuous (by simp +contextual)) (by simp) fun x _ => t.1.differentiable one_ne_zero x
  have t (i k) := z (φ := fun x => G i k x * ψ x * ψ x) ⟨((c i k).mul h.1).mul h.1, h.2.mul_left⟩ (ee i k)
  --> t : ∀ (i : Fin N) (k : Fin 2), Integrable (fun x => (fderiv ℝ (fun x => G i k x * ψ x * ψ x) x) (ee i k)) volume ∧ ∫ (x : Cfg N), (fderiv ℝ (fun x => G i k x * ψ x * ψ x) x) (ee i k) = 0
  have t1 (i) := integrable_finset_sum univ fun k _ => (t i k).1
  --> t1 : ∀ (i : Fin N), Integrable (fun a => ∑ i_1, (fderiv ℝ (fun x => G i i_1 x * ψ x * ψ x) a) (ee i i_1)) volume
  rw [h.en b]
  --> ⊢ 0 ≤ ∫ (x : Cfg N), 8.0418 * gsq ψ x + U x * ψ x ^ 2
  refine le_trans ?_ (integral_mono (integrable_finset_sum S fun i _ => t1 i).neg (h.ie b) fun x => ?_)
  --> ⊢ 0 ≤ ∫ (x : Cfg N), (-fun a => ∑ i ∈ S, ∑ i_1, (fderiv ℝ (fun x => G i i_1 x * ψ x * ψ x) a) (ee i i_1)) x
  · rw [integral_neg', neg_nonneg, integral_finset_sum _ fun i _ => t1 i]
    --> ⊢ ∑ i ∈ S, ∫ (a : Cfg N), ∑ i_1, (fderiv ℝ (fun x => G i i_1 x * ψ x * ψ x) a) (ee i i_1) ≤ 0
    refine sum_nonpos fun i _ => ?_
    --> i : Fin N;  x✝ : i ∈ S
    rw [integral_finset_sum _ fun k _ => (t i k).1]
    --> ⊢ ∑ i_1, ∫ (a : Cfg N), (fderiv ℝ (fun x => G i i_1 x * ψ x * ψ x) a) (ee i i_1) ≤ 0
    exact sum_nonpos fun k _ => (t i k).2.le
  --> x : Cfg N
  --> ⊢ (-fun a => ∑ i ∈ S, ∑ i_1, (fderiv ℝ (fun x => G i i_1 x * ψ x * ψ x) a) (ee i i_1)) x ≤ 8.0418 * gsq ψ x + U x * ψ x ^ 2
  · have d := (h.1.differentiable one_ne_zero x).hasFDerivAt
    --> d : HasFDerivAt ψ (fderiv ℝ ψ x) x
    have e (i k) : fderiv ℝ (fun x => G i k x * ψ x * ψ x) x (ee i k) ≥ gain (G i k) (ee i k) x * ψ x ^ 2 - 8.0418 * fderiv ℝ ψ x (ee i k) ^ 2 := by
      rw [((((c i k).differentiable one_ne_zero x).hasFDerivAt.fun_mul d).fun_mul d).fderiv]
      --> ⊢ ((G i k x * ψ x) • fderiv ℝ ψ x + ψ x • (G i k x • fderiv ℝ ψ x + ψ x • fderiv ℝ (G i k) x)) (ee i k) ≥ …
      simp [gain]
      --> ⊢ ((fderiv ℝ (G i k) x) (ee i k) - G i k x ^ 2 / 8.0418) * ψ x ^ 2 ≤ G i k x * ψ x * (fderiv ℝ ψ x) (ee i k) + (ψ x * (G i k x * (fderiv ℝ ψ x) (ee i k)) + ψ x * (ψ x * (fderiv ℝ (G i k) x) (ee i k))) + …
      linear_combination 8.0418 * sq_nonneg (fderiv ℝ ψ x (ee i k) + G i k x * ψ x / 8.0418)
    have a := sum_le_sum (s := S) fun i _ => sum_le_sum (s := univ) fun k _ => e i k
    --> a : ∑ i ∈ S, ∑ i_1, (gain (G i i_1) (ee i i_1) x * ψ x ^ 2 - 8.0418 * (fderiv ℝ ψ x) (ee i i_1) ^ 2) ≤ ∑ i ∈ S, ∑ i_1, (fderiv ℝ (fun x => G i i_1 x * ψ x * ψ x) x) (ee i i_1)
    simp only [sum_sub_distrib, ← mul_sum, ← sum_mul] at a
    --> a : (∑ i ∈ S, ∑ i_1, gain (G i i_1) (ee i i_1) x) * ψ x ^ 2 - 8.0418 * ∑ i ∈ S, ∑ i_1, (fderiv ℝ ψ x) (ee i i_1) ^ 2 ≤ …
    have b : ∑ i ∈ S, ∑ k, fderiv ℝ ψ x (ee i k) ^ 2 ≤ gsq ψ x := sum_le_univ_sum_of_nonneg fun i => by positivity
    have c : 0 ≤ (∑ i ∈ S, ∑ k, gain (G i k) (ee i k) x + U x) * ψ x ^ 2 := by
      by_cases k : ψ x = 0
      --> k : ψ x = 0
      · simp [k]
      --> k : ¬ψ x = 0
      · exact mul_nonneg (p x k) (sq_nonneg _)
    simp only [Pi.neg_apply]
    --> ⊢ -∑ i ∈ S, ∑ i_1, (fderiv ℝ (fun x => G i i_1 x * ψ x * ψ x) x) (ee i i_1) ≤ 8.0418 * gsq ψ x + U x * ψ x ^ 2
    linarith

lemma ims {ι} (θ c : ι → Cfg N → ℝ) (hθ : ∀ e, ContDiff ℝ 1 (θ e)) (hc : ∀ e, Bdd (c e)) (k : ∀ e x, 8.0418 * gsq (θ e) x ≤ c e x) (E : Finset ι)
    (h : Test ψ) (b : Bdd U) (p : ∀ φ, Test φ → (∀ x, φ x ≠ 0 → ψ x ≠ 0) →
      (∀ e ∈ E, (∀ x, φ x ≠ 0 → cos (θ e x) ≠ 0) ∨ ∀ x, φ x ≠ 0 → sin (θ e x) ≠ 0) → 0 ≤ energy (fun x => U x - ∑ e ∈ E, c e x) φ) : 0 ≤ energy U ψ := by
  classical
  induction E using Finset.induction_on generalizing U ψ with
  --> p : ∀ (φ : Cfg N → ℝ), Test φ → (∀ (x : Cfg N), φ x ≠ 0 → ψ x ≠ 0) → (∀ e ∈ ∅, …) → 0 ≤ energy (fun x => U x - ∑ e ∈ ∅, c e x) φ
  | empty => simpa using p ψ h (fun _ => id) (by simp)
  | insert e E he ih =>
    --> e : ι;  he : e ∉ E
    --> ih : ∀ {ψ U : Cfg N → ℝ}, Test ψ → Bdd U → (∀ (φ : Cfg N → ℝ), Test φ → (∀ (x : Cfg N), φ x ≠ 0 → ψ x ≠ 0) → (∀ e ∈ E, (∀ (x : Cfg N), φ x ≠ 0 → cos (θ e x) ≠ 0) ∨ ∀ (x : Cfg N), φ x ≠ 0 → sin (θ e x) ≠ 0) → 0 ≤ energy (fun x => U x - ∑ e ∈ E, c e x) φ) → 0 ≤ energy U ψ
    --> p : ∀ (φ : Cfg N → ℝ), Test φ → (∀ (x : Cfg N), φ x ≠ 0 → ψ x ≠ 0) → (∀ e_1 ∈ insert e E, (∀ (x : Cfg N), φ x ≠ 0 → cos (θ e_1 x) ≠ 0) ∨ ∀ (x : Cfg N), φ x ≠ 0 → sin (θ e_1 x) ≠ 0) → 0 ≤ energy (fun x => U x - ∑ e ∈ insert e E, c e x) φ
    have b' := b.sub (hc e)
    --> b' : Bdd fun x => U x - c e x
    have tc : Test fun x => cos (θ e x) * ψ x := ⟨(hθ e).cos.mul h.1, h.2.mul_left⟩
    have ts : Test fun x => sin (θ e x) * ψ x := ⟨(hθ e).sin.mul h.1, h.2.mul_left⟩
    simp only [sum_insert he, ← sub_sub, forall_mem_insert] at p
    --> p : ∀ (φ : Cfg N → ℝ), Test φ → (∀ (x : Cfg N), φ x ≠ 0 → ψ x ≠ 0) → (((∀ (x : Cfg N), φ x ≠ 0 → cos (θ e x) ≠ 0) ∨ ∀ (x : Cfg N), φ x ≠ 0 → sin (θ e x) ≠ 0) ∧ ∀ x ∈ E, (∀ (x_1 : Cfg N), φ x_1 ≠ 0 → cos (θ x x_1) ≠ 0) ∨ ∀ (x_1 : Cfg N), φ x_1 ≠ 0 → sin (θ x x_1) ≠ 0) → 0 ≤ energy (fun x => U x - c e x - ∑ e ∈ E, c e x) φ
    have u := ih tc b' fun φ t s r => p φ t (fun x h => right_ne_zero_of_mul (s x h)) ⟨.inl fun x h => left_ne_zero_of_mul (s x h), r⟩
    --> u : 0 ≤ energy (fun x => U x - c e x) fun x => cos (θ e x) * ψ x
    have v := ih ts b' fun φ t s r => p φ t (fun x h => right_ne_zero_of_mul (s x h)) ⟨.inr fun x h => left_ne_zero_of_mul (s x h), r⟩
    --> v : 0 ≤ energy (fun x => U x - c e x) fun x => sin (θ e x) * ψ x
    refine (add_nonneg u v).trans ?_
    --> ⊢ ((energy (fun x => U x - c e x) fun x => cos (θ e x) * ψ x) + energy (fun x => U x - c e x) fun x => sin (θ e x) * ψ x) ≤ energy U ψ
    rw [tc.en b', ts.en b', h.en b, ← integral_add (tc.ie b') (ts.ie b')]
    --> ⊢ ∫ (a : Cfg N), 8.0418 * gsq (fun x => cos (θ e x) * ψ x) a + (U a - c e a) * (cos (θ e a) * ψ a) ^ 2 + (8.0418 * gsq (fun x => sin (θ e x) * ψ x) a + (U a - c e a) * (sin (θ e a) * ψ a) ^ 2) ≤ ∫ (x : Cfg N), 8.0418 * gsq ψ x + U x * ψ x ^ 2
    refine integral_mono ((tc.ie b').add (ts.ie b')) (h.ie b) fun x => ?_
    --> x : Cfg N
    --> ⊢ 8.0418 * gsq (fun x => cos (θ e x) * ψ x) x + (U x - c e x) * (cos (θ e x) * ψ x) ^ 2 + (8.0418 * gsq (fun x => sin (θ e x) * ψ x) x + (U x - c e x) * (sin (θ e x) * ψ x) ^ 2) ≤ 8.0418 * gsq ψ x + U x * ψ x ^ 2
    have d := (h.1.differentiable one_ne_zero x).hasFDerivAt
    --> d : HasFDerivAt ψ (fderiv ℝ ψ x) x
    have d' := ((hθ e).differentiable one_ne_zero x).hasFDerivAt
    --> d' : HasFDerivAt (θ e) (fderiv ℝ (θ e) x) x
    have o := sin_sq_add_cos_sq (θ e x)
    --> o : sin (θ e x) ^ 2 + cos (θ e x) ^ 2 = 1
    have : gsq (fun x => cos (θ e x) * ψ x) x + gsq (fun x => sin (θ e x) * ψ x) x = gsq ψ x + gsq (θ e) x * ψ x ^ 2 := by
      simp only [gsq, (d'.cos.fun_mul d).fderiv, (d'.sin.fun_mul d).fderiv, sum_mul, ← sum_add_distrib]
      --> ⊢ ∑ x_1, ∑ x_2, ((cos (θ e x) • fderiv ℝ ψ x + ψ x • -sin (θ e x) • fderiv ℝ (θ e) x) (ee x_1 x_2) ^ 2 + (sin (θ e x) • fderiv ℝ ψ x + ψ x • cos (θ e x) • fderiv ℝ (θ e) x) (ee x_1 x_2) ^ 2) = ∑ x_1, ∑ x_2, ((fderiv ℝ ψ x) (ee x_1 x_2) ^ 2 + (fderiv ℝ (θ e) x) (ee x_1 x_2) ^ 2 * ψ x ^ 2)
      refine sum_congr rfl fun i _ => sum_congr rfl fun k _ => ?_
      --> i : Fin N;  x✝¹ : i ∈ univ;  k : Fin 2;  x✝ : k ∈ univ
      --> ⊢ … (ee i k) ^ 2 + … (ee i k) ^ 2 = (fderiv ℝ ψ x) (ee i k) ^ 2 + (fderiv ℝ (θ e) x) (ee i k) ^ 2 * ψ x ^ 2
      simp
      --> ⊢ (cos (θ e x) * (fderiv ℝ ψ x) (ee i k) + -(ψ x * (sin (θ e x) * (fderiv ℝ (θ e) x) (ee i k)))) ^ 2 + (sin (θ e x) * (fderiv ℝ ψ x) (ee i k) + ψ x * (cos (θ e x) * (fderiv ℝ (θ e) x) (ee i k))) ^ 2 = …
      linear_combination (fderiv ℝ ψ x (ee i k) ^ 2 + fderiv ℝ (θ e) x (ee i k) ^ 2 * ψ x ^ 2) * o
    dsimp only
    linear_combination 8.0418 * this + ψ x ^ 2 * k e x + (U x - c e x) * ψ x ^ 2 * o

def aN (n : ℕ) (r : ℝ) : ℝ := 1200 * rp n (1.7 - r) - 1172 * rp n (1.699 - r) - 6772 * rp n (1.501 - r) + 6744 * rp n (1.5 - r)
def alp (r : ℝ) : ℝ := π / 3.161712 * aN 1 r
def ald (r : ℝ) : ℝ := -(π / 3.161712 * (2 * aN 0 r))
def cost (r : ℝ) : ℝ := if r < 1.7 then cim (max r 1.5) else 0
lemma alp_der (r) : HasDerivAt alp (ald r) r := by
  have d (c) := (rp_der 0 (c-r)).comp_const_sub c r
  --> d : ∀ (c : ℝ), HasDerivAt (fun x => rp (0 + 1) (c - x)) (-((↑0 + 2) * rp 0 (c - r))) r
  refine ((((((d 1.7).const_mul 1200).fun_sub ((d 1.699).const_mul 1172)).fun_sub ((d 1.501).const_mul 6772)).fun_add ((d 1.5).const_mul 6744)).const_mul _).congr_deriv ?_
  --> ⊢ π / 3.161712 * (1200 * -((↑0 + 2) * rp 0 (1.7 - r)) - 1172 * -((↑0 + 2) * rp 0 (1.699 - r)) - 6772 * -((↑0 + 2) * rp 0 (1.501 - r)) + 6744 * -((↑0 + 2) * rp 0 (1.5 - r))) = ald r
  unfold ald aN; push_cast; /-> ⊢ π / 3.161712 * (1200 * -((0 + 2) * rp 0 (1.7 - r)) - 1172 * -((0 + 2) * rp 0 (1.699 - r)) - 6772 * -((0 + 2) * rp 0 (1.501 - r)) + 6744 * -((0 + 2) * rp 0 (1.5 - r))) = -(π / 3.161712 * (2 * (1200 * rp 0 (1.7 - r) - 1172 * rp 0 (1.699 - r) - 6772 * rp 0 (1.501 - r) + 6744 * rp 0 (1.5 - r)))) -/ ring
lemma alp_lo {r : ℝ} (h : r ≤ 1.5) : alp r = π/2 := by simp (disch := with_unfolding_all linarith) only [alp, aN, rp_pos]; /-> ⊢ π / 3.161712 * (1200 * (1.7 - r) ^ (1 + 1) - 1172 * (1.699 - r) ^ (1 + 1) - 6772 * (1.501 - r) ^ (1 + 1) + 6744 * (1.5 - r) ^ (1 + 1)) = π / 2 -/ ring
lemma alp_hi {r : ℝ} (h : 1.7 ≤ r) : alp r = 0 := by simp (disch := with_unfolding_all linarith) only [alp, aN, rp_neg]; /-> ⊢ π / 3.161712 * (1200 * 0 - 1172 * 0 - 6772 * 0 + 6744 * 0) = 0 -/ ring
lemma cost_nn (r) : 0 ≤ cost r := by unfold cost cim; /-> ⊢ 0 ≤ if r < 1.7 then 8.0418 * (2.4 + 56 * (1.7 - max r 1.5)) ^ 2 else 0 -/ positivity
lemma cost_anti {a r : ℝ} (h : a ≤ r) : cost r ≤ cost a := by
  by_cases k : r < 1.7
  --> k : r < 1.7
  · rw [cost, cost, if_pos k, if_pos (h.trans_lt k)]; unfold cim; gcongr
    --> ⊢ 0 ≤ 2.4 + 56 * (1.7 - max r 1.5)
    linarith [max_le k.le (show (1.5:ℝ) ≤ 1.7 by norm_num)]
  --> k : ¬r < 1.7
  · rw [cost, if_neg k]; /-> ⊢ 0 ≤ cost a -/ exact cost_nn a
lemma cost_bdd : Bdd fun r => 2 * cost r := by
  refine ⟨(Antitone.measurable fun _ _ => cost_anti).const_mul 2, 2 * cost 1.5, fun r => ?_⟩
  --> r : ℝ  ⊢ |(fun r => 2 * cost r) r| ≤ 2 * cost 1.5
  rw [abs_of_nonneg (by linarith [cost_nn r])]
  --> ⊢ (fun r => 2 * cost r) r ≤ 2 * cost 1.5
  rcases le_total 1.5 r with h | h
  --> h : 1.5 ≤ r
  · linarith [cost_anti h]
  --> h : r ≤ 1.5
  · simp only [cost]; /-> ⊢ (2 * if r < 1.7 then cim (max r 1.5) else 0) ≤ 2 * if 1.5 < 1.7 then cim (max 1.5 1.5) else 0 -/ rw [if_pos (by linarith), if_pos (by norm_num), max_eq_right h, max_self]
lemma ald_le (r) : 8.0418 * ald r ^ 2 ≤ cost r := by
  have : (π / 3.161712)^2 ≤ 1 := pow_le_one₀ (by positivity) ((div_le_one (by norm_num)).2 (by linarith [pi_lt_d2]))
  rw [ald, neg_sq, mul_pow]; grw [this]; rw [one_mul, cost, cim]
  --> ⊢ 8.0418 * (2 * aN 0 r) ^ 2 ≤ if r < 1.7 then 8.0418 * (2.4 + 56 * (1.7 - max r 1.5)) ^ 2 else 0
  split_ifs with h
  --> h : r < 1.7  ⊢ 8.0418 * (2 * aN 0 r) ^ 2 ≤ 8.0418 * (2.4 + 56 * (1.7 - max r 1.5)) ^ 2
  · refine mul_le_mul_of_nonneg_left (sq_le_sq' ?_ ?_) (by norm_num) <;>
    rcases le_total r 1.5 with a | a <;> rcases le_total r 1.501 with b | b <;> rcases le_total r 1.699 with c | c <;>
    simp (disch := with_unfolding_all linarith) only [aN, rp_pos, rp_neg, max_eq_left, max_eq_right] <;> linarith
  --> h : ¬r < 1.7  ⊢ 8.0418 * (2 * aN 0 r) ^ 2 ≤ 0
  · simp (disch := with_unfolding_all linarith) only [aN, rp_neg]; /-> ⊢ 8.0418 * (2 * (1200 * 0 - 1172 * 0 - 6772 * 0 + 6744 * 0)) ^ 2 ≤ 0 -/ norm_num
lemma alp_ev {α} [TopologicalSpace α] {g : α → ℂ} {a} (c : Continuous g) (h : g a = 0) : (fun x => alp ‖g x‖) =ᶠ[nhds a] fun _ => π/2 :=
  ((c.norm.tendsto a).eventually_le_const (show ‖g a‖ < 1.5 by norm_num [h])).mono fun _ => alp_lo
lemma alp_c1 (i j : Fin N) : ContDiff ℝ 1 fun x => alp ‖rel x i j‖ := by
  refine ContDiff.comp (g := fun z : ℂ => alp ‖z‖) (contDiff_iff_contDiffAt.2 fun z => ?_) (rel_c1 i j)
  --> z : ℂ  ⊢ ContDiffAt ℝ 1 (fun z => alp ‖z‖) z
  by_cases h : z = 0
  --> h : z = 0
  · exact contDiffAt_const.congr_of_eventuallyEq (alp_ev continuous_id h)
  --> h : ¬z = 0
  · exact (c1_of alp_der (by unfold ald aN; fun_prop)).contDiffAt.comp z (contDiffAt_norm ℝ h)
lemma alp_gsq (i j : Fin N) (x) : 8.0418 * gsq (fun x => alp ‖rel x i j‖) x ≤ 2 * cost ‖x i - x j‖ := by
  by_cases h : rel x i j = 0
  --> h : rel x i j = 0
  · have this (l k) : fderiv ℝ (fun x => alp ‖rel x i j‖) x (ee l k) = 0 := line_der (alp_c1 i j)
      ((hasDerivAt_const _ (π/2)).congr_of_eventuallyEq (alp_ev (by simp only [rel_move]; fun_prop) (by simpa)))
    simp [gsq, this, cost_nn]
  --> h : ¬rel x i j = 0
  have this (l k) := line_der (x := x) (v := ee l k) (alp_c1 i j) (((alp_der _).comp (0:ℝ) (norm_der h _)).congr_of_eventuallyEq
    (.of_forall fun t => congrArg (alp ‖·‖) (rel_move x t l k i j)))
  --> this : ∀ (l : Fin N) (k : Fin 2), (fderiv ℝ (fun x => alp ‖rel x i j‖) x) (ee l k) = ald ‖rel x i j + ↑0 * ((if j = l then ek k else 0) - if i = l then ek k else 0)‖ * (((if j = l then ek k else 0) - if i = l then ek k else 0).re * cos (rel x i j).arg + ((if j = l then ek k else 0) - if i = l then ek k else 0).im * sin (rel x i j).arg)
  have n : i ≠ j := by rintro rfl; /-> h : ¬rel x i i = 0;  this : ∀ (l : Fin N) (k : Fin 2), (fderiv ℝ (fun x => alp ‖rel x i i‖) x) (ee l k) = ald ‖rel x i i + ↑0 * ((if i = l then ek k else 0) - if i = l then ek k else 0)‖ * (((if i = l then ek k else 0) - if i = l then ek k else 0).re * cos (rel x i i).arg + ((if i = l then ek k else 0) - if i = l then ek k else 0).im * sin (rel x i i).arg)  ⊢ False -/ simp [rel] at h
  simp only [gsq, this]
  --> ⊢ 8.0418 * ∑ x_1, ∑ x_2, (ald ‖rel x i j + ↑0 * ((if j = x_1 then ek x_2 else 0) - if i = x_1 then ek x_2 else 0)‖ * (((if j = x_1 then ek x_2 else 0) - if i = x_1 then ek x_2 else 0).re * cos (rel x i j).arg + ((if j = x_1 then ek x_2 else 0) - if i = x_1 then ek x_2 else 0).im * sin (rel x i j).arg)) ^ 2 ≤ 2 * cost ‖x i - x j‖
  rw [Fintype.sum_eq_add i j n fun l h => by simp [h.1.symm, h.2.symm]]
  simp [n, n.symm, ek0, ek1, rel_norm]
  --> ⊢ 8.0418 * ((ald ‖x i - x j‖ * cos (rel x i j).arg) ^ 2 + (ald ‖x i - x j‖ * sin (rel x i j).arg) ^ 2 + ((ald ‖x i - x j‖ * cos (rel x i j).arg) ^ 2 + (ald ‖x i - x j‖ * sin (rel x i j).arg) ^ 2)) ≤ 2 * cost ‖x i - x j‖
  linear_combination 2 * ald_le ‖x i - x j‖ + 2 * 8.0418 * ald ‖x i - x j‖ ^ 2 * sin_sq_add_cos_sq (rel x i j).arg
end
end

noncomputable section
open Numerics Finset MeasureTheory Real
/-! ## Inequalities in one variable -/

def es (w : ℕ) (u : ℝ) : ℝ := ∑ k ∈ range (gn w), ec w k * exp (-(ea w k * u))
lemma es_le {w} {B u v d : ℝ} (h : ∀ k < gn w, 0 ≤ ea w k ∧ ea w k ≤ B) (hd : B * d ≤ 1) (h0 : u ≤ v) (h1 : v - u ≤ d) : es w v ≤ eup w u d := by
  obtain ⟨x, x0, rfl⟩ := exists_nonneg_add_of_le h0
  --> x : ℝ;  x0 : 0 ≤ x;  h0 : u ≤ u + x;  h1 : u + x - u ≤ d  ⊢ es w (u + x) ≤ eup w u d
  rw [add_sub_cancel_left] at h1
  --> h1 : x ≤ d
  unfold eup
  --> ⊢ es w (u + x) ≤ have t := fun k => ec w k * rexp (-(ea w k * u)); ∑ k ∈ range (gn w), t k + ∑ m ∈ range 3, |∑ k ∈ range (gn w), t k * (-ea w k) ^ (m + 1) / ↑(m + 1).factorial| * d ^ (m + 1) + ∑ k ∈ range (gn w), |t k| * (ea w k * d) ^ 4
  extract_lets t
  --> t : ℕ → ℝ  ⊢ es w (u + x) ≤ …
  have a : es w (u+x) ≤ ∑ k ∈ range (gn w), (t k + ∑ m ∈ range 3, t k * (-ea w k)^(m+1) / (m+1).factorial * x^(m+1) + |t k| * (ea w k * d)^4) := by
    refine sum_le_sum fun k hk => ?_
    --> k : ℕ;  hk : k ∈ range (gn w)  ⊢ ec w k * rexp (-(ea w k * (u + x))) ≤ … + |t k| * (ea w k * d) ^ 4
    obtain ⟨a, b⟩ := h k (mem_range.1 hk)
    --> a : 0 ≤ ea w k;  b : ea w k ≤ B
    have e : |-(ea w k * x)| = ea w k * x := by rw [abs_neg, abs_of_nonneg (by positivity)]
    have c := Real.exp_bound (x := -(ea w k * x)) (n := 4) (by rw [e]; nlinarith) (by omega)
    --> c : |rexp (-(ea w k * x)) - ∑ m ∈ range 4, (-(ea w k * x)) ^ m / ↑m.factorial| ≤ |(-(ea w k * x))| ^ 4 * (↑(Nat.succ 4) / (↑(Nat.factorial 4) * ↑4))
    have g : (ea w k * x)^4 ≤ (ea w k * d)^4 := by gcongr
    rw [e] at c
    --> c : … ≤ (ea w k * x) ^ 4 * …
    have c := mul_le_mul_of_nonneg_left (c.trans ((mul_le_of_le_one_right (by positivity) (by norm_num [Nat.factorial])).trans g)) (abs_nonneg (t k))
    --> c : |t k| * |rexp (-(ea w k * x)) - ∑ m ∈ range 4, (-(ea w k * x)) ^ m / ↑m.factorial| ≤ |t k| * (ea w k * d) ^ 4
    rw [← abs_mul] at c
    --> c : |t k * (rexp (-(ea w k * x)) - ∑ m ∈ range 4, (-(ea w k * x)) ^ m / ↑m.factorial)| ≤ |t k| * (ea w k * d) ^ 4
    have c := (abs_le.1 c).2
    --> c : t k * (rexp (-(ea w k * x)) - ∑ m ∈ range 4, (-(ea w k * x)) ^ m / ↑m.factorial) ≤ |t k| * (ea w k * d) ^ 4
    rw [show ec w k * exp (-(ea w k * (u+x))) = t k * exp (-(ea w k * x)) by simp only [t, mul_add, neg_add, exp_add, mul_assoc]]
    --> ⊢ t k * rexp (-(ea w k * x)) ≤ …
    simp only [sum_range_succ, sum_range_zero, Nat.factorial] at c ⊢
    --> c : t k * (rexp (-(ea w k * x)) - (0 + (-(ea w k * x)) ^ 0 / ↑1 + (-(ea w k * x)) ^ 1 / ↑(Nat.succ 0 * 1) + (-(ea w k * x)) ^ 2 / ↑(Nat.succ 1 * (Nat.succ 0 * 1)) + (-(ea w k * x)) ^ 3 / ↑(Nat.succ 2 * (Nat.succ 1 * (Nat.succ 0 * 1))))) ≤ |t k| * (ea w k * d) ^ 4
    --> ⊢ t k * rexp (-(ea w k * x)) ≤ t k + (0 + t k * (-ea w k) ^ (0 + 1) / ↑(Nat.succ 0 * 1) * x ^ (0 + 1) + t k * (-ea w k) ^ (1 + 1) / ↑(Nat.succ 1 * (Nat.succ 0 * 1)) * x ^ (1 + 1) + t k * (-ea w k) ^ (2 + 1) / ↑(Nat.succ 2 * (Nat.succ 1 * (Nat.succ 0 * 1))) * x ^ (2 + 1)) + |t k| * (ea w k * d) ^ 4
    push_cast at c ⊢
    --> c : t k * (rexp (-(ea w k * x)) - (0 + (-(ea w k * x)) ^ 0 / 1 + (-(ea w k * x)) ^ 1 / 1 + (-(ea w k * x)) ^ 2 / 2 + (-(ea w k * x)) ^ 3 / 6)) ≤ |t k| * (ea w k * d) ^ 4
    --> ⊢ t k * rexp (-(ea w k * x)) ≤ t k + (0 + t k * (-ea w k) ^ 1 / 1 * x ^ 1 + t k * (-ea w k) ^ 2 / 2 * x ^ 2 + t k * (-ea w k) ^ 3 / 6 * x ^ 3) + |t k| * (ea w k * d) ^ 4
    linear_combination c
  rw [sum_add_distrib, sum_add_distrib, sum_comm] at a
  --> a : es w (u + x) ≤ ∑ x ∈ range (gn w), t x + ∑ y ∈ range 3, ∑ x_1 ∈ range (gn w), t x_1 * (-ea w x_1) ^ (y + 1) / ↑(y + 1).factorial * x ^ (y + 1) + ∑ x ∈ range (gn w), |t x| * (ea w x * d) ^ 4
  refine a.trans (add_le_add (add_le_add le_rfl (sum_le_sum fun m _ => ?_)) le_rfl)
  --> m : ℕ;  x✝ : m ∈ range 3
  --> ⊢ ∑ x_1 ∈ range (gn w), t x_1 * (-ea w x_1) ^ (m + 1) / ↑(m + 1).factorial * x ^ (m + 1) ≤ …
  rw [← sum_mul]; gcongr; /-> ⊢ ∑ i ∈ range (gn w), t i * (-ea w i) ^ (m + 1) / ↑(m + 1).factorial ≤ … -/ exact le_abs_self _
lemma pup_le {w} {B a r b : ℝ} (h : ∀ k < gn w, 0 ≤ ea w k ∧ ea w k ≤ B) (hd : B * (b^2 - a^2) ≤ 1) (a0 : 0 ≤ a) (h0 : a ≤ r) (h1 : r ≤ b) :
    es w (r^2) ≤ pup w a b := es_le h hd (by gcongr) (by nlinarith)
lemma ea0 (F : Facts) : ∀ k < gn 0, 0 ≤ ea 0 k ∧ ea 0 k ≤ 1 := fun k hk => by
  --> ⊢ 0 ≤ ea 0 k ∧ ea 0 k ≤ 1
  have := (F.1.2.2.2.2.1 k hk).1
  --> this : 1 ≤ gs 0 k
  change 0 ≤ 1 / gs 0 k ∧ 1 / gs 0 k ≤ 1
  exact ⟨by positivity, div_le_self zero_le_one this⟩
lemma pair_eq (r) : pair r = vlo r r := rfl
lemma damp_nn (x) : 0 ≤ damp x := by unfold damp; /-> ⊢ 0 ≤ if x < 1.4826 then rexp (-(1.4826 / x - 1) ^ 2) else 1 -/ positivity
lemma disp_nn (x) : 0 ≤ disp x := by unfold disp; positivity
lemma damp_le (x) : damp x ≤ 1 := by unfold damp; /-> ⊢ (if x < 1.4826 then rexp (-(1.4826 / x - 1) ^ 2) else 1) ≤ 1 -/ split_ifs <;> simp [sq_nonneg]
lemma rep_anti {a b : ℝ} (h : 0 ≤ a) (k : a ≤ b) : rep b ≤ rep a :=
  mul_le_mul_of_nonneg_left (exp_le_exp.2 (by nlinarith)) (by norm_num)
lemma vlo_mono {a a' b b' : ℝ} (a0 : 0 < a) (ha : a ≤ a') (b0 : 0 < b') (hb : b' ≤ b) : vlo a b ≤ vlo a' b' := by
  have d {x y : ℝ} (h : 0 < x) (k : x ≤ y) : damp x ≤ damp y := by
    by_cases l : y < 1.4826
    --> l : y < 1.4826
    · rw [damp, damp, if_pos l, if_pos (k.trans_lt l)]; gcongr
      --> ⊢ 0 ≤ 1.4826 / y - 1
      exact sub_nonneg.2 ((one_le_div (by linarith)).2 l.le)
    --> l : ¬y < 1.4826
    · exact (damp_le x).trans (by rw [damp, if_neg l])
  exact mul_le_mul_of_nonneg_left (sub_le_sub (rep_anti (by positivity) (by gcongr))
    (mul_le_mul (d (by positivity) (by gcongr)) (by unfold disp; gcongr) (disp_nn _) (damp_nn _))) (by norm_num)
lemma vlo_le {a r b : ℝ} (a0 : 0 < a) (h0 : a ≤ r) (h1 : r ≤ b) : vlo a b ≤ pair r := vlo_mono a0 h0 (by linarith) h1
lemma pair_top {r : ℝ} (h : 0 ≤ r) : pair r ≤ 10.948 * rep 0 := by
  rw [pair_eq, vlo]
  --> ⊢ 10.948 * (rep (r / 2.963) - damp (r / 2.963) * disp (r / 2.963)) ≤ 10.948 * rep 0
  linarith [rep_anti le_rfl (show 0 ≤ r/2.963 by positivity), mul_nonneg (damp_nn (r/2.963)) (disp_nn (r/2.963))]
lemma pair_small {r : ℝ} (h : 0 ≤ r) (k : r ≤ 0.25) : 10000 ≤ pair r := by
  rw [pair_eq, vlo]
  --> ⊢ 10000 ≤ 10.948 * (rep (r / 2.963) - damp (r / 2.963) * disp (r / 2.963))
  have a : 0 ≤ r/2.963 := by positivity
  have b : r/2.963 ≤ 0.085 := by linear_combination k/2.963
  generalize r/2.963 = x at *
  --> x : ℝ;  a : 0 ≤ x;  b : x ≤ 85e-3  ⊢ 10000 ≤ 10.948 * (rep x - damp x * disp x)
  have c : 10000 ≤ rep x := by unfold rep; /-> ⊢ 10000 ≤ 184431.01 * rexp (-10.43329537 * x - 2.27965105 * x ^ 2) -/ nlinarith [add_one_le_exp (-10.43329537 * x - 2.27965105 * x^2)]
  suffices damp x * disp x ≤ 240 by linarith
  rcases a.eq_or_lt with rfl | a
  --> a : 0 ≤ 0;  b : 0 ≤ 85e-3;  c : 10000 ≤ rep 0  ⊢ damp 0 * disp 0 ≤ 240
  · simp [disp]
  --> a : 0 < x
  have y : 11 ≤ x⁻¹ := by rw [le_inv_comm₀ (by norm_num) a]; /-> ⊢ x ≤ 11⁻¹ -/ linarith
  rw [damp, if_pos (by linarith), disp, exp_neg, inv_mul_le_iff₀ (exp_pos _)]
  --> ⊢ 1.36745214 / x ^ 6 + 0.42123807 / x ^ 8 + 0.17473318 / x ^ 10 ≤ rexp ((1.4826 / x - 1) ^ 2) * 240
  simp only [div_eq_mul_inv, ← inv_pow]
  --> ⊢ 1.36745214 * x⁻¹ ^ 6 + 0.42123807 * x⁻¹ ^ 8 + 0.17473318 * x⁻¹ ^ 10 ≤ rexp ((1.4826 * x⁻¹ - 1) ^ 2) * 240
  generalize x⁻¹ = z at *
  --> z : ℝ;  y : 11 ≤ z
  --> ⊢ 1.36745214 * z ^ 6 + 0.42123807 * z ^ 8 + 0.17473318 * z ^ 10 ≤ rexp ((1.4826 * z - 1) ^ 2) * 240
  have e := (pow_div_factorial_le_exp _ (sq_nonneg z) 5).trans (exp_le_exp.2 (show z^2 ≤ (1.4826*z-1)^2 by nlinarith))
  --> e : (z ^ 2) ^ 5 / ↑(Nat.factorial 5) ≤ rexp ((1.4826 * z - 1) ^ 2)
  have p (n) (h : n ≤ 10) : z^n ≤ z^10 := pow_le_pow_right₀ (by linarith) h
  simp only [Nat.factorial] at e; push_cast at e
  --> e : (z ^ 2) ^ 5 / 120 ≤ rexp ((1.4826 * z - 1) ^ 2)
  linarith [p 6 (by omega), p 8 (by omega), p 0 (by omega)]
lemma pair_disp (r) : -10.948 * disp (r/2.963) ≤ pair r := by
  rw [pair_eq, vlo]
  --> ⊢ -10.948 * disp (r / 2.963) ≤ 10.948 * (rep (r / 2.963) - damp (r / 2.963) * disp (r / 2.963))
  have : 0 ≤ rep (r/2.963) := by unfold rep; /-> ⊢ 0 ≤ 184431.01 * rexp (-10.43329537 * (r / 2.963) - 2.27965105 * (r / 2.963) ^ 2) -/ positivity
  linarith [mul_le_of_le_one_left (disp_nn (r/2.963)) (damp_le (r/2.963))]
lemma pair_bdd : Bdd fun r => pair |r| := by
  refine ⟨Measurable.comp (g := pair) ?_ (by fun_prop), 10.948 * (rep 0 + disp (0.25/2.963)), fun r => ?_⟩
  --> ⊢ Measurable pair
  · have : Measurable damp := Measurable.ite measurableSet_Iio (by fun_prop) (by fun_prop)
    rw [funext pair_eq]; unfold vlo rep disp; /-> ⊢ Measurable fun x => 10.948 * (184431.01 * rexp (-10.43329537 * (x / 2.963) - 2.27965105 * (x / 2.963) ^ 2) - damp (x / 2.963) * (1.36745214 / (x / 2.963) ^ 6 + 0.42123807 / (x / 2.963) ^ 8 + 0.17473318 / (x / 2.963) ^ 10)) -/ fun_prop
  --> r : ℝ  ⊢ |(fun r => pair |r|) r| ≤ 10.948 * (rep 0 + disp (0.25 / 2.963))
  have := disp_nn (0.25/2.963)
  --> this : 0 ≤ disp (0.25 / 2.963)
  have : 0 ≤ rep 0 := by unfold rep; /-> ⊢ 0 ≤ 184431.01 * rexp (-10.43329537 * 0 - 2.27965105 * 0 ^ 2) -/ positivity
  refine abs_le.2 ⟨?_, by linarith [pair_top (abs_nonneg r)]⟩
  --> ⊢ -(10.948 * (rep 0 + disp (0.25 / 2.963))) ≤ (fun r => pair |r|) r
  rcases le_total |r| 0.25 with h | h
  --> h : |r| ≤ 0.25
  · linarith [pair_small (abs_nonneg r) h]
  --> h : 0.25 ≤ |r|
  · have : disp (|r|/2.963) ≤ disp (0.25/2.963) := by unfold disp; /-> ⊢ 1.36745214 / (|r| / 2.963) ^ 6 + 0.42123807 / (|r| / 2.963) ^ 8 + 0.17473318 / (|r| / 2.963) ^ 10 ≤ 1.36745214 / (0.25 / 2.963) ^ 6 + 0.42123807 / (0.25 / 2.963) ^ 8 + 0.17473318 / (0.25 / 2.963) ^ 10 -/ gcongr
    linarith [pair_disp |r|]
lemma pot_bdd {N} : Bdd (potential (N := N)) := .sum _ fun i => .sum _ fun j => by simpa using pair_bdd.dist i j

def uf (r : ℝ) : ℝ := pair r / 2 - es 0 (r^2) - cost r
lemma R_bd (F : Facts) : 2.5 ≤ R ∧ R ≤ 11.5 := by
  obtain ⟨a, b, -⟩ := F.2.1; rify at a b; unfold R; /-> a : 10 ≤ ↑K;  b : ↑K ≤ 100  ⊢ 2.5 ≤ 1.5 + ↑K / 10 ∧ 1.5 + ↑K / 10 ≤ 11.5 -/ constructor <;> linarith
lemma uf_near (F : Facts) {r : ℝ} (h : 1.5 ≤ r) (k : r < R) : wf r + df r ≤ uf r := by
  obtain ⟨x0, x1⟩ := abs_le.1 (loc_le h)
  --> x0 : -5e-2 ≤ loc r;  x1 : loc r ≤ 5e-2
  obtain ⟨i, hi, y, y0, y1, e⟩ := cover' (s := 40000) (d := 1/400000) (by omega) (by norm_num) x0 (by push_cast; /-> ⊢ loc r ≤ -5e-2 + 40000 * (1 / 400000) -/ linarith)
  --> i : ℕ;  hi : i < 40000;  y : ℝ;  y0 : 0 ≤ y;  y1 : y ≤ 1;  e : loc r = -5e-2 + (↑i + y) * (1 / 400000)
  have t := F.2.2.2.1.1 _ ((cel_lt h).2 k) i hi
  --> t : 0 ≤ two (cel r) (↑i / 400000 - 5e-2) (1 / 400000)
  rify at hi
  --> hi : ↑i < 40000
  obtain ⟨x, hx, a, b, c⟩ : ∃ x : ℝ, i / 400000 - 0.05 = x ∧ -0.05 ≤ x ∧ x ≤ loc r ∧ loc r ≤ x + 1/400000 :=
    ⟨_, rfl, by linarith [i.cast_nonneg (α := ℝ)], by linarith, by linarith⟩
  rw [hx, two] at t
  --> t : 0 ≤ (vlo (cen (cel r) + x) (cen (cel r) + x + 1 / 400000) / 2 - pup 0 (cen (cel r) + x) (cen (cel r) + x + 1 / 400000) - if cel r < 2 then cim (cen (cel r) + x) else 0) - max ((∑ e ∈ range 5, (wp (cel r) e * x ^ e + |wp (cel r) e| * (1 / 400000 * ↑e * 5e-2 ^ (e - 1)))) / (cen (cel r) + x)) ((∑ e ∈ range 5, (wp (cel r) e * x ^ e + |wp (cel r) e| * (1 / 400000 * ↑e * 5e-2 ^ (e - 1)))) / (cen (cel r) + x + 1 / 400000))
  clear e hx hi y0 y1
  have cl := cel_loc r; have := cen_ge (cel r); have := (R_bd F).2
  --> cl : cen (cel r) + loc r = r;  this✝ : 1.55 ≤ cen (cel r);  this : R ≤ 11.5
  have p0 : 0 < cen (cel r) + x := by linarith
  have p1 : cen (cel r) + x ≤ r := by linarith
  have p2 : r ≤ cen (cel r) + x + 1/400000 := by linarith
  have r0 : 0 < r := by linarith
  have e : wf r + df r = (∑ e ∈ range 5, wp (cel r) e * loc r ^ e) / r := by
    rw [wf, if_pos k, df, bd_Pd h k, bs_Pz h k]
    --> ⊢ ∑ e ∈ range 4, wc (cel r) e * loc r ^ e + (dot f) (∑ e ∈ range 5, (loc r ^ e * (1 / r)) • Pd (cel r) e + ∑ e ∈ range 5, (loc r ^ e * (1 / r)) • Pz (cel r) e) = …
    simp only [wp, mul_add, sum_add_distrib, ← dot_eq]
    --> ⊢ … = (∑ x ∈ range 5, (((if x < 4 then cen (cel r) * wc (cel r) x else 0) + if x = 0 then 0 else wc (cel r) (x - 1)) + ((dot f) (Pd (cel r) x) + (dot f) (Pz (cel r) x))) * loc r ^ x) / r
    simp [sum_range_succ, loc]; field_simp; ring
  have l : ∑ e ∈ range 5, wp (cel r) e * loc r ^ e ≤ ∑ e ∈ range 5, (wp (cel r) e * x ^ e + |wp (cel r) e| * (1/400000 * e * 0.05^(e-1))) := by
    refine sum_le_sum fun e _ => ?_
    --> e : ℕ;  x✝ : e ∈ range 5
    --> ⊢ wp (cel r) e * loc r ^ e ≤ wp (cel r) e * x ^ e + |wp (cel r) e| * (1 / 400000 * ↑e * 5e-2 ^ (e - 1))
    rw [← sub_le_iff_le_add', ← mul_sub]
    --> ⊢ wp (cel r) e * (loc r ^ e - x ^ e) ≤ |wp (cel r) e| * (1 / 400000 * ↑e * 5e-2 ^ (e - 1))
    refine (le_abs_self _).trans ?_
    --> ⊢ |wp (cel r) e * (loc r ^ e - x ^ e)| ≤ |wp (cel r) e| * (1 / 400000 * ↑e * 5e-2 ^ (e - 1))
    grw [abs_mul, abs_pow_sub_pow_le]
    --> ⊢ |wp (cel r) e| * (|loc r - x| * ↑e * max |loc r| |x| ^ (e - 1)) ≤ …
    gcongr
    --> ⊢ |loc r - x| ≤ 1 / 400000
    · exact abs_le.2 ⟨by linarith, by linarith⟩
    --> ⊢ max |loc r| |x| ≤ 5e-2
    · exact max_le (loc_le h) (abs_le.2 ⟨a, by linarith⟩)
  generalize ∑ e ∈ range 5, (wp (cel r) e * x ^ e + _) = W at t l
  --> W : ℝ;  t : 0 ≤ … - max (W / (cen (cel r) + x)) (W / (cen (cel r) + x + 1 / 400000))
  --> l : ∑ e ∈ range 5, wp (cel r) e * loc r ^ e ≤ W
  have m : wf r + df r ≤ max (W / (cen (cel r) + x)) (W / (cen (cel r) + x + 1/400000)) := by
    grw [e, l]
    --> ⊢ W / r ≤ max (W / (cen (cel r) + x)) (W / (cen (cel r) + x + 1 / 400000))
    rcases le_total 0 W with w | w
    --> w : 0 ≤ W
    · exact le_max_of_le_left (by gcongr)
    --> w : W ≤ 0
    · exact le_max_of_le_right ((div_le_div_iff₀ r0 (by linarith)).2 (mul_le_mul_of_nonpos_left p2 w))
  have co : cost r ≤ if cel r < 2 then cim (cen (cel r) + x) else 0 := by
    split_ifs with o <;> rw [cel_lt h] at o <;> push_cast at o
    --> o : r < 1.5 + 2 / 10  ⊢ cost r ≤ cim (cen (cel r) + x)
    · grw [cost_anti p1]; /-> ⊢ cost (cen (cel r) + x) ≤ cim (cen (cel r) + x) -/ rw [cost, if_pos (by linarith), max_eq_left (by linarith)]
    --> o : ¬r < 1.5 + 2 / 10  ⊢ cost r ≤ 0
    · rw [cost, if_neg (by linarith)]
  unfold uf
  --> ⊢ wf r + df r ≤ pair r / 2 - es 0 (r ^ 2) - cost r
  linarith only [t, m, co, vlo_le p0 p1 p2, pup_le (ea0 F) (by linarith) p0.le p1 p2]

def tail (J : ℕ) (r : ℝ) : ℝ := ∑ j ∈ range (J+1), 0.0000004 / 64^j * exp (-(r^2 / (10000 * 4^j)))
lemma tail_ge {J j} (h : j < J+1) (r) : 0.0000004 / 64^j * exp (-(r^2 / (10000 * 4^j))) ≤ tail J r :=
  single_le_sum (f := fun j : ℕ => 0.0000004 / 64^j * exp (-(r^2 / (10000 * 4^j)))) (fun _ _ => by positivity) (mem_range.2 h)
lemma tail_nn (J r) : 0 ≤ tail J r := by unfold tail; /-> ⊢ 0 ≤ ∑ j ∈ range (J + 1), 4e-7 / 64 ^ j * rexp (-(r ^ 2 / (10000 * 4 ^ j))) -/ positivity
lemma uf_far (F : Facts) {J} {r : ℝ} (h : R ≤ r) (k : r < 200 * 2^J) : 0 ≤ uf r + tail J r := by
  obtain ⟨R0, R1⟩ := R_bd F
  --> R0 : 2.5 ≤ R;  R1 : R ≤ 11.5
  have r0 : 0 < r := by linarith
  have t0 := tail_ge J.succ_pos r
  --> t0 : 4e-7 / 64 ^ 0 * rexp (-(r ^ 2 / (10000 * 4 ^ 0))) ≤ tail J r
  simp only [pow_zero, div_one, mul_one] at t0
  --> t0 : 4e-7 * rexp (-(r ^ 2 / 10000)) ≤ tail J r
  rw [uf, cost, if_neg (by linarith)]
  --> ⊢ 0 ≤ pair r / 2 - es 0 (r ^ 2) - 0 + tail J r
  rcases lt_or_ge r 200 with l | l
  --> l : r < 200
  · obtain ⟨i, hi, a, b⟩ := cover rf 1500000 (x := r) (by simpa [rf]) (by unfold rf; push_cast; /-> ⊢ r < R + (1500000 / 100000) ^ 2 -/ linarith)
    --> i : ℕ;  hi : i < 1500000;  a : rf i ≤ r;  b : r < rf (i + 1)
    have t := F.2.2.2.1.2.1 i hi
    --> t : 0 ≤ vlo (rf i) (rf (i + 1)) / 2 - pup 0 (rf i) (rf (i + 1)) + 4e-7 * rexp (-(rf (i + 1) ^ 2 / 10000))
    rify at hi
    --> hi : ↑i < 1500000
    have p : 0 < rf i := by unfold rf; /-> ⊢ 0 < R + (↑i / 100000) ^ 2 -/ positivity
    have d : rf (i+1) ≤ rf i + 0.001 := by unfold rf; push_cast; /-> ⊢ R + ((↑i + 1) / 100000) ^ 2 ≤ R + (↑i / 100000) ^ 2 + 1e-3 -/ linarith
    have : exp (-(rf (i+1)^2/10000)) ≤ exp (-(r^2/10000)) := by gcongr
    linarith [vlo_le p a b.le, pup_le (ea0 F) (by nlinarith only [p, a, b, d, l]) p.le a b.le]
  --> l : 200 ≤ r
  obtain ⟨j, hj, a, b⟩ := cover (200 * 2^·) J (by simpa) k
  --> j : ℕ;  hj : j < J;  a : 200 * 2 ^ j ≤ r;  b : r < 200 * 2 ^ (j + 1)
  have t1 := tail_ge (Nat.succ_lt_succ hj) r
  --> t1 : 4e-7 / 64 ^ j.succ * rexp (-(r ^ 2 / (10000 * 4 ^ j.succ))) ≤ tail J r
  have p : es 0 (r^2) ≤ 0.0000001 * exp (-(r^2/10000)) := by
    refine le_trans ?_ (mul_le_mul_of_nonneg_right F.1.2.2.2.2.2.2.2.2 (exp_nonneg _))
    --> ⊢ es 0 (r ^ 2) ≤ (∑ k ∈ range (gn 0), if gs 0 k = 10000 then gc 0 k else max (gc 0 k) 0 * rexp (-((1 / gs 0 k - 1 / 10000) * 40000))) * rexp (-(r ^ 2 / 10000))
    rw [sum_mul]; refine sum_le_sum fun k hk => ?_
    --> k : ℕ;  hk : k ∈ range (gn 0)
    --> ⊢ ec 0 k * rexp (-(ea 0 k * r ^ 2)) ≤ (if gs 0 k = 10000 then gc 0 k else …) * rexp (-(r ^ 2 / 10000))
    obtain ⟨u, v⟩ := F.1.2.2.2.2.1 k (mem_range.1 hk)
    --> u : 1 ≤ gs 0 k;  v : gs 0 k ≤ 10000
    change gc 0 k * exp (-(1 / gs 0 k * r^2)) ≤ _
    --> ⊢ gc 0 k * rexp (-(1 / gs 0 k * r ^ 2)) ≤ …
    split_ifs with e
    --> e : gs 0 k = 10000  ⊢ gc 0 k * rexp (-(1 / gs 0 k * r ^ 2)) ≤ gc 0 k * rexp (-(r ^ 2 / 10000))
    · rw [e, one_div_mul_eq_div]
    --> e : ¬gs 0 k = 10000  ⊢ … ≤ … * rexp (-(r ^ 2 / 10000))
    · rw [mul_assoc, ← exp_add]
      --> ⊢ … ≤ max (gc 0 k) 0 * rexp (-((1 / gs 0 k - 1 / 10000) * 40000) + -(r ^ 2 / 10000))
      refine mul_le_mul (le_max_left _ _) (exp_le_exp.2 ?_) (exp_nonneg _) (le_max_right _ _)
      --> ⊢ -(1 / gs 0 k * r ^ 2) ≤ -((1 / gs 0 k - 1 / 10000) * 40000) + -(r ^ 2 / 10000)
      nlinarith only [one_div_le_one_div_of_le (by linarith) v, show 40000 ≤ r^2 by nlinarith only [l]]
  have d : disp (r/2.963) ≤ 1.45 / (r/2.963)^6 := by
    have : 3 ≤ r/2.963 := by linear_combination l/2.963
    generalize r/2.963 = x at this
    --> x : ℝ;  this : 3 ≤ x  ⊢ disp x ≤ 1.45 / x ^ 6
    have u : 9 ≤ x^2 := by nlinarith only [this]
    unfold disp; field_simp; /-> ⊢ x ^ 2 * (1.36745214 * x ^ 2 + 0.42123807) + 0.17473318 ≤ x ^ 4 * 1.45 -/ nlinarith only [u]
  have e4 : (4:ℝ)^j = (2^j)^2 := by rw [pow_right_comm]; /-> ⊢ 4 ^ j = (2 ^ 2) ^ j -/ norm_num
  have e64 : (64:ℝ)^j = (2^j)^6 := by rw [pow_right_comm]; /-> ⊢ 64 ^ j = (2 ^ 6) ^ j -/ norm_num
  simp only [pow_succ _ j, e4, e64] at t1 a b
  --> t1 : 4e-7 / ((2 ^ j) ^ 6 * 64) * rexp (-(r ^ 2 / (10000 * ((2 ^ j) ^ 2 * 4)))) ≤ tail J r
  --> b : r < 200 * (2 ^ j * 2)
  have y0 : (0:ℝ) < 2^j := by positivity
  generalize (2:ℝ)^j = y at *
  --> y : ℝ;  a : 200 * y ≤ r;  e4 : 4 ^ j = y ^ 2;  e64 : 64 ^ j = y ^ 6
  --> t1 : 4e-7 / (y ^ 6 * 64) * rexp (-(r ^ 2 / (10000 * (y ^ 2 * 4)))) ≤ tail J r;  b : r < 200 * (y * 2)
  --> y0 : 0 < y
  have x : 1/55 ≤ exp (-(r^2 / (10000 * (y^2*4)))) := by
    rw [exp_neg, one_div]; gcongr
    --> ⊢ rexp (r ^ 2 / (10000 * (y ^ 2 * 4))) ≤ 55
    calc _ ≤ exp ((4:ℕ) * 1) := exp_le_exp.2 (by rw [div_le_iff₀ (by positivity)]; push_cast; /-> ⊢ r ^ 2 ≤ 4 * 1 * (10000 * (y ^ 2 * 4)) -/ nlinarith only [b, r0])
      _ ≤ _ := by grw [exp_nat_mul, exp_one_lt_d9]; /-> ⊢ 2.7182818286 ^ 4 ≤ 55 -/ norm_num
  grw [← x] at t1
  --> t1 : 4e-7 / (y ^ 6 * 64) * (1 / 55) ≤ tail J r
  have d : disp (r/2.963) ≤ 1.45 / (200*y/2.963)^6 := d.trans (by gcongr)
  have : 0 ≤ 1/y^6 := by positivity
  have u : 1.45 / (200*y/2.963)^6 = 1.45 * (2.963/200)^6 * (1/y^6) := by field_simp
  have v : 0.0000004 / (y^6*64) = 0.0000004 / 64 * (1/y^6) := by field_simp
  linarith only [t0, t1, p, d, this, u, v, pair_disp r]

def Wf (r : ℝ) : ℝ := ∑ k ∈ range 60, Ww k * if r ≤ Wa k then 1 else 0
def clo (r : ℝ) : ℝ := if r < 1.7 then C1 else 0
lemma C1_nn (F : Facts) : 0 ≤ C1 := by
  obtain ⟨w, a, -, -, c, -⟩ := F.2.2.2.1.2.2.2
  --> w : ∀ k < 60, 0 ≤ Ww k ∧ 0 ≤ Wa k;  a : 0 ≤ AA
  --> c : 11 * AA + 2 * ∑ k ∈ range 60, Ww k * cnt (Wa k) + |E0| ≤ C1
  have : 0 ≤ ∑ k ∈ range 60, Ww k * cnt (Wa k) := sum_nonneg fun k hk => mul_nonneg (w k (mem_range.1 hk)).1 (sq_nonneg _)
  linarith [abs_nonneg E0]
lemma clo_nn (F : Facts) (r) : 0 ≤ clo r := by have := C1_nn F; unfold clo; /-> this : 0 ≤ C1  ⊢ 0 ≤ if r < 1.7 then C1 else 0 -/ positivity
lemma uf_bad (F : Facts) {J} {r : ℝ} (h : 0 ≤ r) (k : r < 200 * 2^J) :
    clo r - Wf r ≤ uf r + tail J r ∧ clo r - AA * (exp (-(r^2/12)) - 12 * exp (-(r^2/1))) ≤ uf r + tail J r := by
  obtain ⟨R0, R1⟩ := R_bd F
  --> R0 : 2.5 ≤ R;  R1 : R ≤ 11.5
  obtain ⟨t, w, a0, a1, c1, -, p⟩ := F.2.2.2.1.2.2
  --> t : ∀ i < 49152, R < rb i - 1e-5 ∨ (0 ≤ ulo (rb i) (rb (i + 1)) + ∑ k ∈ range 60, if rb (i + 1) ≤ Wa k then Ww k else 0) ∧ 0 ≤ ulo (rb i) (rb (i + 1)) + AA * (rexp (-(rb (i + 1) ^ 2 / 12)) - 12 * rexp (-(rb i ^ 2 / 1)))
  --> w : ∀ k < 60, 0 ≤ Ww k ∧ 0 ≤ Wa k;  a0 : 0 ≤ AA;  a1 : AA ≤ 30;  c1 : C1 ≤ 1200
  --> p : eup 0 0 (1 / 16) ≤ 1000
  have w0 : 0 ≤ Wf r := sum_nonneg fun k hk => mul_nonneg (w k (mem_range.1 hk)).1 (by positivity)
  have t0 := tail_nn J r
  --> t0 : 0 ≤ tail J r
  rcases le_total R r with l | l
  --> l : R ≤ r
  · have := uf_far F l k
    --> this : 0 ≤ uf r + tail J r
    have e : 12 * exp (-(r^2/1)) ≤ exp (-(r^2/12)) := by
      have : 12 ≤ exp 5 := by linarith [quadratic_le_exp_of_nonneg (x := 5) (by norm_num)]
      refine (mul_le_mul_of_nonneg_right this (exp_nonneg _)).trans ?_
      --> ⊢ rexp 5 * rexp (-(r ^ 2 / 1)) ≤ rexp (-(r ^ 2 / 12))
      rw [← exp_add, exp_le_exp]; /-> ⊢ 5 + -(r ^ 2 / 1) ≤ -(r ^ 2 / 12) -/ nlinarith only [l, R0]
    rw [clo, if_neg (by linarith)]
    --> ⊢ 0 - Wf r ≤ uf r + tail J r ∧ 0 - AA * (rexp (-(r ^ 2 / 12)) - 12 * rexp (-(r ^ 2 / 1))) ≤ uf r + tail J r
    constructor <;> linarith [mul_le_mul_of_nonneg_left e a0]
  --> l : r ≤ R
  rcases le_total r 0.25 with s | s
  --> s : r ≤ 0.25
  · have := pair_small h s
    --> this : 10000 ≤ pair r
    have := es_le (d := 1/16) (ea0 F) (by norm_num) (sq_nonneg r) (by nlinarith only [h, s])
    --> this : es 0 (r ^ 2) ≤ eup 0 0 (1 / 16)
    have : AA * exp (-(r^2/1)) ≤ AA := mul_le_of_le_one_right a0 (by simp [sq_nonneg])
    have : 0 ≤ AA * exp (-(r^2/12)) := by positivity
    rw [clo, uf, cost, if_pos (by linarith), if_pos (by linarith), max_eq_right (by linarith), cim]
    --> ⊢ C1 - Wf r ≤ pair r / 2 - es 0 (r ^ 2) - 8.0418 * (2.4 + 56 * (1.7 - 1.5)) ^ 2 + tail J r ∧ C1 - … ≤ pair r / 2 - es 0 (r ^ 2) - 8.0418 * (2.4 + 56 * (1.7 - 1.5)) ^ 2 + tail J r
    constructor <;> linarith
  --> s : 0.25 ≤ r
  obtain ⟨i, hi, a, b⟩ := cover rb 49152 (x := r) (by simpa [rb]) (by unfold rb; push_cast; /-> ⊢ r < 0.25 + 49152 / 4096 -/ linarith)
  --> i : ℕ;  hi : i < 49152;  a : rb i ≤ r;  b : r < rb (i + 1)
  obtain ⟨u, v⟩ := (t i hi).resolve_left (by linarith)
  --> u : 0 ≤ ulo (rb i) (rb (i + 1)) + ∑ k ∈ range 60, if rb (i + 1) ≤ Wa k then Ww k else 0
  --> v : 0 ≤ ulo (rb i) (rb (i + 1)) + AA * (rexp (-(rb (i + 1) ^ 2 / 12)) - 12 * rexp (-(rb i ^ 2 / 1)))
  have p : 0 < rb i := by unfold rb; /-> ⊢ 0 < 0.25 + ↑i / 4096 -/ positivity
  have d : rb (i+1) = rb i + 1/4096 := by unfold rb; push_cast; /-> ⊢ 0.25 + (↑i + 1) / 4096 = 0.25 + ↑i / 4096 + 1 / 4096 -/ ring
  have m : ulo (rb i) (rb (i+1)) ≤ uf r - clo r := by
    have := vlo_le p a b.le; have := pup_le (ea0 F) (by rw [d]; linarith) p.le a b.le
    --> this✝ : vlo (rb i) (rb (i + 1)) ≤ pair r;  this : es 0 (r ^ 2) ≤ pup 0 (rb i) (rb (i + 1))
    have := C1_nn F; have := cost_anti a
    --> this✝ : 0 ≤ C1;  this : cost r ≤ cost (rb i)
    rw [cost.eq_1 (rb i)] at this
    --> this : cost r ≤ if rb i < 1.7 then cim (max (rb i) 1.5) else 0
    unfold ulo uf clo; /-> ⊢ (vlo (rb i) (rb (i + 1)) / 2 - pup 0 (rb i) (rb (i + 1)) - if rb i < 1.7 then cim (max (rb i) 1.5) + C1 else 0) ≤ pair r / 2 - es 0 (r ^ 2) - cost r - if r < 1.7 then C1 else 0 -/ split_ifs at this ⊢ <;> linarith
  constructor
  --> ⊢ clo r - Wf r ≤ uf r + tail J r
  · have : ∑ k ∈ range 60, (if rb (i+1) ≤ Wa k then Ww k else 0) ≤ Wf r := sum_le_sum fun k hk => by
      --> k : ℕ;  hk : k ∈ range 60
      --> ⊢ (if rb (i + 1) ≤ Wa k then Ww k else 0) ≤ Ww k * if r ≤ Wa k then 1 else 0
      have := (w k (mem_range.1 hk)).1; /-> this : 0 ≤ Ww k -/ split_ifs <;> linarith
    linarith
  --> ⊢ clo r - AA * (rexp (-(r ^ 2 / 12)) - 12 * rexp (-(r ^ 2 / 1))) ≤ uf r + tail J r
  · have : AA * (exp (-(rb (i+1)^2/12)) - 12 * exp (-(rb i^2/1))) ≤ AA * (exp (-(r^2/12)) - 12 * exp (-(r^2/1))) := by gcongr
    linarith

lemma hat_le (F : Facts) {t : ℝ} (h : 0 ≤ t) : ∑ k ∈ range (gn 0), fc k * exp (-(gs 0 k * t)) ≤ 0 := by
  obtain ⟨⟨n0, n1⟩, -, -, s0, s, -, a, b, -⟩ := F.1
  --> n0 : 0 < gn 0;  n1 : gn 1 = gn 0;  s0 : gs 0 0 = 1;  s : ∀ k < gn 0, 1 ≤ gs 0 k ∧ gs 0 k ≤ 10000
  --> a : ∀ i < 490000, eup 1 (tt i) (tt (i + 1) - tt i) ≤ 0
  --> b : fc 0 + ∑ k ∈ range (gn 0 - 1), |fc (k + 1)| * rexp (-((gs 0 (k + 1) - 1) * 24)) ≤ 0
  rcases lt_or_ge t 24 with l | l
  --> l : t < 24
  · obtain ⟨i, hi, u, v⟩ := cover tt 490000 (x := t) (by simpa [tt]) (by unfold tt; push_cast; /-> ⊢ t < (490000 / 100000) ^ 2 -/ linarith)
    --> i : ℕ;  hi : i < 490000;  u : tt i ≤ t;  v : t < tt (i + 1)
    rw [← n1] at s ⊢
    --> s : ∀ k < gn 1, 1 ≤ gs 0 k ∧ gs 0 k ≤ 10000  ⊢ ∑ k ∈ range (gn 1), fc k * rexp (-(gs 0 k * t)) ≤ 0
    refine (es_le (w := 1) (B := 1000 * 10) (fun k hk => ?_) ?_ u (by linarith)).trans (a i hi)
    --> k : ℕ;  hk : k < gn 1  ⊢ 0 ≤ ea 1 k ∧ ea 1 k ≤ 1000 * 10
    · obtain ⟨_, _⟩ := s k hk; rw [ea, if_pos rfl]; /-> left✝ : 1 ≤ gs 0 k;  right✝ : gs 0 k ≤ 10000  ⊢ 0 ≤ gs 0 k ∧ gs 0 k ≤ 1000 * 10 -/ constructor <;> linarith
    --> ⊢ 1000 * 10 * (tt (i + 1) - tt i) ≤ 1
    · have : (i:ℝ) < 490000 := by unfold tt at u; /-> u : (↑i / 100000) ^ 2 ≤ t -/ nlinarith
      unfold tt; push_cast; /-> ⊢ 1000 * 10 * (((↑i + 1) / 100000) ^ 2 - (↑i / 100000) ^ 2) ≤ 1 -/ linarith
  --> l : 24 ≤ t
  rw [← Nat.sub_add_cancel n0, sum_range_succ', add_comm]
  --> ⊢ fc 0 * rexp (-(gs 0 0 * t)) + ∑ k ∈ range (gn 0 - Nat.succ 0), fc (k + 1) * rexp (-(gs 0 (k + 1) * t)) ≤ 0
  refine le_trans ?_ (mul_nonpos_of_nonpos_of_nonneg b (exp_nonneg (-(gs 0 0 * t))))
  --> ⊢ … ≤ (fc 0 + ∑ k ∈ range (gn 0 - 1), |fc (k + 1)| * rexp (-((gs 0 (k + 1) - 1) * 24))) * rexp (-(gs 0 0 * t))
  rw [add_mul, sum_mul]
  --> ⊢ … ≤ fc 0 * rexp (-(gs 0 0 * t)) + ∑ i ∈ range (gn 0 - 1), |fc (i + 1)| * rexp (-((gs 0 (i + 1) - 1) * 24)) * rexp (-(gs 0 0 * t))
  refine add_le_add le_rfl (sum_le_sum fun k hk => ?_)
  --> k : ℕ;  hk : k ∈ range (gn 0 - Nat.succ 0)
  --> ⊢ … ≤ |fc (k + 1)| * rexp (-((gs 0 (k + 1) - 1) * 24)) * rexp (-(gs 0 0 * t))
  rw [mul_assoc, ← exp_add, s0]
  --> ⊢ fc (k + 1) * rexp (-(gs 0 (k + 1) * t)) ≤ |fc (k + 1)| * rexp (-((gs 0 (k + 1) - 1) * 24) + -(1 * t))
  exact mul_le_mul (le_abs_self _) (exp_le_exp.2 (by nlinarith only [l, (s (k+1) (by simp at hk; omega)).1])) (exp_nonneg _) (abs_nonneg _)

/-! ## Positive definite functions -/
section
variable {ι : Type} (S : Finset ι) (z : ι → ℂ)
def GS (s : ℝ) : ℝ := ∑ i ∈ S, ∑ j ∈ S, exp (-(‖z i - z j‖^2 / s))
lemma GS_rep {s : ℝ} (hs : 0 < s) : let g := fun v : ℂ => exp (-(s * ‖v‖^2)) * ∑ i ∈ S, ∑ j ∈ S, cos (2 * inner ℝ (z i - z j) v)
    Integrable g ∧ ∫ v, g v = π * (GS S z s / s) := by
  have k (w : ℂ) : Integrable (fun v : ℂ => exp (-(s * ‖v‖^2)) * cos (2 * inner ℝ w v)) ∧
      ∫ v : ℂ, exp (-(s * ‖v‖^2)) * cos (2 * inner ℝ w v) = π * (exp (-(‖w‖^2/s)) / s) := by
    have a := GaussianFourier.integrable_cexp_neg_mul_sq_norm_add (b := s) hs (2*Complex.I) w
    --> a : Integrable (fun v => Complex.exp (-↑s * ↑‖v‖ ^ 2 + 2 * Complex.I * ↑(inner ℝ w v))) volume
    have b := integral_re a
    --> b : ∫ (x : ℂ), RCLike.re (Complex.exp (-↑s * ↑‖x‖ ^ 2 + 2 * Complex.I * ↑(inner ℝ w x))) = RCLike.re (∫ (x : ℂ), Complex.exp (-↑s * ↑‖x‖ ^ 2 + 2 * Complex.I * ↑(inner ℝ w x)))
    rw [GaussianFourier.integral_cexp_neg_mul_sq_norm_add (b := s) hs] at b
    --> b : … = RCLike.re ((↑π / ↑s) ^ (↑(Module.finrank ℝ ℂ) / 2) * Complex.exp ((2 * Complex.I) ^ 2 * ↑‖w‖ ^ 2 / (4 * ↑s)))
    have e (x y : ℝ) : RCLike.re (Complex.exp (-(s:ℂ) * x^2 + 2*Complex.I*y)) = exp (-(s*x^2)) * cos (2*y) := by simp [Complex.exp_re, sq]
    have e2 : (2*Complex.I)^2 * ‖w‖^2 / (4*s) = (-(‖w‖^2/s) : ℝ) := by rw [mul_pow, Complex.I_sq]; push_cast; /-> ⊢ 2 ^ 2 * -1 * ↑‖w‖ ^ 2 / (4 * ↑s) = -(↑‖w‖ ^ 2 / ↑s) -/ ring
    simp only [e] at b
    --> b : ∫ (x : ℂ), rexp (-(s * ‖x‖ ^ 2)) * cos (2 * inner ℝ w x) = …
    refine ⟨by simpa only [e] using a.re, ?_⟩
    --> ⊢ ∫ (v : ℂ), rexp (-(s * ‖v‖ ^ 2)) * cos (2 * inner ℝ w v) = π * (rexp (-(‖w‖ ^ 2 / s)) / s)
    rw [b, e2, ← Complex.ofReal_exp]; simp [-Complex.ofReal_exp]; /-> ⊢ π / s * rexp (-(‖w‖ ^ 2 / s)) = π * (rexp (-(‖w‖ ^ 2 / s)) / s) -/ ring
  have l (i) := integrable_finset_sum S fun j _ => (k (z i - z j)).1
  --> l : ∀ (i : ι), Integrable (fun a => ∑ i_1 ∈ S, rexp (-(s * ‖a‖ ^ 2)) * cos (2 * inner ℝ (z i - z i_1) a)) volume
  simp only [mul_sum, GS, sum_div]
  --> ⊢ Integrable (fun v => ∑ x ∈ S, ∑ i ∈ S, rexp (-(s * ‖v‖ ^ 2)) * cos (2 * inner ℝ (z x - z i) v)) volume ∧ ∫ (v : ℂ), ∑ x ∈ S, ∑ i ∈ S, rexp (-(s * ‖v‖ ^ 2)) * cos (2 * inner ℝ (z x - z i) v) = ∑ x ∈ S, ∑ i ∈ S, π * (rexp (-(‖z x - z i‖ ^ 2 / s)) / s)
  exact ⟨integrable_finset_sum _ fun i _ => l i, (integral_finset_sum _ fun i _ => l i).trans (sum_congr rfl fun i _ =>
    (integral_finset_sum _ fun j _ => (k _).1).trans (sum_congr rfl fun j _ => (k _).2))⟩
lemma GS_neg (n : ℕ) (c s : ℕ → ℝ) (hs : ∀ k ∈ range n, 0 < s k) (h : ∀ t : ℝ, 0 ≤ t → ∑ k ∈ range n, c k * exp (-(s k * t)) ≤ 0) :
    ∑ k ∈ range n, c k * (GS S z (s k) / s k) ≤ 0 := by
  have a := integral_finset_sum _ fun k hk => (GS_rep S z (hs k hk)).1.const_mul (c k)
  --> a : ∫ (a : ℂ), ∑ i ∈ range n, c i * (rexp (-(s i * ‖a‖ ^ 2)) * ∑ i ∈ S, ∑ j ∈ S, cos (2 * inner ℝ (z i - z j) a)) = ∑ i ∈ range n, ∫ (a : ℂ), c i * (rexp (-(s i * ‖a‖ ^ 2)) * ∑ i ∈ S, ∑ j ∈ S, cos (2 * inner ℝ (z i - z j) a))
  refine nonpos_of_mul_nonpos_right (le_trans (le_of_eq (Eq.trans ?_ a.symm)) (integral_nonpos fun v => ?_)) pi_pos
  --> ⊢ π * … = ∑ i ∈ range n, ∫ (a : ℂ), c i * (rexp (-(s i * ‖a‖ ^ 2)) * ∑ i ∈ S, ∑ j ∈ S, cos (2 * inner ℝ (z i - z j) a))
  · rw [mul_sum]; /-> ⊢ ∑ i ∈ range n, π * (c i * (GS S z (s i) / s i)) = … -/ exact sum_congr rfl fun k hk => by rw [integral_const_mul, (GS_rep S z (hs k hk)).2]; /-> k : ℕ;  hk : k ∈ range n  ⊢ π * (c k * (GS S z (s k) / s k)) = c k * (π * (GS S z (s k) / s k)) -/ ring
  --> v : ℂ
  --> ⊢ ∑ i ∈ range n, c i * (rexp (-(s i * ‖v‖ ^ 2)) * ∑ i ∈ S, ∑ j ∈ S, cos (2 * inner ℝ (z i - z j) v)) ≤ 0 v
  · simp only [← mul_assoc, ← sum_mul]
    --> ⊢ (∑ i ∈ range n, c i * rexp (-(s i * ‖v‖ ^ 2))) * ∑ i ∈ S, ∑ j ∈ S, cos (2 * inner ℝ (z i - z j) v) ≤ 0 v
    refine mul_nonpos_of_nonpos_of_nonneg (h _ (sq_nonneg _)) ?_
    --> ⊢ 0 ≤ ∑ i ∈ S, ∑ j ∈ S, cos (2 * inner ℝ (z i - z j) v)
    simp only [inner_sub_left, mul_sub, cos_sub, sum_add_distrib, ← sum_mul_sum, ← sq]; /-> ⊢ 0 ≤ (∑ i ∈ S, cos (2 * inner ℝ (z i) v)) ^ 2 + (∑ i ∈ S, sin (2 * inner ℝ (z i) v)) ^ 2 -/ positivity
lemma GS_mono {s t : ℝ} (hs : 0 < s) (h : s ≤ t) : GS S z t / t ≤ GS S z s / s := by
  simpa [sum2] using GS_neg S z 2 (if · = 0 then 1 else -1) (if · = 0 then t else s) (fun _ _ => by split_ifs <;> linarith)
    fun x hx => by simp [sum2]; /-> x : ℝ;  hx : 0 ≤ x  ⊢ s * x ≤ t * x -/ gcongr
lemma GS_tail (F : Facts) (J) : (P0 - 0.005) * (GS S z 10000 / 10000) ≤ ∑ i ∈ S, ∑ j ∈ S, (es 0 (‖z i - z j‖^2) - tail J ‖z i - z j‖) := by
  obtain ⟨⟨n0, -⟩, s1, -, -, s, -⟩ := F.1
  --> n0 : 0 < gn 0;  s1 : gs 0 (gn 0 - 1) = 10000;  s : ∀ k < gn 0, 1 ≤ gs 0 k ∧ gs 0 k ≤ 10000
  have sp (k) (hk : k ∈ range (gn 0)) : 0 < gs 0 k := by linarith [(s k (mem_range.1 hk)).1]
  have a := GS_neg S z (gn 0) fc (gs 0) sp fun _ => hat_le F
  --> a : ∑ k ∈ range (gn 0), fc k * (GS S z (gs 0 k) / gs 0 k) ≤ 0
  simp only [fc, sub_mul, sum_sub_distrib] at a ⊢
  --> a : ∑ x ∈ range (gn 0), (if x + 1 = gn 0 then P0 else 0) * (GS S z (gs 0 x) / gs 0 x) - ∑ x ∈ range (gn 0), gc 0 x * gs 0 x * (GS S z (gs 0 x) / gs 0 x) ≤ 0
  --> ⊢ P0 * (GS S z 10000 / 10000) - 5e-3 * (GS S z 10000 / 10000) ≤ ∑ x ∈ S, ∑ x_1 ∈ S, es 0 (‖z x - z x_1‖ ^ 2) - ∑ x ∈ S, ∑ x_1 ∈ S, tail J ‖z x - z x_1‖
  rw [sum_eq_single_of_mem (gn 0 - 1) (by simpa) fun k _ _ => by rw [if_neg (by omega), zero_mul], if_pos (by omega), s1] at a
  --> a : P0 * (GS S z 10000 / 10000) - ∑ x ∈ range (gn 0), gc 0 x * gs 0 x * (GS S z (gs 0 x) / gs 0 x) ≤ 0
  have b : ∑ i ∈ S, ∑ j ∈ S, es 0 (‖z i - z j‖^2) = ∑ k ∈ range (gn 0), gc 0 k * gs 0 k * (GS S z (gs 0 k) / gs 0 k) := by
    unfold es; rw [sum_comm_cycle]
    --> ⊢ ∑ z_1 ∈ range (gn 0), ∑ x ∈ S, ∑ y ∈ S, ec 0 z_1 * rexp (-(ea 0 z_1 * ‖z x - z y‖ ^ 2)) = …
    refine sum_congr rfl fun k hk => ?_
    --> k : ℕ;  hk : k ∈ range (gn 0)
    --> ⊢ ∑ x ∈ S, ∑ y ∈ S, ec 0 k * rexp (-(ea 0 k * ‖z x - z y‖ ^ 2)) = gc 0 k * gs 0 k * (GS S z (gs 0 k) / gs 0 k)
    rw [mul_assoc, mul_div_cancel₀ _ (sp k hk).ne']; /-> ⊢ ∑ x ∈ S, ∑ y ∈ S, ec 0 k * rexp (-(ea 0 k * ‖z x - z y‖ ^ 2)) = gc 0 k * GS S z (gs 0 k) -/ simp [GS, ec, ea, mul_sum, inv_mul_eq_div]
  have c : ∑ i ∈ S, ∑ j ∈ S, tail J ‖z i - z j‖ ≤ (∑ j ∈ range (J+1), (1/16:ℝ)^j) * (0.004 * (GS S z 10000 / 10000)) := by
    unfold tail; rw [sum_comm_cycle, sum_mul]
    --> ⊢ ∑ z_1 ∈ range (J + 1), ∑ x ∈ S, ∑ y ∈ S, 4e-7 / 64 ^ z_1 * rexp (-(‖z x - z y‖ ^ 2 / (10000 * 4 ^ z_1))) ≤ ∑ i ∈ range (J + 1), (1 / 16) ^ i * (4e-3 * (GS S z 10000 / 10000))
    refine sum_le_sum fun j _ => ?_
    --> j : ℕ;  x✝ : j ∈ range (J + 1)
    --> ⊢ ∑ x ∈ S, ∑ y ∈ S, 4e-7 / 64 ^ j * rexp (-(‖z x - z y‖ ^ 2 / (10000 * 4 ^ j))) ≤ (1 / 16) ^ j * (4e-3 * (GS S z 10000 / 10000))
    simp only [← mul_sum]
    --> ⊢ 4e-7 / 64 ^ j * ∑ i ∈ S, ∑ i_1 ∈ S, rexp (-(‖z i - z i_1‖ ^ 2 / (10000 * 4 ^ j))) ≤ …
    have := (div_le_iff₀ (by positivity)).1 (GS_mono S z (s := 10000) (t := 10000*4^j) (by norm_num) (le_mul_of_one_le_right (by norm_num) (one_le_pow₀ (by norm_num))))
    --> this : GS S z (10000 * 4 ^ j) ≤ GS S z 10000 / 10000 * (10000 * 4 ^ j)
    refine (mul_le_mul_of_nonneg_left this (by positivity)).trans (le_of_eq ?_)
    --> ⊢ 4e-7 / 64 ^ j * (GS S z 10000 / 10000 * (10000 * 4 ^ j)) = (1 / 16) ^ j * (4e-3 * (GS S z 10000 / 10000))
    rw [show (1/16:ℝ) = 4/64 by norm_num, div_pow]; /-> ⊢ 4e-7 / 64 ^ j * (GS S z 10000 / 10000 * (10000 * 4 ^ j)) = 4 ^ j / 64 ^ j * (4e-3 * (GS S z 10000 / 10000)) -/ ring
  have d : ∑ j ∈ range (J+1), (1/16:ℝ)^j ≤ 16/15 := by
    linarith [geom_sum_mul (1/16:ℝ) (J+1), show 0 ≤ (1/16:ℝ)^(J+1) by positivity]
  have : 0 ≤ GS S z 10000 := by unfold GS; /-> ⊢ 0 ≤ ∑ i ∈ S, ∑ j ∈ S, rexp (-(‖z i - z j‖ ^ 2 / 10000)) -/ positivity
  linarith [mul_le_mul_of_nonneg_left d this]

lemma gauss_int {b : ℝ} (hb : 0 < b) : Integrable (fun v : ℂ => exp (-b*‖v‖^2)) ∧ ∫ v : ℂ, exp (-b*‖v‖^2) = π/b := by
  have : ∫ v : ℂ, exp (-b*‖v‖^2) = π/b := by rw [GaussianFourier.integral_rexp_neg_mul_sq_norm hb]; /-> ⊢ (π / b) ^ (↑(Module.finrank ℝ ℂ) / 2) = π / b -/ simp
  exact ⟨.of_integral_ne_zero (by rw [this]; positivity), this⟩
end
lemma GS_box : ∃ L : ℕ, ∀ (N : ℕ) (z : Fin N → ℂ) (a b c : ℝ), 0 ≤ a → 0 ≤ b → 0 ≤ c → (∀ i, (z i).re ∈ Set.Icc 0 a ∧ (z i).im ∈ Set.Icc 0 b) →
    2*c*(N * (0.999999 * (5000*π))) ≤ (a+2*L) * (b+2*L) * c^2 + GS univ z 10000 * (2500*π) := by
  let g (v : ℂ) := exp (-(1/5000)*‖v‖^2)
  obtain ⟨gi, ge⟩ : Integrable g ∧ ∫ v, g v = π/(1/5000) := gauss_int (b := 1/5000) (by norm_num)
  obtain ⟨L, hL⟩ := (((aecover_closedBall (μ := volume) (x := (0:ℂ)) tendsto_natCast_atTop_atTop).integral_tendsto_of_countably_generated gi).eventually_const_le
    (show 0.999999 * (5000*π) < _ by rw [ge]; linarith [pi_pos])).exists
  --> L : ℕ;  hL : 0.999999 * (5000 * π) ≤ ∫ (x : ℂ) in Metric.closedBall 0 ↑L, g x
  rw [← integral_indicator measurableSet_closedBall] at hL
  --> hL : 0.999999 * (5000 * π) ≤ ∫ (x : ℂ), (Metric.closedBall 0 ↑L).indicator g x
  refine ⟨L, fun N z a b c ha hb hc h => ?_⟩
  --> N : ℕ;  z : Fin N → ℂ;  a b c : ℝ;  ha : 0 ≤ a;  hb : 0 ≤ b;  hc : 0 ≤ c
  --> h : ∀ (i : Fin N), (z i).re ∈ Set.Icc 0 a ∧ (z i).im ∈ Set.Icc 0 b
  let B := Complex.measurableEquivRealProd ⁻¹' (Set.Icc (-L:ℝ) (a+L) ×ˢ Set.Icc (-L:ℝ) (b+L))
  have Bm : MeasurableSet B := MeasurableEquiv.measurable _ (measurableSet_Icc.prod measurableSet_Icc)
  have Bv : volume B = .ofReal ((a+2*L) * (b+2*L)) := by
    rw [Complex.volume_preserving_equiv_real_prod.measure_preimage_equiv, Measure.volume_eq_prod, Measure.prod_prod, volume_Icc, volume_Icc,
      ENNReal.ofReal_mul (by positivity)]; /-> ⊢ ENNReal.ofReal (a + ↑L - -↑L) * ENNReal.ofReal (b + ↑L - -↑L) = ENNReal.ofReal (a + 2 * ↑L) * ENNReal.ofReal (b + 2 * ↑L) -/ congr 2 <;> ring
  have i1 : Integrable (B.indicator fun _ => c^2) := (integrable_indicator_iff Bm).2 (integrableOn_const (by simp [Bv]))
  --> i1 : Integrable (B.indicator fun x => c ^ 2) volume
  have i2 (i) := (gi.indicator (measurableSet_closedBall (x := 0) (ε := L))).comp_sub_right (z i)
  --> i2 : ∀ (i : Fin N), Integrable (fun t => (Metric.closedBall 0 ↑L).indicator g (t - z i)) volume
  have e (u w v) : g (v-u) * g (v-w) = exp (-(‖u-w‖^2/10000)) * exp (-(1/2500)*‖v - (u+w)/2‖^2) := by
    simp only [g, ← exp_add, Complex.sq_norm, Complex.normSq_apply]; simp; /-> ⊢ -(5000⁻¹ * ((v.re - u.re) * (v.re - u.re) + (v.im - u.im) * (v.im - u.im))) + -(5000⁻¹ * ((v.re - w.re) * (v.re - w.re) + (v.im - w.im) * (v.im - w.im))) = -(((u.re - w.re) * (u.re - w.re) + (u.im - w.im) * (u.im - w.im)) / 10000) + -(2500⁻¹ * ((v.re - (u.re + w.re) / 2) * (v.re - (u.re + w.re) / 2) + (v.im - (u.im + w.im) / 2) * (v.im - (u.im + w.im) / 2))) -/ ring
  have g2 := gauss_int (b := 1/2500) (by norm_num)
  --> g2 : Integrable (fun v => rexp (-(1 / 2500) * ‖v‖ ^ 2)) volume ∧ ∫ (v : ℂ), rexp (-(1 / 2500) * ‖v‖ ^ 2) = π / (1 / 2500)
  have i3 (i j) : Integrable fun v => g (v - z i) * g (v - z j) := by simp only [e]; /-> ⊢ Integrable (fun v => rexp (-(‖z i - z j‖ ^ 2 / 10000)) * rexp (-(1 / 2500) * ‖v - (z i + z j) / 2‖ ^ 2)) volume -/ exact (g2.1.comp_sub_right _).const_mul _
  have i4 (i) := integrable_finset_sum univ fun j _ => i3 i j
  --> i4 : ∀ (i : Fin N), Integrable (fun a => ∑ i_1, g (a - z i) * g (a - z i_1)) volume
  have i5 := integrable_finset_sum univ fun i _ => i4 i
  --> i5 : Integrable (fun a => ∑ i, ∑ i_1, g (a - z i) * g (a - z i_1)) volume
  have k := integral_mono ((integrable_finset_sum univ fun i _ => i2 i).const_mul (2*c)) (i1.add i5) fun v => by
    --> v : ℂ
    --> ⊢ 2 * c * ∑ i, (Metric.closedBall 0 ↑L).indicator g (v - z i) ≤ ((B.indicator fun x => c ^ 2) + fun a => ∑ i, ∑ i_1, g (a - z i) * g (a - z i_1)) v
    simp only [Pi.add_apply, ← sum_mul_sum]
    --> ⊢ … ≤ B.indicator (fun x => c ^ 2) v + (∑ i, g (v - z i)) * ∑ i, g (v - z i)
    by_cases m : v ∈ B
    --> m : v ∈ B
    · have := sum_le_sum (s := univ) fun i _ => Set.indicator_le_self' (s := Metric.closedBall 0 L) (f := g) (fun _ _ => exp_nonneg _) (v - z i)
      --> this : ∑ i, (Metric.closedBall 0 ↑L).indicator g (v - z i) ≤ ∑ i, g (v - z i)
      rw [Set.indicator_of_mem m]
      --> ⊢ 2 * c * ∑ i, (Metric.closedBall 0 ↑L).indicator g (v - z i) ≤ c ^ 2 + (∑ i, g (v - z i)) * ∑ i, g (v - z i)
      linear_combination 2*c*this + sq_nonneg (c - ∑ i, g (v - z i))
    --> m : v ∉ B
    · rw [Set.indicator_of_notMem m, sum_eq_zero fun i _ => Set.indicator_of_notMem (fun k => m ?_) _]
      --> ⊢ 2 * c * 0 ≤ 0 + (∑ i, g (v - z i)) * ∑ i, g (v - z i)
      · simp [mul_self_nonneg]
      --> i : Fin N;  x✝ : i ∈ univ;  k : v - z i ∈ Metric.closedBall 0 ↑L  ⊢ v ∈ B
      rw [mem_closedBall_zero_iff] at k
      --> k : ‖v - z i‖ ≤ ↑L
      have u := abs_le.1 ((Complex.abs_re_le_norm _).trans k); have w := abs_le.1 ((Complex.abs_im_le_norm _).trans k)
      --> u : -↑L ≤ (v - z i).re ∧ (v - z i).re ≤ ↑L;  w : -↑L ≤ (v - z i).im ∧ (v - z i).im ≤ ↑L
      rw [Complex.sub_re] at u; rw [Complex.sub_im] at w
      --> u : -↑L ≤ v.re - (z i).re ∧ v.re - (z i).re ≤ ↑L;  w : -↑L ≤ v.im - (z i).im ∧ v.im - (z i).im ≤ ↑L
      obtain ⟨⟨_, _⟩, _, _⟩ := h i
      --> left✝¹ : 0 ≤ (z i).re;  right✝¹ : (z i).re ≤ a;  left✝ : 0 ≤ (z i).im;  right✝ : (z i).im ≤ b
      change (_ ≤ v.re ∧ v.re ≤ _) ∧ _ ≤ v.im ∧ v.im ≤ _
      --> ⊢ (-↑L ≤ v.re ∧ v.re ≤ a + ↑L) ∧ -↑L ≤ v.im ∧ v.im ≤ b + ↑L
      refine ⟨⟨?_, ?_⟩, ?_, ?_⟩ <;> linarith [u.1, u.2, w.1, w.2]
  --> k : ∫ (x : ℂ), 2 * c * ∑ i, (Metric.closedBall 0 ↑L).indicator g (x - z i) ≤ ∫ (x : ℂ), ((B.indicator fun x => c ^ 2) + fun a => ∑ i, ∑ i_1, g (a - z i) * g (a - z i_1)) x
  rw [integral_const_mul, integral_finset_sum _ fun i _ => i2 i, integral_add' i1 i5, integral_indicator_const _ Bm, measureReal_def, Bv,
    ENNReal.toReal_ofReal (by positivity), integral_finset_sum _ fun i _ => i4 i] at k
  --> k : 2 * c * ∑ i, ∫ (a : ℂ), (Metric.closedBall 0 ↑L).indicator g (a - z i) ≤ ((a + 2 * ↑L) * (b + 2 * ↑L)) • c ^ 2 + ∑ i, ∫ (a : ℂ), ∑ i_1, g (a - z i) * g (a - z i_1)
  have e2 (i) : ∫ v, ∑ j, g (v - z i) * g (v - z j) = ∑ j, exp (-(‖z i - z j‖^2/10000)) * (2500*π) := by
    rw [integral_finset_sum _ fun j _ => i3 i j]
    --> ⊢ ∑ i_1, ∫ (a : ℂ), g (a - z i) * g (a - z i_1) = ∑ j, rexp (-(‖z i - z j‖ ^ 2 / 10000)) * (2500 * π)
    simp only [e, integral_const_mul, integral_sub_right_eq_self (fun v : ℂ => exp (-(1/2500)*‖v‖^2)), g2.2]
    --> ⊢ ∑ x, rexp (-(‖z i - z x‖ ^ 2 / 10000)) * (π / (1 / 2500)) = …
    exact sum_congr rfl fun _ _ => by ring
  simp only [e2, ← sum_mul, integral_sub_right_eq_self, sum_const, card_univ, Fintype.card_fin, nsmul_eq_mul, smul_eq_mul] at k
  --> k : 2 * c * (↑N * ∫ (x : ℂ), (Metric.closedBall 0 ↑L).indicator g x) ≤ (a + 2 * ↑L) * (b + 2 * ↑L) * c ^ 2 + (∑ i, ∑ i_1, rexp (-(‖z i - z i_1‖ ^ 2 / 10000))) * (2500 * π)
  grw [hL]; /-> ⊢ 2 * c * (↑N * ∫ (x : ℂ), (Metric.closedBall 0 ↑L).indicator g x) ≤ … -/ exact k

/-! ## The lower bound -/
section
variable {N : ℕ}
lemma toC_norm (a b) : ‖toC a - toC b‖ = ‖a - b‖ := by rw [← map_sub, toC.norm_map]
lemma bad_pay (F : Facts) (S : Finset (Fin N)) (x : Cfg N) {J} (hJ : ∀ i j, ‖x i - x j‖ < 200 * 2^J)
    (hd : ∀ j ∈ S, ∀ k, k ≠ j → 1.5 ≤ ‖x j - x k‖) (hb : ∀ j ∈ Sᶜ, ∃ k, k ≠ j ∧ ‖x j - x k‖ < 1.7) :
    ∑ i ∈ Sᶜ, E0 + ∑ i ∈ S, ∑ j ∈ S.erase i, (wf ‖x i - x j‖ + df ‖x i - x j‖) ≤ ∑ i, ∑ j ∈ univ.erase i, (uf ‖x i - x j‖ + tail J ‖x i - x j‖) := by
  obtain ⟨w, a0, -, -, c, -⟩ := F.2.2.2.1.2.2.2
  --> w : ∀ k < 60, 0 ≤ Ww k ∧ 0 ≤ Wa k;  a0 : 0 ≤ AA
  --> c : 11 * AA + 2 * ∑ k ∈ range 60, Ww k * cnt (Wa k) + |E0| ≤ C1
  obtain ⟨u, hu⟩ : ∃ u : Fin N → Fin N → ℝ, ∀ i j, uf ‖x i - x j‖ + tail J ‖x i - x j‖ = u i j := ⟨_, fun _ _ => rfl⟩
  have b (i j) := uf_bad F (norm_nonneg _) (hJ i j)
  --> b : ∀ (i j : Fin N), clo ‖x i - x j‖ - Wf ‖x i - x j‖ ≤ uf ‖x i - x j‖ + tail J ‖x i - x j‖ ∧ clo ‖x i - x j‖ - AA * (rexp (-(‖x i - x j‖ ^ 2 / 12)) - 12 * rexp (-(‖x i - x j‖ ^ 2 / 1))) ≤ uf ‖x i - x j‖ + tail J ‖x i - x j‖
  simp only [hu] at b ⊢
  --> b : ∀ (i j : Fin N), clo ‖x i - x j‖ - Wf ‖x i - x j‖ ≤ u i j ∧ … ≤ u i j
  --> ⊢ … ≤ ∑ x, ∑ x_1 ∈ univ.erase x, u x x_1
  have sp {S : Finset (Fin N)} {i} (hi : i ∈ S) (g : Fin N → ℝ) : ∑ j ∈ univ.erase i, g j = ∑ j ∈ S.erase i, g j + ∑ j ∈ Sᶜ, g j := by
    rw [sum_erase_eq_sub hi, sum_erase_eq_sub (mem_univ i), ← sum_add_sum_compl S]; /-> ⊢ ∑ i ∈ S, g i + ∑ i ∈ Sᶜ, g i - g i = ∑ x ∈ S, g x - g i + ∑ j ∈ Sᶜ, g j -/ ring
  have W (j) : ∑ i ∈ S, Wf ‖x i - x j‖ ≤ ∑ k ∈ range 60, Ww k * cnt (Wa k) := by
    unfold Wf; rw [sum_comm]; refine sum_le_sum fun k hk => ?_
    --> k : ℕ;  hk : k ∈ range 60
    --> ⊢ (∑ x_1 ∈ S, Ww k * if ‖x x_1 - x j‖ ≤ Wa k then 1 else 0) ≤ Ww k * cnt (Wa k)
    obtain ⟨w0, w1⟩ := w k (mem_range.1 hk)
    --> w0 : 0 ≤ Ww k;  w1 : 0 ≤ Wa k
    rw [← mul_sum]; refine mul_le_mul_of_nonneg_left ?_ w0
    --> ⊢ (∑ i ∈ S, if ‖x i - x j‖ ≤ Wa k then 1 else 0) ≤ cnt (Wa k)
    simpa only [rel_norm, norm_sub_rev (x j)] using packing S (rel x j) (fun a _ b hb n => by rw [rel_sub, rel_norm]; exact hd b hb a n) w1
  have g (i) (hi : i ∈ S) : ∑ j ∈ S.erase i, (wf ‖x i - x j‖ + df ‖x i - x j‖) + ∑ j ∈ Sᶜ, -Wf ‖x i - x j‖ ≤ ∑ j ∈ univ.erase i, u i j := by
    rw [sp hi]
    --> ⊢ … ≤ ∑ j ∈ S.erase i, u i j + ∑ j ∈ Sᶜ, u i j
    refine add_le_add (sum_le_sum fun j hj => ?_) (sum_le_sum fun j _ => by linarith [(b i j).1, clo_nn F ‖x i - x j‖])
    --> j : Fin N;  hj : j ∈ S.erase i  ⊢ wf ‖x i - x j‖ + df ‖x i - x j‖ ≤ u i j
    rw [← hu]
    --> ⊢ wf ‖x i - x j‖ + df ‖x i - x j‖ ≤ uf ‖x i - x j‖ + tail J ‖x i - x j‖
    by_cases k : ‖x i - x j‖ < R
    --> k : ‖x i - x j‖ < R
    · exact (uf_near F (hd i hi j (ne_of_mem_erase hj)) k).trans (le_add_of_nonneg_right (tail_nn _ _))
    --> k : ¬‖x i - x j‖ < R
    · simpa [wf, df, bs, bd, k] using uf_far F (not_lt.1 k) (hJ i j)
  have k (i) (hi : i ∈ Sᶜ) : E0 + ∑ j ∈ S, Wf ‖x j - x i‖ - ∑ j ∈ Sᶜ, AA * (exp (-(‖x i - x j‖^2/12)) - 12 * exp (-(‖x i - x j‖^2/1))) ≤ ∑ j ∈ univ.erase i, u i j := by
    obtain ⟨j, n, l⟩ := hb i hi
    --> j : Fin N;  n : j ≠ i;  l : ‖x i - x j‖ < 1.7
    have a := single_le_sum (s := univ.erase i) (fun j _ => clo_nn F ‖x i - x j‖) (a := j) (by simpa)
    --> a : clo ‖x i - x j‖ ≤ ∑ x_1 ∈ univ.erase i, clo ‖x i - x x_1‖
    rw [clo, if_pos l] at a
    --> a : C1 ≤ ∑ x_1 ∈ univ.erase i, clo ‖x i - x x_1‖
    rw [sp hi, compl_compl] at a ⊢
    --> a : C1 ≤ ∑ j ∈ Sᶜ.erase i, clo ‖x i - x j‖ + ∑ j ∈ S, clo ‖x i - x j‖
    --> ⊢ … ≤ ∑ j ∈ Sᶜ.erase i, u i j + ∑ j ∈ S, u i j
    have b1 := sum_le_sum (s := S) fun j _ => (b i j).1
    --> b1 : ∑ i_1 ∈ S, (clo ‖x i - x i_1‖ - Wf ‖x i - x i_1‖) ≤ ∑ i_1 ∈ S, u i i_1
    have b2 := sum_le_sum (s := Sᶜ.erase i) fun j _ => (b i j).2
    --> b2 : ∑ i_1 ∈ Sᶜ.erase i, (clo ‖x i - x i_1‖ - AA * (rexp (-(‖x i - x i_1‖ ^ 2 / 12)) - 12 * rexp (-(‖x i - x i_1‖ ^ 2 / 1)))) ≤ ∑ i_1 ∈ Sᶜ.erase i, u i i_1
    rw [sum_sub_distrib] at b1 b2
    --> b1 : ∑ x_1 ∈ S, clo ‖x i - x x_1‖ - ∑ x_1 ∈ S, Wf ‖x i - x x_1‖ ≤ ∑ i_1 ∈ S, u i i_1
    --> b2 : ∑ x_1 ∈ Sᶜ.erase i, clo ‖x i - x x_1‖ - ∑ x_1 ∈ Sᶜ.erase i, AA * (rexp (-(‖x i - x x_1‖ ^ 2 / 12)) - 12 * rexp (-(‖x i - x x_1‖ ^ 2 / 1))) ≤ ∑ i_1 ∈ Sᶜ.erase i, u i i_1
    nth_rw 2 [sum_erase_eq_sub hi] at b2
    --> b2 : … - (∑ x_1 ∈ Sᶜ, … - AA * (rexp (-(‖x i - x i‖ ^ 2 / 12)) - 12 * rexp (-(‖x i - x i‖ ^ 2 / 1)))) ≤ ∑ i_1 ∈ Sᶜ.erase i, u i i_1
    have z (s : ℝ) : exp (-(‖x i - x i‖^2/s)) = 1 := by simp
    rw [z, z] at b2
    --> b2 : … - (… - AA * (1 - 12 * 1)) ≤ ∑ i_1 ∈ Sᶜ.erase i, u i i_1
    have := W i
    --> this : ∑ i_1 ∈ S, Wf ‖x i_1 - x i‖ ≤ ∑ k ∈ range 60, Ww k * cnt (Wa k)
    simp only [norm_sub_rev _ (x i)] at this ⊢
    --> this : ∑ x_1 ∈ S, Wf ‖x i - x x_1‖ ≤ ∑ k ∈ range 60, Ww k * cnt (Wa k)
    --> ⊢ E0 + ∑ x_1 ∈ S, Wf ‖x i - x x_1‖ - … ≤ …
    linarith [le_abs_self E0]
  have g := sum_le_sum g; have k := sum_le_sum k
  --> g : ∑ i ∈ S, (… + ∑ j ∈ Sᶜ, -Wf ‖x i - x j‖) ≤ ∑ i ∈ S, ∑ j ∈ univ.erase i, u i j
  --> k : ∑ i ∈ Sᶜ, (E0 + ∑ j ∈ S, Wf ‖x j - x i‖ - …) ≤ ∑ i ∈ Sᶜ, ∑ j ∈ univ.erase i, u i j
  rw [sum_add_distrib, sum_comm (t := Sᶜ)] at g
  --> g : ∑ x_1 ∈ S, ∑ j ∈ S.erase x_1, (wf ‖x x_1 - x j‖ + df ‖x x_1 - x j‖) + ∑ y ∈ Sᶜ, ∑ x_1 ∈ S, -Wf ‖x x_1 - x y‖ ≤ ∑ i ∈ S, ∑ j ∈ univ.erase i, u i j
  have m := mul_le_mul_of_nonneg_left (GS_mono Sᶜ (fun i => toC (x i)) one_pos (t := 12) (by norm_num)) a0
  --> m : AA * (GS Sᶜ (fun i => toC (x i)) 12 / 12) ≤ AA * (GS Sᶜ (fun i => toC (x i)) 1 / 1)
  simp only [GS, toC_norm, sum_neg_distrib] at m g
  --> m : AA * ((∑ x_1 ∈ Sᶜ, ∑ x_2 ∈ Sᶜ, rexp (-(‖x x_1 - x x_2‖ ^ 2 / 12))) / 12) ≤ AA * ((∑ x_1 ∈ Sᶜ, ∑ x_2 ∈ Sᶜ, rexp (-(‖x x_1 - x x_2‖ ^ 2 / 1))) / 1)
  --> g : … + -∑ x_1 ∈ Sᶜ, ∑ x_2 ∈ S, Wf ‖x x_2 - x x_1‖ ≤ ∑ i ∈ S, ∑ j ∈ univ.erase i, u i j
  simp only [sum_sub_distrib, sum_add_distrib, ← mul_sum] at k
  --> k : ∑ x ∈ Sᶜ, E0 + ∑ x_1 ∈ Sᶜ, ∑ j ∈ S, Wf ‖x j - x x_1‖ - AA * (∑ x_1 ∈ Sᶜ, ∑ x_2 ∈ Sᶜ, rexp (-(‖x x_1 - x x_2‖ ^ 2 / 12)) - 12 * ∑ i ∈ Sᶜ, ∑ i_1 ∈ Sᶜ, rexp (-(‖x i - x i_1‖ ^ 2 / 1))) ≤ ∑ i ∈ Sᶜ, ∑ j ∈ univ.erase i, u i j
  rw [← sum_add_sum_compl S]
  --> ⊢ … ≤ ∑ i ∈ S, ∑ x ∈ univ.erase i, u i x + ∑ i ∈ Sᶜ, ∑ x ∈ univ.erase i, u i x
  linarith

lemma half_sum (g : Fin N → Fin N → ℝ) : ∑ i, ∑ j ∈ Iio i, (g i j + g j i) = ∑ i, ∑ j ∈ univ.erase i, g i j := by
  simp only [sum_add_distrib]
  rw [sum_comm' (f := fun i j => g j i) (t' := univ) (s' := Ioi) (by simp), ← sum_add_distrib]
  refine sum_congr rfl fun i _ => ?_
  rw [← sum_union (disjoint_Ioi_Iio i).symm]; congr 1; ext j; simp

lemma lower_of (F : Facts) {ψ : Cfg N → ℝ} (t : Test ψ) {B : ℝ}
    (h : ∀ x, ψ x ≠ 0 → B ≤ N * (E0 - es 0 0) + (P0 - 0.005) * (GS univ (fun i => toC (x i)) 10000 / 10000)) :
    B * ∫ x, ψ x ^ 2 ≤ energy potential ψ := by
  classical
  have b : Bdd fun x : Cfg N => potential x - B := pot_bdd.sub ⟨measurable_const, _, fun _ => le_rfl⟩
  suffices k : 0 ≤ energy (fun x => potential x - B) ψ by
    --> k : 0 ≤ energy (fun x => potential x - B) ψ
    simp only [energy, sub_mul] at k ⊢
    --> k : 0 ≤ kinetic ψ + ∫ (x : Fin N → Space), potential x * ψ x ^ 2 - B * ψ x ^ 2
    --> ⊢ B * ∫ (x : Cfg N), ψ x ^ 2 ≤ kinetic ψ + ∫ (x : Fin N → Space), potential x * ψ x ^ 2
    rw [integral_sub (t.iU pot_bdd) (t.isq.const_mul _), integral_const_mul] at k; /-> k : 0 ≤ kinetic ψ + ((∫ (a : Cfg N), potential a * ψ a ^ 2) - B * ∫ (a : Cfg N), ψ a ^ 2) -/ linarith
  refine ims (ι := (_ : Fin N) × Fin N) (fun e x => alp ‖rel x e.1 e.2‖) (fun e x => 2 * cost ‖x e.1 - x e.2‖) (fun _ => alp_c1 _ _)
    (fun _ => cost_bdd.dist _ _) (fun _ => alp_gsq _ _) (univ.sigma Iio) t b fun φ tφ s p => ?_
  --> φ : Cfg N → ℝ;  tφ : Test φ;  s : ∀ (x : Cfg N), φ x ≠ 0 → ψ x ≠ 0
  --> p : ∀ e ∈ univ.sigma Iio, (∀ (x : Cfg N), φ x ≠ 0 → cos (alp ‖rel x e.fst e.snd‖) ≠ 0) ∨ ∀ (x : Cfg N), φ x ≠ 0 → sin (alp ‖rel x e.fst e.snd‖) ≠ 0
  --> ⊢ 0 ≤ energy (fun x => potential x - B - ∑ e ∈ univ.sigma Iio, 2 * cost ‖x e.fst - x e.snd‖) φ
  have o (i j) (n : j ≠ i) : (∀ x, φ x ≠ 0 → 1.5 ≤ ‖x i - x j‖) ∨ ∀ x, φ x ≠ 0 → ‖x i - x j‖ < 1.7 := by
    wlog l : j < i generalizing i j
    --> this : ∀ (i j : Fin N), j ≠ i → j < i → (∀ (x : Cfg N), φ x ≠ 0 → 1.5 ≤ ‖x i - x j‖) ∨ ∀ (x : Cfg N), φ x ≠ 0 → ‖x i - x j‖ < 1.7
    --> l : ¬j < i
    · have := this j i n.symm (by omega)
      --> this : (∀ (x : Cfg N), φ x ≠ 0 → 1.5 ≤ ‖x j - x i‖) ∨ ∀ (x : Cfg N), φ x ≠ 0 → ‖x j - x i‖ < 1.7
      exact this.imp (fun h x k => by rw [norm_sub_rev]; exact h x k) (fun h x k => by rw [norm_sub_rev]; /-> h : ∀ (x : Cfg N), φ x ≠ 0 → ‖x j - x i‖ < 1.7;  x : Cfg N;  k : φ x ≠ 0  ⊢ ‖x j - x i‖ < 1.7 -/ exact h x k)
    --> l : j < i
    have := p ⟨i, j⟩ (by simpa)
    --> this : (∀ (x : Cfg N), φ x ≠ 0 → cos (alp ‖rel x ⟨i, j⟩.fst ⟨i, j⟩.snd‖) ≠ 0) ∨ ∀ (x : Cfg N), φ x ≠ 0 → sin (alp ‖rel x ⟨i, j⟩.fst ⟨i, j⟩.snd‖) ≠ 0
    simp only [rel_norm] at this
    --> this : (∀ (x : Cfg N), φ x ≠ 0 → cos (alp ‖x i - x j‖) ≠ 0) ∨ ∀ (x : Cfg N), φ x ≠ 0 → sin (alp ‖x i - x j‖) ≠ 0
    exact this.imp (fun h x k => le_of_not_ge fun l => h x k (by simp [alp_lo l])) (fun h x k => lt_of_not_ge fun l => h x k (by simp [alp_hi l]))
  obtain ⟨S, hS⟩ : ∃ S : Finset (Fin N), ∀ i, i ∈ S ↔ ∀ j, j ≠ i → ∀ x, φ x ≠ 0 → 1.5 ≤ ‖x i - x j‖ := ⟨_, mem_filter_univ⟩
  refine stein tφ (b.sub (.sum _ fun _ => cost_bdd.dist _ _)) S (fun i k => cpt k ∘ FF (S.erase i) i) (fun i k => (cpt k).contDiff.comp (FF_c1 _ _)) fun x hx => ?_
  --> x : Cfg N;  hx : φ x ≠ 0
  --> ⊢ 0 ≤ ∑ i ∈ S, ∑ k, gain (⇑(cpt k) ∘ FF (S.erase i) i) (ee i k) x + (potential x - B - …)
  have hd := fun j hj k n => (hS j).1 hj k n x hx
  --> hd : ∀ j ∈ S, ∀ (k : Fin N), k ≠ j → 1.5 ≤ ‖x j - x k‖
  obtain ⟨J, hJ⟩ := pow_unbounded_of_one_lt ‖x‖ (one_lt_two (α := ℝ))
  --> J : ℕ;  hJ : ‖x‖ < 2 ^ J
  have a1 := good_gain F S x hd
  --> a1 : ∑ i ∈ S, E0 ≤ ∑ i ∈ S, ∑ k, gain (⇑(cpt k) ∘ FF (S.erase i) i) (ee i k) x + ∑ i ∈ S, ∑ j ∈ S.erase i, (wf ‖x i - x j‖ + df ‖x i - x j‖)
  have a2 := bad_pay F S x (J := J) (fun i j => by linarith [norm_sub_le (x i) (x j), norm_le_pi_norm x i, norm_le_pi_norm x j, norm_nonneg x]) hd
    fun j hj => by_contra fun c => mem_compl.1 hj ((hS j).2 fun k n => (o j k n).resolve_right fun l => c ⟨k, n, l x hx⟩)
  --> a2 : ∑ i ∈ Sᶜ, E0 + ∑ i ∈ S, ∑ j ∈ S.erase i, (wf ‖x i - x j‖ + df ‖x i - x j‖) ≤ ∑ i, ∑ j ∈ univ.erase i, (uf ‖x i - x j‖ + tail J ‖x i - x j‖)
  have a3 := GS_tail univ (fun i => toC (x i)) F J
  --> a3 : (P0 - 5e-3) * (GS univ (fun i => toC (x i)) 10000 / 10000) ≤ ∑ i, ∑ j, (es 0 (‖toC (x i) - toC (x j)‖ ^ 2) - tail J ‖toC (x i) - toC (x j)‖)
  simp only [toC_norm] at a3
  --> a3 : … ≤ ∑ x_1, ∑ x_2, (es 0 (‖x x_1 - x x_2‖ ^ 2) - tail J ‖x x_1 - x x_2‖)
  rw [sum_congr rfl fun i hi => (add_sum_erase univ _ hi).symm] at a3
  --> a3 : … ≤ ∑ i, (es 0 (‖x i - x i‖ ^ 2) - tail J ‖x i - x i‖ + ∑ x_1 ∈ univ.erase i, (es 0 (‖x i - x x_1‖ ^ 2) - tail J ‖x i - x x_1‖))
  have a4 : ∑ i, ∑ j ∈ Iio i, (pair ‖x i - x j‖ - 2 * cost ‖x i - x j‖) = ∑ i, ∑ j ∈ univ.erase i, (uf ‖x i - x j‖ + es 0 (‖x i - x j‖^2)) := by
    rw [← half_sum]; refine sum_congr rfl fun i _ => sum_congr rfl fun j _ => ?_
    --> i : Fin N;  x✝¹ : i ∈ univ;  j : Fin N;  x✝ : j ∈ Iio i
    --> ⊢ pair ‖x i - x j‖ - 2 * cost ‖x i - x j‖ = uf ‖x i - x j‖ + es 0 (‖x i - x j‖ ^ 2) + (uf ‖x j - x i‖ + es 0 (‖x j - x i‖ ^ 2))
    rw [norm_sub_rev (x j), uf]; /-> ⊢ … = pair ‖x i - x j‖ / 2 - es 0 (‖x i - x j‖ ^ 2) - cost ‖x i - x j‖ + es 0 (‖x i - x j‖ ^ 2) + (pair ‖x i - x j‖ / 2 - es 0 (‖x i - x j‖ ^ 2) - cost ‖x i - x j‖ + es 0 (‖x i - x j‖ ^ 2)) -/ ring
  have a5 := sum_add_sum_compl S fun _ => E0
  --> a5 : ∑ i ∈ S, E0 + ∑ i ∈ Sᶜ, E0 = ∑ i, E0
  simp only [sum_sigma, sum_add_distrib, sum_sub_distrib, sub_self, norm_zero, zero_pow two_ne_zero, Fin.sum_const, nsmul_eq_mul, potential] at a1 a2 a3 a4 a5 ⊢
  --> a1 : ∑ i ∈ S, E0 ≤ … + (∑ x_1 ∈ S, ∑ x_2 ∈ S.erase x_1, wf ‖x x_1 - x x_2‖ + ∑ x_1 ∈ S, ∑ x_2 ∈ S.erase x_1, df ‖x x_1 - x x_2‖)
  --> a2 : ∑ i ∈ Sᶜ, E0 + (∑ x_1 ∈ S, ∑ x_2 ∈ S.erase x_1, wf ‖x x_1 - x x_2‖ + ∑ x_1 ∈ S, ∑ x_2 ∈ S.erase x_1, df ‖x x_1 - x x_2‖) ≤ ∑ x_1, ∑ x_2 ∈ univ.erase x_1, uf ‖x x_1 - x x_2‖ + ∑ x_1, ∑ x_2 ∈ univ.erase x_1, tail J ‖x x_1 - x x_2‖
  --> a3 : … ≤ ↑N * es 0 0 - ↑N * tail J 0 + (∑ x_1, ∑ x_2 ∈ univ.erase x_1, es 0 (‖x x_1 - x x_2‖ ^ 2) - ∑ x_1, ∑ x_2 ∈ univ.erase x_1, tail J ‖x x_1 - x x_2‖)
  --> a4 : ∑ x_1, ∑ x_2 < x_1, pair ‖x x_1 - x x_2‖ - ∑ x_1, ∑ x_2 < x_1, 2 * cost ‖x x_1 - x x_2‖ = ∑ x_1, ∑ x_2 ∈ univ.erase x_1, uf ‖x x_1 - x x_2‖ + ∑ x_1, ∑ x_2 ∈ univ.erase x_1, es 0 (‖x x_1 - x x_2‖ ^ 2)
  --> a5 : ∑ i ∈ S, E0 + ∑ i ∈ Sᶜ, E0 = ↑N * E0
  --> ⊢ 0 ≤ … + (∑ i, ∑ j < i, pair ‖x i - x j‖ - B - ∑ x_1, ∑ x_2 < x_1, 2 * cost ‖x x_1 - x x_2‖)
  linarith [h x (s x hx), mul_nonneg N.cast_nonneg (tail_nn J 0)]
end

theorem lower (F : Facts) : Claim LO := by
  obtain ⟨L, hL⟩ := GS_box
  --> L : ℕ
  --> hL : ∀ (N : ℕ) (z : Fin N → ℂ) (a b c : ℝ), 0 ≤ a → 0 ≤ b → 0 ≤ c → (∀ (i : Fin N), (z i).re ∈ Set.Icc 0 a ∧ (z i).im ∈ Set.Icc 0 b) → 2 * c * (↑N * (0.999999 * (5000 * π))) ≤ (a + 2 * ↑L) * (b + 2 * ↑L) * c ^ 2 + GS univ z 10000 * (2500 * π)
  filter_upwards [Filter.eventually_ge_atTop (200000 * L)] with n hn ψ s b
  --> n : ℕ;  hn : 200000 * L ≤ n;  ψ : (Fin (2 * n ^ 2) → Space) → ℝ;  s : IsState (2 * n ^ 2) (n ^ 2) ψ
  --> b : Function.support ψ ⊆ _root_.box (2 * n ^ 2) !₂[3.4 * ↑n, 3.4 * √3 * ↑n]
  --> ⊢ 2 * ↑n ^ 2 * LO ≤ energy potential ψ
  rify at hn
  --> hn : 200000 * ↑L ≤ ↑n
  have := lower_of F (ψ := ψ) ⟨s.1.of_le (by simp), s.2.1⟩ (B := 2 * n^2 * LO) fun x hx => ?_
  --> this : 2 * ↑n ^ 2 * LO * ∫ (x : Cfg (2 * n ^ 2)), ψ x ^ 2 ≤ energy potential ψ
  · rwa [s.2.2.2, mul_one] at this
  --> x : Cfg (2 * n ^ 2);  hx : ψ x ≠ 0
  --> ⊢ 2 * ↑n ^ 2 * LO ≤ ↑(2 * n ^ 2) * (E0 - es 0 0) + (P0 - 5e-3) * (GS univ (fun i => toC (x i)) 10000 / 10000)
  have s3 : 1 ≤ √3 := by simp
  have k := hL _ (fun i => toC (x i)) (3.4*n) (3.4*√3*n) (0.999999 * (5000*π) * 2 / (3.40001^2*√3)) (by positivity) (by positivity) (by positivity)
    fun i => by simpa [toC] using And.intro (b hx i 0) (b hx i 1)
  --> k : 2 * (0.999999 * (5000 * π) * 2 / (3.40001 ^ 2 * √3)) * (↑(2 * n ^ 2) * (0.999999 * (5000 * π))) ≤ (3.4 * ↑n + 2 * ↑L) * (3.4 * √3 * ↑n + 2 * ↑L) * (0.999999 * (5000 * π) * 2 / (3.40001 ^ 2 * √3)) ^ 2 + GS univ (fun i => toC (x i)) 10000 * (2500 * π)
  have a : (3.4*n + 2*L) * (3.4*√3*n + 2*L) ≤ (3.40001*n) * (3.40001*√3*n) :=
    mul_le_mul (by linarith) (by nlinarith only [hn, s3, n.cast_nonneg (α := ℝ)]) (by positivity) (by positivity)
  grw [a] at k
  --> k : … ≤ 3.40001 * ↑n * (3.40001 * √3 * ↑n) * … + …
  generalize GS univ (fun i => toC (x i)) 10000 = G at *
  --> G : ℝ;  k : … ≤ … + G * (2500 * π)
  --> ⊢ 2 * ↑n ^ 2 * LO ≤ ↑(2 * n ^ 2) * (E0 - es 0 0) + (P0 - 5e-3) * (G / 10000)
  have f := F.2.2.1.le
  --> f : LO ≤ E0 - ∑ k ∈ range (gn 0), gc 0 k + (P0 - 5e-3) * π * 2 / (3.40001 ^ 2 * √3) * 0.99999
  have e : es 0 0 = ∑ k ∈ range (gn 0), gc 0 k := by simp [es, ec]
  have p : 0 ≤ P0 - 0.005 := by linarith [F.1.2.2.1]
  obtain ⟨d, hd, d0⟩ : ∃ d, d = π * 2 / (3.40001^2*√3) ∧ 0 ≤ d := ⟨_, rfl, by positivity⟩
  have e1 : (3.40001*n) * (3.40001*√3*n) * (0.999999 * (5000*π) * 2 / (3.40001^2*√3))^2 = 2*n^2*(0.999999*5000)^2*d*π := by rw [hd]; /-> ⊢ … = 2 * ↑n ^ 2 * (0.999999 * 5000) ^ 2 * (π * 2 / (3.40001 ^ 2 * √3)) * π -/ field_simp
  have e2 : 0.999999 * (5000*π) * 2 / (3.40001^2*√3) = 0.999999*5000*d := by rw [hd]; /-> ⊢ 0.999999 * (5000 * π) * 2 / (3.40001 ^ 2 * √3) = 0.999999 * 5000 * (π * 2 / (3.40001 ^ 2 * √3)) -/ field_simp
  rw [e1, e2] at k
  --> k : 2 * (0.999999 * 5000 * d) * … ≤ 2 * ↑n ^ 2 * (0.999999 * 5000) ^ 2 * d * π + G * (2500 * π)
  rw [show (P0 - 0.005) * π * 2 / (3.40001^2*√3) = (P0 - 0.005) * d by rw [hd]; field_simp, ← e] at f
  --> f : LO ≤ E0 - es 0 0 + (P0 - 5e-3) * d * 0.99999
  push_cast at k ⊢
  --> k : 2 * (0.999999 * 5000 * d) * (2 * ↑n ^ 2 * (0.999999 * (5000 * π))) ≤ …
  --> ⊢ 2 * ↑n ^ 2 * LO ≤ 2 * ↑n ^ 2 * (E0 - es 0 0) + (P0 - 5e-3) * (G / 10000)
  have g : 2*n^2*d*0.99999 ≤ G/10000 := le_of_mul_le_mul_right (by linarith only [k, show 0 ≤ n^2*d*π by positivity]) pi_pos
  linear_combination 2*(n:ℝ)^2 * f + (P0 - 0.005) * g
end

noncomputable section
open Numerics Finset MeasureTheory Real
/-! # The upper bound
## The local inequality of the discrete autoregressive model -/

lemma nu_ge (F : Facts) : 2 ≤ nu := F.2.2.2.2.2.2.2.2.1.1
lemma MM_pos (F : Facts) : 0 < MM := by have := nu_ge F; unfold MM; /-> this : 2 ≤ nu  ⊢ 0 < nu * nu -/ positivity
lemma Fn_pos (v a x) : (0:ℝ) < Fn v a x := by unfold Fn; /-> ⊢ 0 < ↑(1 + if v = 2 then Fd 0 (mir a) (mir x) else Fd v a x) -/ positivity
def ww (a b c x : ℕ) : ℝ := Fn 0 a x * Fn 1 b x * Fn 2 c x
def ZZ (a b c : ℕ) : ℝ := ∑ x ∈ range MM, ww a b c x
def Pk (a b c x : ℕ) : ℝ := ww a b c x / ZZ a b c
lemma ww_pos (a b c x) : 0 < ww a b c x := mul_pos (mul_pos (Fn_pos ..) (Fn_pos ..)) (Fn_pos ..)
lemma ZZ_pos (F : Facts) (a b c) : 0 < ZZ a b c := sum_pos (fun _ _ => ww_pos ..) ⟨0, mem_range.2 (MM_pos F)⟩
lemma Pk_pos (F : Facts) (a b c x) : 0 < Pk a b c x := div_pos (ww_pos ..) (ZZ_pos F ..)
lemma Pk_sum (F : Facts) (a b c) : ∑ x ∈ range MM, Pk a b c x = 1 := by unfold Pk; rw [← sum_div]; /-> ⊢ (∑ i ∈ range MM, ww a b c i) / ZZ a b c = 1 -/ exact div_self (ZZ_pos F ..).ne'
def mn (a b c : ℕ) (g : ℕ → ℝ) : ℝ := ∑ x ∈ range MM, Pk a b c x * g x
def NN (a b c : ℕ) : ℝ := ∑ x ∈ range MM, ((Gn 0 a x * Fn 1 b x + Fn 0 a x * Gn 1 b x) * Fn 2 c x + Fn 0 a x * Fn 1 b x * Gn 2 c x : ℝ)
def UU (r v a b c : ℕ) : ℝ := mn a b c fun x => un r v x / 65536
def QQ (r a b c : ℕ) : ℝ := sw r * ((UU r 0 a b c - um r 0 c)^2 + (UU r 1 a b c - um r 1 a)^2) - su r * (uu r 0 b a * uu r 1 b c)
def Good (a b c : ℕ) : Prop := SG * (NN a b c / ZZ a b c) + ∑ r ∈ range NK, QQ r a b c ≤ EU + ofs 0 a + ofs 1 b + hv 2 b a + ofs 2 c + hv 0 b c

lemma pk_sum (F : Facts) {u v : ℕ → ℕ} (hu : ∀ x < MM, u x < 4294967296) (hv : ∀ x < MM, v x < 4294967296) :
    ∑ x ∈ range HM, pk (u x * 4294967296 + u (HM + x)) (v x * 4294967296 + v (HM + x)) = ∑ x ∈ range MM, u x * v x := by
  have e := F.2.2.2.2.2.2.2.2.2.2.1.2.1
  --> e : MM = HM + HM
  rw [e, sum_range_add, ← sum_add_distrib]
  --> ⊢ … = ∑ x ∈ range HM, (u x * v x + u (HM + x) * v (HM + x))
  refine sum_congr rfl fun x hx => ?_
  --> x : ℕ;  hx : x ∈ range HM
  --> ⊢ pk (u x * 4294967296 + u (HM + x)) (v x * 4294967296 + v (HM + x)) = u x * v x + u (HM + x) * v (HM + x)
  rw [mem_range] at hx
  --> hx : x < HM
  have := hu (HM + x) (by omega); have := hv (HM + x) (by omega)
  --> this✝ : u (HM + x) < 4294967296;  this : v (HM + x) < 4294967296
  exact congrArg₂ (· + ·) (congrArg₂ (· * ·) (by omega) (by omega)) (congrArg₂ (· * ·) (by omega) (by omega))
lemma flo (a : ℕ) {k : ℕ} (h : 0 < k) : (k:ℝ) * (a/k : ℕ) ≤ a ∧ (a:ℝ) ≤ k * ((a/k : ℕ) + 1) := by
  norm_cast; exact ⟨Nat.mul_div_le _ _, (Nat.lt_mul_div_succ a h).le⟩
lemma ratio_err {k Z S M z m c : ℝ} (k0 : 0 < k) (Z0 : 0 < Z) (S0 : 0 ≤ S) (m0 : 0 ≤ m) (m1 : m ≤ z)
    (z1 : k*Z ≤ z) (z2 : z ≤ k*(Z+S)) (a : k*M ≤ m) (b : m ≤ k*(M+2*S)) : (m/z - c)^2 ≤ sqr (|M*(1/Z) - c| + 2*S*(1/Z)) := by
  have z0 : 0 < z := lt_of_lt_of_le (by positivity) z1
  obtain ⟨u, rfl⟩ : ∃ u, m = u*z := ⟨m/z, by field_simp⟩
  --> ⊢ (u * z / z - c) ^ 2 ≤ sqr (|M * (1 / Z) - c| + 2 * S * (1 / Z))
  have u0 : 0 ≤ u := by nlinarith only [m0, z0]
  have u1 : u ≤ 1 := by nlinarith only [m1, z0]
  have : |u*Z - M| ≤ 2*S := abs_le.2 ⟨le_of_mul_le_mul_left (by linear_combination a + u*z2 + k*S*u1 + k*S0) k0, le_of_mul_le_mul_left (by linear_combination b + u*z1) k0⟩
  rw [show u*z/z - c = (M*(1/Z) - c) + (u*Z - M)*(1/Z) by field_simp; ring, sqr, ← sq, ← sq_abs]
  --> ⊢ |M * (1 / Z) - c + (u * Z - M) * (1 / Z)| ^ 2 ≤ (|M * (1 / Z) - c| + 2 * S * (1 / Z)) ^ 2
  grw [abs_add_le, abs_mul, this, abs_of_pos (one_div_pos.2 Z0)]

lemma good_of (F : Facts) {a b c} (hc : c < MM) (h : upbad a b = 0) : Good a b c := by
  obtain ⟨-, -, sg, -, hu, -, tb, -⟩ := F.2.2.2.2.2.2.2.2.2.2.1
  --> sg : 0 < SG;  hu : ∀ r < NK, ∀ x < MM, und r x ≤ 65536
  --> tb : ∀ a < MM, ∀ v < 3, ∀ x < MM, Gr v a x ≤ ↑(Gn v a x) ∧ Fn (2 - v) (mir a) (mir x) = Fn v a x ∧ Gn (2 - v) (mir a) (mir x) = Gn v a x ∧ F2 a x < 4294967296 ∧ G2 a x < 4294967296 ∧ ofs (2 - v) (mir a) = ofs v a
  unfold upbad at h
  extract_lets k W WN WU PW PN PU PV base test at h
  --> k : ℕ;  W WN : ℕ → ℕ;  WU : ℕ → ℕ → ℕ → ℕ;  PW PN : ℕ → ℕ;  PU PV : ℕ → ℕ → ℕ;  base : ℝ
  --> test : ℕ → ℕ;  h : (∑ c ∈ range MM, if W c < 4294967296 ∧ WN c < 4294967296 then test c else 1) = 0
  have k0 : 0 < k := Nat.succ_pos _
  clear_value k
  have t (x) (hx : x < MM) : W x < 4294967296 ∧ WN x < 4294967296 := by
    by_contra n; /-> n : ¬(W x < 4294967296 ∧ WN x < 4294967296)  ⊢ False -/ exact one_ne_zero ((if_neg n).symm.trans (sz h hx))
  have h1 : test c = 0 := (if_pos (t c hc)).symm.trans (sz h hc)
  obtain ⟨z, g⟩ := iz h1
  --> z : 0 < ∑ x ∈ range HM, pk (PW x) (PF c x)
  clear h h1 test
  have bF := fun x hx => (tb c hc 0 (by omega) x hx).2.2.2.1
  --> bF : ∀ x < MM, F2 c x < 4294967296
  have bG := fun x hx => (tb c hc 0 (by omega) x hx).2.2.2.2.1
  --> bG : ∀ x < MM, G2 c x < 4294967296
  have un1 {r} (hr : r ∈ range NK) (v) {x} (hx : x < MM) : un r v x ≤ 65536 := hu r (mem_range.1 hr) _ (by
    --> r : ℕ;  hr : r ∈ range NK;  v x : ℕ;  hx : x < MM  ⊢ mv v x < MM
    unfold mv; split_ifs; exact hx; /-> h✝ : ¬v = 0  ⊢ mir x < MM -/ exact (F.2.2.2.2.2.2.2.2.2.2.1.2.2.2.2.2.1 x hx).1)
  simp only [PW, PN, PU, PV, PF, PG, pk_sum F (fun x hx => (t x hx).1) bF, pk_sum F (fun x hx => (t x hx).2) bF, pk_sum F (fun x hx => (t x hx).1) bG] at z g
  --> z : 0 < ∑ x ∈ range MM, W x * F2 c x
  have w (x) : (k:ℝ) * W x ≤ Fn 0 a x * Fn 1 b x ∧ (Fn 0 a x * Fn 1 b x : ℝ) ≤ k * (W x + 1) := by
    simpa only [Nat.cast_mul] using flo (Fn 0 a x * Fn 1 b x) k0
  have z1 : k * ((∑ x ∈ range MM, W x * F2 c x : ℕ) : ℝ) ≤ ZZ a b c := by
    push_cast; rw [mul_sum]; /-> ⊢ ∑ i ∈ range MM, ↑k * (↑(W i) * ↑(F2 c i)) ≤ ZZ a b c -/ exact sum_le_sum fun x _ => by unfold ww F2; /-> x : ℕ;  x✝ : x ∈ range MM  ⊢ ↑k * (↑(W x) * ↑(Fn 2 c x)) ≤ ↑(Fn 0 a x) * ↑(Fn 1 b x) * ↑(Fn 2 c x) -/ linear_combination (Fn 2 c x : ℝ) * (w x).1
  have z2 : ZZ a b c ≤ k * (((∑ x ∈ range MM, W x * F2 c x : ℕ) : ℝ) + SF2 c) := by
    push_cast [SF2]; rw [← sum_add_distrib, mul_sum]; /-> ⊢ ZZ a b c ≤ ∑ i ∈ range MM, ↑k * (↑(W i) * ↑(F2 c i) + ↑(F2 c i)) -/ exact sum_le_sum fun x _ => by unfold ww F2; /-> x : ℕ;  x✝ : x ∈ range MM  ⊢ ↑(Fn 0 a x) * ↑(Fn 1 b x) * ↑(Fn 2 c x) ≤ ↑k * (↑(W x) * ↑(Fn 2 c x) + ↑(Fn 2 c x)) -/ linear_combination (Fn 2 c x : ℝ) * (w x).2
  generalize ∑ x ∈ range MM, W x * F2 c x = Z at *
  --> Z : ℕ;  z : 0 < Z;  z1 : ↑k * ↑Z ≤ ZZ a b c;  z2 : ZZ a b c ≤ ↑k * (↑Z + ↑(SF2 c))
  refine le_trans (add_le_add (mul_le_mul_of_nonneg_left ?_ sg.le) (sum_le_sum fun r hr => ?_)) g
  --> ⊢ NN a b c / ZZ a b c ≤ ↑(∑ x ∈ range MM, WN x * F2 c x + ∑ x ∈ range MM, W x * G2 c x + SG2 c) * (1 / ↑Z)
  · rw [mul_one_div, ← mul_div_mul_left _ (Z:ℝ) (show (k:ℝ) ≠ 0 by positivity)]
    --> ⊢ NN a b c / ZZ a b c ≤ ↑k * ↑(∑ x ∈ range MM, WN x * F2 c x + ∑ x ∈ range MM, W x * G2 c x + SG2 c) / (↑k * ↑Z)
    refine div_le_div₀ (by positivity) ?_ (by positivity) z1
    --> ⊢ NN a b c ≤ ↑k * ↑(∑ x ∈ range MM, WN x * F2 c x + ∑ x ∈ range MM, W x * G2 c x + SG2 c)
    simp only [SG2, Nat.cast_sum, ← sum_add_distrib, mul_sum]
    --> ⊢ NN a b c ≤ ∑ i ∈ range MM, ↑k * ↑(WN i * F2 c i + W i * G2 c i + G2 c i)
    refine sum_le_sum fun x _ => ?_
    --> x : ℕ;  x✝ : x ∈ range MM
    --> ⊢ (↑(Gn 0 a x) * ↑(Fn 1 b x) + ↑(Fn 0 a x) * ↑(Gn 1 b x)) * ↑(Fn 2 c x) + ↑(Fn 0 a x) * ↑(Fn 1 b x) * ↑(Gn 2 c x) ≤ ↑k * ↑(WN x * F2 c x + W x * G2 c x + G2 c x)
    have := (flo (Gn 0 a x * Fn 1 b x + Fn 0 a x * Gn 1 b x) k0).2
    --> this : ↑(Gn 0 a x * Fn 1 b x + Fn 0 a x * Gn 1 b x) ≤ ↑k * (↑((Gn 0 a x * Fn 1 b x + Fn 0 a x * Gn 1 b x) / k) + 1)
    simp only [WN, F2, G2, Nat.cast_add, Nat.cast_mul, Nat.cast_one] at this ⊢
    --> this : ↑(Gn 0 a x) * ↑(Fn 1 b x) + ↑(Fn 0 a x) * ↑(Gn 1 b x) ≤ …
    --> ⊢ … ≤ ↑k * ((↑((Gn 0 a x * Fn 1 b x + Fn 0 a x * Gn 1 b x) / k) + 1) * ↑(Fn 2 c x) + ↑(W x) * ↑(Gn 2 c x) + ↑(Gn 2 c x))
    linear_combination (Fn 2 c x : ℝ) * this + (Gn 2 c x : ℝ) * (w x).2
  --> r : ℕ;  hr : r ∈ range NK
  --> ⊢ QQ r a b c ≤ sw r * (sqr (|↑(∑ x ∈ range HM, pk (WU r 0 x * 4294967296 + WU r 0 (HM + x)) (F2 c x * 4294967296 + F2 c (HM + x))) * (1 / ↑Z) - um r 0 c| + ↑(2 * SF2 c) * (1 / ↑Z)) + sqr (|↑(∑ x ∈ range HM, pk (WU r 1 x * 4294967296 + WU r 1 (HM + x)) (F2 c x * 4294967296 + F2 c (HM + x))) * (1 / ↑Z) - um r 1 a| + ↑(2 * SF2 c) * (1 / ↑Z))) - su r * (uu r 0 b a * uu r 1 b c)
  have key (v m) : (UU r v a b c - m)^2 ≤ sqr (|((∑ x ∈ range HM, pk (WU r v x * 4294967296 + WU r v (HM+x)) (F2 c x * 4294967296 + F2 c (HM+x)) : ℕ) : ℝ) * (1/Z) - m| + (2 * SF2 c : ℕ) * (1/Z)) := by
    rw [pk_sum F (u := WU r v) (fun x hx => lt_of_le_of_lt (Nat.div_le_of_le_mul (by rw [mul_comm]; exact Nat.mul_le_mul_right _ (un1 hr v hx))) (t x hx).1) bF]
    --> ⊢ (UU r v a b c - m) ^ 2 ≤ sqr (|↑(∑ x ∈ range MM, WU r v x * F2 c x) * (1 / ↑Z) - m| + ↑(2 * SF2 c) * (1 / ↑Z))
    simp only [UU, mn, Pk, div_mul_eq_mul_div, ← sum_div]; push_cast
    --> ⊢ ((∑ i ∈ range MM, ww a b c i * (↑(un r v i) / 65536)) / ZZ a b c - m) ^ 2 ≤ sqr (|(∑ x ∈ range MM, ↑(WU r v x) * ↑(F2 c x)) * (1 / ↑Z) - m| + 2 * ↑(SF2 c) * (1 / ↑Z))
    have u1 {x} (hx : x ∈ range MM) : (un r v x : ℝ) ≤ 65536 := by exact_mod_cast un1 hr v (mem_range.1 hx)
    have y (x) : (65536:ℝ) * WU r v x ≤ W x * un r v x ∧ (W x * un r v x : ℝ) ≤ 65536 * (WU r v x + 1) := by
      simpa only [Nat.cast_mul, Nat.cast_ofNat] using flo (W x * un r v x) (k := 65536) (by omega)
    refine ratio_err (by positivity) (by positivity) (by positivity) (by unfold ww; /-> ⊢ 0 ≤ ∑ i ∈ range MM, ↑(Fn 0 a i) * ↑(Fn 1 b i) * ↑(Fn 2 c i) * (↑(un r v i) / 65536) -/ positivity)
      (sum_le_sum fun x hx => mul_le_of_le_one_right (ww_pos ..).le (by linarith only [u1 hx])) z1 z2 ?_ ?_ <;>
      simp only [SF2, Nat.cast_sum, mul_sum, ← sum_add_distrib, ww, F2] <;> refine sum_le_sum fun x hx => ?_
    --> x : ℕ;  hx : x ∈ range MM
    --> ⊢ ↑k * (↑(WU r v x) * ↑(Fn 2 c x)) ≤ ↑(Fn 0 a x) * ↑(Fn 1 b x) * ↑(Fn 2 c x) * (↑(un r v x) / 65536)
    · linear_combination (Fn 2 c x * k / 65536 : ℝ) * (y x).1 + (Fn 2 c x * un r v x / 65536 : ℝ) * (w x).1
    --> x : ℕ;  hx : x ∈ range MM
    --> ⊢ ↑(Fn 0 a x) * ↑(Fn 1 b x) * ↑(Fn 2 c x) * (↑(un r v x) / 65536) ≤ ↑k * (↑(WU r v x) * ↑(Fn 2 c x) + 2 * ↑(Fn 2 c x))
    · linear_combination (Fn 2 c x * k / 65536 : ℝ) * ((y x).2 + u1 hx) + (Fn 2 c x * un r v x / 65536 : ℝ) * (w x).2
  exact sub_le_sub_right (mul_le_mul_of_nonneg_left (add_le_add (key 0 _) (key 1 _)) (by unfold sw; positivity)) _

lemma good_all (F : Facts) {a b c} (ha : a < MM) (hb : b < MM) (hc : c < MM) : Good a b c := by
  obtain ⟨-, -, -, -, -, m, tb, h⟩ := F.2.2.2.2.2.2.2.2.2.2.1
  --> m : ∀ a < MM, mir a < MM ∧ mir (mir a) = a
  --> tb : ∀ a < MM, ∀ v < 3, ∀ x < MM, Gr v a x ≤ ↑(Gn v a x) ∧ Fn (2 - v) (mir a) (mir x) = Fn v a x ∧ Gn (2 - v) (mir a) (mir x) = Gn v a x ∧ F2 a x < 4294967296 ∧ G2 a x < 4294967296 ∧ ofs (2 - v) (mir a) = ofs v a
  --> h : ∀ a < MM, ∀ b < MM, mir b < b ∨ upbad a b = 0
  rcases h a ha b hb with l | l
  swap; /-> l : upbad a b = 0 -/ exact good_of F hc l
  --> l : mir b < b
  have g := good_of F (m a ha).1 ((h _ (m c hc).1 _ (m b hb).1).resolve_left (by rw [(m b hb).2]; /-> ⊢ ¬b < mir b -/ omega))
  --> g : Good (mir c) (mir b) (mir a)
  have s {u v : ℕ → ℝ} (h : ∀ x < MM, u (mir x) = v x) : ∑ x ∈ range MM, u x = ∑ x ∈ range MM, v x :=
    (sum_nbij' mir mir (by simp +contextual [m]) (by simp +contextual [m]) (by simp +contextual [m]) (by simp +contextual [m]) (by simp +contextual [h])).symm
  have t (x) (hx : x < MM) := And.intro (tb a ha 0 (by omega) x hx).2 (And.intro (tb b hb 1 (by omega) x hx).2 (tb c hc 2 (by omega) x hx).2)
  simp only [Nat.reduceSub] at t
  have e0 (x) (hx : x < MM) : ww (mir c) (mir b) (mir a) (mir x) = ww a b c x := by simp only [ww, t x hx]; /-> ⊢ ↑(Fn 2 c x) * ↑(Fn 1 b x) * ↑(Fn 0 a x) = ↑(Fn 0 a x) * ↑(Fn 1 b x) * ↑(Fn 2 c x) -/ ring
  have e1 : ZZ (mir c) (mir b) (mir a) = ZZ a b c := s e0
  have e2 : NN (mir c) (mir b) (mir a) = NN a b c := s fun x hx => by simp only [t x hx]; /-> x : ℕ;  hx : x < MM  ⊢ (↑(Gn 2 c x) * ↑(Fn 1 b x) + ↑(Fn 2 c x) * ↑(Gn 1 b x)) * ↑(Fn 0 a x) + ↑(Fn 2 c x) * ↑(Fn 1 b x) * ↑(Gn 0 a x) = (↑(Gn 0 a x) * ↑(Fn 1 b x) + ↑(Fn 0 a x) * ↑(Gn 1 b x)) * ↑(Fn 2 c x) + ↑(Fn 0 a x) * ↑(Fn 1 b x) * ↑(Gn 2 c x) -/ ring
  have e3 (r) : UU r 0 (mir c) (mir b) (mir a) = UU r 1 a b c := s fun x hx => by simp [Pk, e0 x hx, e1, un, mv]
  have e4 (r) : UU r 1 (mir c) (mir b) (mir a) = UU r 0 a b c := s fun x hx => by simp [Pk, e0 x hx, e1, un, mv, m x hx]
  have e5 (r) : QQ r (mir c) (mir b) (mir a) = QQ r a b c := by
    simp only [QQ, e3, e4, uu, um, un, mv, if_true, one_ne_zero, if_false, m a ha, m b hb, m c hc]; /-> ⊢ sw r * ((UU r 1 a b c - umd r (mir a)) ^ 2 + (UU r 0 a b c - umd r c) ^ 2) - su r * ((↑(und r (mir c)) / 65536 - umd r (mir b)) * (↑(und r a) / 65536 - umd r b)) = sw r * ((UU r 0 a b c - umd r c) ^ 2 + (UU r 1 a b c - umd r (mir a)) ^ 2) - su r * ((↑(und r a) / 65536 - umd r b) * (↑(und r (mir c)) / 65536 - umd r (mir b))) -/ ring
  simp only [Good, e1, e2, e5, t a ha] at g ⊢
  --> g : SG * (NN a b c / ZZ a b c) + ∑ x ∈ range NK, QQ x a b c ≤ EU + ofs 2 c + ofs 1 b + hv 2 (mir b) (mir c) + ofs 0 a + hv 0 (mir b) (mir a)
  --> ⊢ SG * (NN a b c / ZZ a b c) + ∑ r ∈ range NK, QQ r a b c ≤ EU + ofs 0 a + ofs 1 b + hv 2 b a + ofs 2 c + hv 0 b c
  simp [hv, m a ha, m b hb, m c hc] at g ⊢
  --> g : … ≤ EU + ofs 2 c + ofs 1 b + hd b c + ofs 0 a + hd (mir b) (mir a)
  --> ⊢ … ≤ EU + ofs 0 a + ofs 1 b + hd (mir b) (mir a) + ofs 2 c + hd b c
  linarith

def upd (k c a : ℕ) : ℕ := if k = 0 then co 1 a + nu * c else c + nu * co 0 a
lemma nbr_eq {k} (h : k < 2) (e a) : nbr k e a = upd k (step e (co k a)) a := by interval_cases k <;> rfl
lemma co_lt (F : Facts) {a} (h : a < MM) (k) : co k a < nu := by
  unfold co; split_ifs
  --> h✝ : k = 0  ⊢ a / nu < nu
  · exact Nat.div_lt_of_lt_mul h
  --> h✝ : ¬k = 0  ⊢ a % nu < nu
  · exact Nat.mod_lt _ (by linarith [nu_ge F])
lemma upd_lt (F : Facts) {a c} (h : a < MM) (hc : c < nu) (k) : upd k c a < MM := by
  have := co_lt F h 0; have := co_lt F h 1
  --> this✝ : co 0 a < nu;  this : co 1 a < nu
  unfold upd MM; /-> ⊢ (if k = 0 then co 1 a + nu * c else c + nu * co 0 a) < nu * nu -/ split_ifs <;> nlinarith
lemma nbr_lt (F : Facts) {a k} (h : a < MM) (hk : k < 2) (e) : nbr k e a < MM := by
  rw [nbr_eq hk]; refine upd_lt F h ?_ _
  --> ⊢ step e (co k a) < nu
  have := co_lt F h k; unfold step; /-> this : co k a < nu  ⊢ (if e = 0 then co k a - 1 else min (co k a + 1) (nu - 1)) < nu -/ split_ifs <;> omega
lemma gam_pos (F : Facts) {a} (v) (h : a < MM) (hv : v < 3 := by omega) : 0 < gam v a := F.2.2.2.2.2.2.2.2.2.2.1.2.2.2.1 v hv a h
def Lap (g : ℕ → ℝ) (a : ℕ) : ℝ := ∑ k ∈ range 2, ∑ e ∈ range 2, rate k e a * (log (g a) - log (g (nbr k e a)))
def Lq (v a x : ℕ) : ℝ := ∑ k ∈ range 2, ∑ e ∈ range 2, rate k e a * (log (Fr v a x) - log (Fr v (nbr k e a) x) + (Fr v (nbr k e a) x / Fr v a x - 1))
lemma hh_pos (F : Facts) {k i} (hk : k < 2) (h : i ≤ nu) : 0 < hh k i := F.2.2.2.2.2.2.2.2.1.2.1 k hk i (by omega)
lemma mass_pos (F : Facts) {k i} (hk : k < 2) (h : i < nu) : 0 < mass k i := F.2.2.2.2.2.2.2.2.1.2.2.1 k hk i h

lemma parent_le (F : Facts) {a} (v) (hv : v < 3) (ha : a < MM) (P : ℕ → ℕ → ℝ) (Z : ℕ → ℝ) (P0 : ∀ a x, 0 < P a x) (Z0 : ∀ a, 0 < Z a)
    (P1 : ∀ a, ∑ x ∈ range MM, P a x = 1) (h : ∀ b x, P b x * Z b * Fn v a x = P a x * Z a * Fn v b x) :
    ∑ x ∈ range MM, P a x * Lap (P · x) a ≤ ∑ x ∈ range MM, P a x * Lq v a x := by
  simp only [Lap, Lq, mul_sum]
  --> ⊢ ∑ x ∈ range MM, ∑ x_1 ∈ range 2, ∑ i ∈ range 2, P a x * (rate x_1 i a * (log (P a x) - log (P (nbr x_1 i a) x))) ≤ ∑ x ∈ range MM, ∑ x_1 ∈ range 2, ∑ i ∈ range 2, P a x * (rate x_1 i a * (log (Fr v a x) - log (Fr v (nbr x_1 i a) x) + (Fr v (nbr x_1 i a) x / Fr v a x - 1)))
  rw [← sum_comm_cycle, ← sum_comm_cycle (u := range MM)]
  --> ⊢ ∑ x ∈ range 2, ∑ y ∈ range 2, ∑ z ∈ range MM, P a z * (rate x y a * (log (P a z) - log (P (nbr x y a) z))) ≤ ∑ x ∈ range 2, ∑ y ∈ range 2, ∑ z ∈ range MM, P a z * (rate x y a * (log (Fr v a z) - log (Fr v (nbr x y a) z) + (Fr v (nbr x y a) z / Fr v a z - 1)))
  refine sum_le_sum fun k hk => sum_le_sum fun e he => ?_
  --> k : ℕ;  hk : k ∈ range 2;  e : ℕ;  he : e ∈ range 2
  --> ⊢ ∑ z ∈ range MM, P a z * (rate k e a * (log (P a z) - log (P (nbr k e a) z))) ≤ ∑ z ∈ range MM, P a z * (rate k e a * (log (Fr v a z) - log (Fr v (nbr k e a) z) + (Fr v (nbr k e a) z / Fr v a z - 1)))
  rw [mem_range] at hk he
  --> hk : k < 2;  he : e < 2
  simp only [mul_left_comm (P a _), ← mul_sum]
  --> ⊢ rate k e a * ∑ i ∈ range MM, P a i * (log (P a i) - log (P (nbr k e a) i)) ≤ rate k e a * ∑ i ∈ range MM, P a i * (log (Fr v a i) - log (Fr v (nbr k e a) i) + (Fr v (nbr k e a) i / Fr v a i - 1))
  have c := co_lt F ha k
  --> c : co k a < nu
  have := hh_pos F hk (show co k a + e ≤ nu by omega); have := mass_pos F hk c
  --> this✝ : 0 < hh k (co k a + e);  this : 0 < mass k (co k a)
  refine mul_le_mul_of_nonneg_left ?_ (by unfold rate; /-> ⊢ 0 ≤ 8.0418 / (4 * mass k (co k a) * hh k (co k a + e)) -/ positivity)
  --> ⊢ ∑ i ∈ range MM, P a i * (log (P a i) - log (P (nbr k e a) i)) ≤ ∑ i ∈ range MM, P a i * (log (Fr v a i) - log (Fr v (nbr k e a) i) + (Fr v (nbr k e a) i / Fr v a i - 1))
  have := gam_pos F v ha; have := gam_pos F v (nbr_lt F ha hk e)
  --> this✝ : 0 < gam v a;  this : 0 < gam v (nbr k e a)
  generalize nbr k e a = b at *
  --> b : ℕ;  this : 0 < gam v b
  --> ⊢ ∑ i ∈ range MM, P a i * (log (P a i) - log (P b i)) ≤ ∑ i ∈ range MM, P a i * (log (Fr v a i) - log (Fr v b i) + (Fr v b i / Fr v a i - 1))
  have := Z0 a; have := Z0 b
  --> this✝ : 0 < Z a;  this : 0 < Z b
  obtain ⟨y, hy, y0⟩ : ∃ y, y = gam v b * Z b / (gam v a * Z a) ∧ 0 < y := ⟨_, rfl, by positivity⟩
  have e (x) : P a x * (log (Fr v a x) - log (Fr v b x) + (Fr v b x / Fr v a x - 1)) = P a x * (log (P a x) - log (P b x)) + (y * P b x + (-1 - log y) * P a x) := by
    have := P0 a x; have := P0 b x; have := Fn_pos v a x
    --> this✝¹ : 0 < P a x;  this✝ : 0 < P b x;  this : 0 < ↑(Fn v a x)
    have e : Fr v b x = Fr v a x * y * P b x / P a x := by rw [hy, Fr, Fr]; field_simp; /-> ⊢ ↑(Fn v b x) * Z a * P a x = ↑(Fn v a x) * Z b * P b x -/ linarith [h b x]
    have : 0 < Fr v a x := by unfold Fr; /-> ⊢ 0 < gam v a * ↑(Fn v a x) -/ positivity
    rw [e, log_div, log_mul, log_mul]
    --> ⊢ P a x * (log (Fr v a x) - (log (Fr v a x) + log y + log (P b x) - log (P a x)) + (Fr v a x * y * P b x / P a x / Fr v a x - 1)) = …
    · field_simp; /-> ⊢ P a x * (log (Fr v a x) - …) + (y * P b x - P a x) = P a x * (log (P a x) - log (P b x)) + (y * P b x + P a x * (-1 - log y)) -/ ring
    --> ⊢ Fr v a x ≠ 0
    all_goals positivity
  simp only [e, sum_add_distrib, ← mul_sum, P1]
  --> ⊢ … ≤ ∑ x ∈ range MM, P a x * (log (P a x) - log (P b x)) + (y * 1 + (-1 - log y) * 1)
  linarith [log_le_sub_one_of_pos y0]

def el (a b c x : ℕ) : ℝ := Lap (Pk a b c) x + vbar 1 6 a x + vbar 2 7 b x + vbar 1 8 c x + one x + hv 0 a x + hv 2 c x
def eloc (a b c x : ℕ) : ℝ := el a b c x + Lap (Pk · b c x) a + Lap (Pk a · c x) b + Lap (Pk a b · x) c
lemma local_le (F : Facts) {a b c} (ha : a < MM) (hb : b < MM) (hc : c < MM) :
    mn a b c (eloc a b c) + ∑ r ∈ range NK, QQ r a b c ≤ EU + hv 2 b a + hv 0 b c := by
  have z (a b c x) : Pk a b c x * ZZ a b c = ww a b c x := div_mul_cancel₀ _ (ZZ_pos F ..).ne'
  have p0 := parent_le F 0 (by omega) ha (Pk · b c) (ZZ · b c) (fun _ _ => Pk_pos F ..) (fun _ => ZZ_pos F ..) (fun _ => Pk_sum F ..) fun _ _ => by simp only [z, ww]; /-> ⊢ ↑(Fn 0 x✝¹ x✝) * ↑(Fn 1 b x✝) * ↑(Fn 2 c x✝) * ↑(Fn 0 a x✝) = ↑(Fn 0 a x✝) * ↑(Fn 1 b x✝) * ↑(Fn 2 c x✝) * ↑(Fn 0 x✝¹ x✝) -/ ring
  --> p0 : ∑ x ∈ range MM, Pk a b c x * Lap (fun x_1 => Pk x_1 b c x) a ≤ ∑ x ∈ range MM, Pk a b c x * Lq 0 a x
  have p1 := parent_le F 1 (by omega) hb (Pk a · c) (ZZ a · c) (fun _ _ => Pk_pos F ..) (fun _ => ZZ_pos F ..) (fun _ => Pk_sum F ..) fun _ _ => by simp only [z, ww]; /-> ⊢ ↑(Fn 0 a x✝) * ↑(Fn 1 x✝¹ x✝) * ↑(Fn 2 c x✝) * ↑(Fn 1 b x✝) = ↑(Fn 0 a x✝) * ↑(Fn 1 b x✝) * ↑(Fn 2 c x✝) * ↑(Fn 1 x✝¹ x✝) -/ ring
  --> p1 : ∑ x ∈ range MM, Pk a b c x * Lap (fun x_1 => Pk a x_1 c x) b ≤ ∑ x ∈ range MM, Pk a b c x * Lq 1 b x
  have p2 := parent_le F 2 (by omega) hc (Pk a b) (ZZ a b) (fun _ _ => Pk_pos F ..) (fun _ => ZZ_pos F ..) (fun _ => Pk_sum F ..) fun _ _ => by simp only [z, ww]; /-> ⊢ ↑(Fn 0 a x✝) * ↑(Fn 1 b x✝) * ↑(Fn 2 x✝¹ x✝) * ↑(Fn 2 c x✝) = ↑(Fn 0 a x✝) * ↑(Fn 1 b x✝) * ↑(Fn 2 c x✝) * ↑(Fn 2 x✝¹ x✝) -/ ring
  --> p2 : ∑ x ∈ range MM, Pk a b c x * Lap (fun x_1 => Pk a b x_1 x) c ≤ ∑ x ∈ range MM, Pk a b c x * Lq 2 c x
  have l (x) : log (Pk a b c x) = log (Fr 0 a x) + log (Fr 1 b x) + log (Fr 2 c x) - log (ZZ a b c) - log (gam 0 a) - log (gam 1 b) - log (gam 2 c) := by
    simp [Pk, ww, Fr, log_div, log_mul, fun v a x => (Nat.cast_pos.1 (Fn_pos v a x)).ne', (ZZ_pos F a b c).ne', (gam_pos F 0 ha).ne', (gam_pos F 1 hb).ne', (gam_pos F 2 hc).ne']; /-> ⊢ log ↑(Fn 0 a x) + log ↑(Fn 1 b x) + log ↑(Fn 2 c x) - log (ZZ a b c) = log (gam 0 a) + log ↑(Fn 0 a x) + (log (gam 1 b) + log ↑(Fn 1 b x)) + (log (gam 2 c) + log ↑(Fn 2 c x)) - log (ZZ a b c) - log (gam 0 a) - log (gam 1 b) - log (gam 2 c) -/ ring
  have e (x) : el a b c x + Lq 0 a x + Lq 1 b x + Lq 2 c x = gv 0 a x + gv 1 b x + gv 2 c x := by
    simp [el, Lq, Lap, gv, sum2, l, show hv 1 b x = 0 from rfl]; ring
  obtain ⟨-, -, sg, -, -, -, tb, -⟩ := F.2.2.2.2.2.2.2.2.2.2.1
  --> sg : 0 < SG
  --> tb : ∀ a < MM, ∀ v < 3, ∀ x < MM, Gr v a x ≤ ↑(Gn v a x) ∧ Fn (2 - v) (mir a) (mir x) = Fn v a x ∧ Gn (2 - v) (mir a) (mir x) = Gn v a x ∧ F2 a x < 4294967296 ∧ G2 a x < 4294967296 ∧ ofs (2 - v) (mir a) = ofs v a
  have g (v) {a x} (ha : a < MM) (hx : x ∈ range MM) (hv : v < 3) : Fn v a x * (gv v a x + ofs v a) ≤ Gn v a x * SG :=
    (div_le_iff₀ sg).1 (tb a ha v hv x (mem_range.1 hx)).1
  have k : ∑ x ∈ range MM, Pk a b c x * (el a b c x + Lq 0 a x + Lq 1 b x + Lq 2 c x + ofs 0 a + ofs 1 b + ofs 2 c) ≤ SG * (NN a b c / ZZ a b c) := by
    simp only [e, Pk, div_mul_eq_mul_div, ← sum_div, ← mul_div_assoc, NN, mul_sum]
    --> ⊢ (∑ i ∈ range MM, ww a b c i * (gv 0 a i + gv 1 b i + gv 2 c i + ofs 0 a + ofs 1 b + ofs 2 c)) / ZZ a b c ≤ (∑ i ∈ range MM, SG * ((↑(Gn 0 a i) * ↑(Fn 1 b i) + ↑(Fn 0 a i) * ↑(Gn 1 b i)) * ↑(Fn 2 c i) + ↑(Fn 0 a i) * ↑(Fn 1 b i) * ↑(Gn 2 c i))) / ZZ a b c
    refine div_le_div_of_nonneg_right (sum_le_sum fun x hx => ?_) (ZZ_pos F ..).le
    --> x : ℕ;  hx : x ∈ range MM
    --> ⊢ ww a b c x * (gv 0 a x + gv 1 b x + gv 2 c x + ofs 0 a + ofs 1 b + ofs 2 c) ≤ SG * ((↑(Gn 0 a x) * ↑(Fn 1 b x) + ↑(Fn 0 a x) * ↑(Gn 1 b x)) * ↑(Fn 2 c x) + ↑(Fn 0 a x) * ↑(Fn 1 b x) * ↑(Gn 2 c x))
    unfold ww
    --> ⊢ ↑(Fn 0 a x) * ↑(Fn 1 b x) * ↑(Fn 2 c x) * … ≤ …
    linear_combination (Fn 1 b x * Fn 2 c x : ℝ) * g 0 ha hx (by omega) + (Fn 0 a x * Fn 2 c x : ℝ) * g 1 hb hx (by omega) + (Fn 0 a x * Fn 1 b x : ℝ) * g 2 hc hx (by omega)
  have := good_all F ha hb hc
  --> this : Good a b c
  simp only [mn, eloc, mul_add, sum_add_distrib, ← sum_mul, Pk_sum F, Good] at k this ⊢
  --> this : SG * (NN a b c / ZZ a b c) + ∑ r ∈ range NK, QQ r a b c ≤ EU + ofs 0 a + ofs 1 b + hv 2 b a + ofs 2 c + hv 0 b c
  --> k : ∑ x ∈ range MM, Pk a b c x * el a b c x + ∑ x ∈ range MM, Pk a b c x * Lq 0 a x + ∑ x ∈ range MM, Pk a b c x * Lq 1 b x + ∑ x ∈ range MM, Pk a b c x * Lq 2 c x + 1 * ofs 0 a + 1 * ofs 1 b + 1 * ofs 2 c ≤ SG * (NN a b c / ZZ a b c)
  --> ⊢ ∑ x ∈ range MM, Pk a b c x * el a b c x + ∑ x ∈ range MM, Pk a b c x * Lap (fun x_1 => Pk x_1 b c x) a + ∑ x ∈ range MM, Pk a b c x * Lap (fun x_1 => Pk a x_1 c x) b + ∑ x ∈ range MM, Pk a b c x * Lap (fun x_1 => Pk a b x_1 x) c + ∑ r ∈ range NK, QQ r a b c ≤ EU + hv 2 b a + hv 0 b c
  linarith only [k, this, p0, p1, p2]

/-! ## The model on a finite patch of the lattice -/
abbrev ZS := ℤ × ℤ
abbrev Env := ZS → ℕ
def pa : ZS := (-1, 1)
def pb : ZS := (-2, 0)
def pc : ZS := (-1, -1)
def sh (d : ZS) (T : Env) : Env := fun e => T (d + e)
def PE (T : Env) : ℝ := Pk (T pa) (T pb) (T pc) (T 0)
def Om (N : ℕ) : Finset (Fin N → ℕ) := Fintype.piFinset fun _ => range MM
lemma mem_Om {N τ} : τ ∈ Om N ↔ ∀ i, τ i < MM := by simp [Om]
lemma fibre {α} (S : Finset α) (n : ℕ) (up : α → ℕ → α) (gt : α → ℕ)
    (h : ∀ t ∈ S, ∀ c < n, (up t c ∈ S ∧ gt t < n) ∧ up (up t c) (gt t) = t ∧ gt (up t c) = c) (g : α → ℝ) :
    ∑ t ∈ S, ∑ c ∈ range n, g (up t c) = n * ∑ t ∈ S, g t := by
  trans ∑ t ∈ S, ∑ c ∈ range n, g t
  swap; /-> ⊢ ∑ t ∈ S, ∑ c ∈ range n, g t = ↑n * ∑ t ∈ S, g t -/ simp [mul_sum]
  --> ⊢ ∑ t ∈ S, ∑ c ∈ range n, g (up t c) = ∑ t ∈ S, ∑ c ∈ range n, g t
  rw [← sum_product', ← sum_product']
  --> ⊢ ∑ x ∈ S ×ˢ range n, g (up x.1 x.2) = ∑ x ∈ S ×ˢ range n, g x.1
  refine sum_nbij' (fun p => (up p.1 p.2, gt p.1)) (fun p => (up p.1 p.2, gt p.1)) ?_ ?_ ?_ ?_ (fun _ _ => rfl) <;>
  · intro p hp; rw [mem_product, mem_range] at hp; simp [h _ hp.1 _ hp.2]
open Function
lemma up_Om {N τ c} (h : τ ∈ Om N) (hc : c < MM) (i) : update τ i c ∈ Om N := mem_Om.2 fun j => by
  --> ⊢ update τ i c j < MM
  rw [update_apply]; split_ifs; exact hc; /-> h✝ : ¬j = i  ⊢ τ j < MM -/ exact mem_Om.1 h j
lemma fibre1 {N} (i : Fin N) (g : _ → ℝ) : ∑ t ∈ Om N, ∑ c ∈ range MM, g (update t i c) = MM * ∑ t ∈ Om N, g t :=
  fibre _ _ (fun t c => update t i c) (· i) (fun t h c hc => ⟨⟨up_Om h hc i, mem_Om.1 h i⟩, by simp⟩) g
def Past (d : ZS) (φ : Env → ℕ → ℝ) : Prop := ∀ T T' : Env, (∀ e : ZS, e.1 ≤ d.1 ∧ e ≠ d → T e = T' e) → φ T = φ T'
def inD (d : ZS) : Prop := (0 ≤ d.1 ∧ d.1 ≤ 12 ∧ -7 ≤ d.2 ∧ d.2 ≤ 7) ∧ (0 < d.1 ∨ 0 < d.2)
instance (d) : Decidable (inD d) := by unfold inD; /-> ⊢ Decidable ((0 ≤ d.1 ∧ d.1 ≤ 12 ∧ -7 ≤ d.2 ∧ d.2 ≤ 7) ∧ (0 < d.1 ∨ 0 < d.2)) -/ infer_instance
def off (k j : ℕ) : ZS := (-k, 7-j)
def Lop (d : ZS) (T : Env) : ℝ := Lap (fun x => PE (update T d x)) (T d)

section
variable {N : ℕ} (z : Fin N → ZS)
def TT (τ : Fin N → ℕ) : Env := extend z τ 0
def PP (τ : Fin N → ℕ) : ℝ := ∏ i, PE (sh (z i) (TT z τ))
def Ex (φ : Env → ℝ) (w : ZS) : ℝ := ∑ τ ∈ Om N, PP z τ * φ (sh w (TT z τ))
def Tot (φ : Env → ℝ) : ℝ := ∑ i, Ex z φ (z i)
def TotM (d : ZS) (φ : Env → ℝ) : ℝ := ∑ i, ∑ j, if z j = z i + d then Ex z φ (z i) else 0
def VV (v : ℕ → ℕ → ℕ → ℕ → ℝ) (τ : Fin N → ℕ) : ℝ :=
  ∑ i, ∑ j ∈ univ.filter (fun j => inD (z i - z j)), v (z i - z j).1.toNat ((z i - z j).2 + 7).toNat (τ j) (τ i)
def En : ℝ := ∑ τ ∈ Om N, PP z τ * (∑ i, (kin1 (τ i) + Lap (fun x => PP z (update τ i x)) (τ i)) + VV z vbar τ)
lemma PP_pos (F : Facts) (τ) : 0 < PP z τ := prod_pos fun _ _ => Pk_pos F ..
lemma TT_lt (F : Facts) {τ} (h : τ ∈ Om N) (w) : TT z τ w < MM := by
  unfold TT Function.extend; split_ifs; exact mem_Om.1 h _; /-> h✝ : ¬∃ a, z a = w  ⊢ 0 w < MM -/ exact MM_pos F
lemma Tot_add (φ χ : Env → ℝ) : Tot z (fun T => φ T + χ T) = Tot z φ + Tot z χ := by simp only [Tot, Ex, mul_add, sum_add_distrib]
lemma Tot_sub (φ χ : Env → ℝ) : Tot z (fun T => φ T - χ T) = Tot z φ - Tot z χ := by simp only [Tot, Ex, mul_sub, sum_sub_distrib]
lemma Tot_sum {ι} (S : Finset ι) (φ : ι → Env → ℝ) : Tot z (fun T => ∑ i ∈ S, φ i T) = ∑ i ∈ S, Tot z (φ i) := by
  simp only [Tot, Ex, mul_sum]; /-> ⊢ ∑ i, ∑ x ∈ Om N, ∑ i_1 ∈ S, PP z x * φ i_1 (sh (z i) (TT z x)) = ∑ i ∈ S, ∑ i_1, ∑ τ ∈ Om N, PP z τ * φ i (sh (z i_1) (TT z τ)) -/ rw [sum_comm_cycle]
lemma Tot_mono (F : Facts) {φ χ : Env → ℝ} (h : ∀ T, (∀ w, T w < MM) → φ T ≤ χ T) : Tot z φ ≤ Tot z χ :=
  sum_le_sum fun _ _ => sum_le_sum fun _ k => mul_le_mul_of_nonneg_left (h _ fun _ => TT_lt z F k _) (PP_pos z F _).le
variable {z} (hz : Injective z)
include hz
lemma TT_z (τ i) : TT z τ (z i) = τ i := hz.extend_apply ..
lemma TT_up (τ i x w) : TT z (update τ i x) w = if w = z i then x else TT z τ w := by
  by_cases h : ∃ j, z j = w
  --> h : ∃ j, z j = w
  · obtain ⟨j, rfl⟩ := h; /-> j : Fin N  ⊢ TT z (update τ i x) (z j) = if z j = z i then x else TT z τ (z j) -/ simp [TT_z hz, update_apply, hz.eq_iff]
  --> h : ¬∃ j, z j = w
  · rw [TT, TT, extend_apply' _ _ _ h, extend_apply' _ _ _ h, if_neg fun k => h ⟨i, k.symm⟩]
lemma PE_up {i j} (h : (z j).1 ≤ (z i).1) (τ x) : PE (sh (z j) (TT z (update τ i x))) =
    Pk (TT z τ (z j + pa)) (TT z τ (z j + pb)) (TT z τ (z j + pc)) (update τ i x j) := by
  simp only [PE, sh, add_zero, TT_z hz]; simp only [TT_up hz]
  --> ⊢ Pk (if z j + pa = z i then x else TT z τ (z j + pa)) (if z j + pb = z i then x else TT z τ (z j + pb)) (if z j + pc = z i then x else TT z τ (z j + pc)) (update τ i x j) = …
  rw [if_neg, if_neg, if_neg] <;> simp [Prod.ext_iff, pa, pb, pc] <;> omega
lemma PE_prod {i} {S : Finset (Fin N)} (n : i ∉ S) (h : ∀ j ∈ S, (z j).1 ≤ (z i).1) (τ x) :
    ∏ j ∈ S, PE (sh (z j) (TT z (update τ i x))) = ∏ j ∈ S, PE (sh (z j) (TT z τ)) := prod_congr rfl fun j hj => by
  --> ⊢ PE (sh (z j) (TT z (update τ i x))) = PE (sh (z j) (TT z τ))
  rw [PE_up hz (h j hj), update_of_ne (ne_of_mem_of_not_mem hj n)]; /-> ⊢ Pk (TT z τ (z j + pa)) (TT z τ (z j + pb)) (TT z τ (z j + pc)) (τ j) = PE (sh (z j) (TT z τ)) -/ simp only [PE, sh, add_zero, TT_z hz]
lemma sum_out (F : Facts) (S : Finset (Fin N)) (g : _ → ℝ) (h : ∀ i ∈ S, ∀ τ x, g (update τ i x) = g τ) :
    MM ^ #S * ∑ τ ∈ Om N, (∏ j ∈ S, PE (sh (z j) (TT z τ))) * g τ = ∑ τ ∈ Om N, g τ := by
  induction S using induction_on_max_value fun i => (z i).1 with
  --> h : ∀ i ∈ ∅, ∀ (τ : Fin N → ℕ) (x : ℕ), g (update τ i x) = g τ
  --> ⊢ ↑MM ^ #∅ * ∑ τ ∈ Om N, (∏ j ∈ ∅, PE (sh (z j) (TT z τ))) * g τ = ∑ τ ∈ Om N, g τ
  | empty => simp
  | insert i S n m ih =>
    --> i : Fin N;  n : i ∉ S;  m : ∀ x ∈ S, (z x).1 ≤ (z i).1
    --> ih : (∀ i ∈ S, ∀ (τ : Fin N → ℕ) (x : ℕ), g (update τ i x) = g τ) → ↑MM ^ #S * ∑ τ ∈ Om N, (∏ j ∈ S, PE (sh (z j) (TT z τ))) * g τ = ∑ τ ∈ Om N, g τ
    --> h : ∀ i_1 ∈ insert i S, ∀ (τ : Fin N → ℕ) (x : ℕ), g (update τ i_1 x) = g τ
    --> ⊢ ↑MM ^ #(insert i S) * ∑ τ ∈ Om N, (∏ j ∈ insert i S, PE (sh (z j) (TT z τ))) * g τ = ∑ τ ∈ Om N, g τ
    rw [forall_mem_insert] at h
    --> h : (∀ (τ : Fin N → ℕ) (x : ℕ), g (update τ i x) = g τ) ∧ ∀ x ∈ S, ∀ (τ : Fin N → ℕ) (x_1 : ℕ), g (update τ x x_1) = g τ
    rw [← ih h.2, card_insert_of_notMem n, pow_succ, mul_assoc, ← fibre1 i]
    --> ⊢ ↑MM ^ #S * ∑ t ∈ Om N, ∑ c ∈ range MM, (∏ j ∈ insert i S, PE (sh (z j) (TT z (update t i c)))) * g (update t i c) = ↑MM ^ #S * ∑ τ ∈ Om N, (∏ j ∈ S, PE (sh (z j) (TT z τ))) * g τ
    simp only [prod_insert n, PE_prod hz n m, h.1, PE_up hz le_rfl, update_self, ← sum_mul, Pk_sum F, one_mul]
lemma PP_sum (F : Facts) : ∑ τ ∈ Om N, PP z τ = 1 := by
  simpa [Om, (MM_pos F).ne', PP] using sum_out hz F univ (fun _ => 1) (by simp)
lemma dlr (F : Facts) (φ : Env → ℕ → ℝ) (h : Past 0 φ) : Tot z (fun T => φ T (T 0)) = Tot z fun T => mn (T pa) (T pb) (T pc) (φ T) := by
  refine sum_congr rfl fun i _ => ?_
  --> i : Fin N;  x✝ : i ∈ univ
  --> ⊢ Ex z (fun T => φ T (T 0)) (z i) = Ex z (fun T => mn (T pa) (T pb) (T pc) (φ T)) (z i)
  obtain ⟨S, hS⟩ : ∃ S : Finset (Fin N), ∀ j, j ∈ S ↔ (z i).1 < (z j).1 := ⟨_, mem_filter_univ⟩
  let χ (T : Env) (x) := φ T x - mn (T pa) (T pb) (T pc) (φ T)
  have p : Past 0 χ := fun T T' k => by simp only [χ, h T T' k, k pa (by decide), k pb (by decide), k pc (by decide)]
  have u (j) (hj : j = i ∨ (z i).1 < (z j).1) (τ x) : χ (sh (z i) (TT z (update τ j x))) = χ (sh (z i) (TT z τ)) := p _ _ fun e he => by
    --> j : Fin N;  hj : j = i ∨ (z i).1 < (z j).1;  τ : Fin N → ℕ;  x : ℕ;  e : ZS;  he : e.1 ≤ 0.1 ∧ e ≠ 0
    --> ⊢ sh (z i) (TT z (update τ j x)) e = sh (z i) (TT z τ) e
    simp only [sh, TT_up hz]; refine if_neg ?_
    --> ⊢ ¬z i + e = z j
    rcases hj with rfl | hj
    --> x✝ : j ∈ univ;  hS : ∀ (j_1 : Fin N), j_1 ∈ S ↔ (z j).1 < (z j_1).1  ⊢ ¬z j + e = z j
    · simpa using he.2
    --> hj : (z i).1 < (z j).1
    · have := he.1; simp [Prod.ext_iff] at this ⊢; /-> this : e.1 ≤ 0  ⊢ (z i).1 + e.1 = (z j).1 → ¬(z i).2 + e.2 = (z j).2 -/ omega
  have a := sum_out hz F S (fun τ => (∏ j ∈ Sᶜ, PE (sh (z j) (TT z τ))) * χ (sh (z i) (TT z τ)) (τ i)) fun j hj τ x => by
    --> j : Fin N;  hj : j ∈ S;  τ : Fin N → ℕ;  x : ℕ
    --> ⊢ (∏ j_1 ∈ Sᶜ, PE (sh (z j_1) (TT z (update τ j x)))) * χ (sh (z i) (TT z (update τ j x))) (update τ j x i) = (∏ j ∈ Sᶜ, PE (sh (z j) (TT z τ))) * χ (sh (z i) (TT z τ)) (τ i)
    have l := (hS j).1 hj
    --> l : (z i).1 < (z j).1
    rw [u j (.inr l), PE_prod hz (by simpa) (by simp [hS]; omega), update_of_ne (by rintro rfl; /-> hj : i ∈ S;  l : (z i).1 < (z i).1  ⊢ False -/ omega)]
  --> a : ↑MM ^ #S * ∑ τ ∈ Om N, (∏ j ∈ S, PE (sh (z j) (TT z τ))) * ((∏ j ∈ Sᶜ, PE (sh (z j) (TT z τ))) * χ (sh (z i) (TT z τ)) (τ i)) = ∑ τ ∈ Om N, (∏ j ∈ Sᶜ, PE (sh (z j) (TT z τ))) * χ (sh (z i) (TT z τ)) (τ i)
  have b := fibre1 i fun τ => (∏ j ∈ Sᶜ, PE (sh (z j) (TT z τ))) * χ (sh (z i) (TT z τ)) (τ i)
  --> b : ∑ t ∈ Om N, ∑ c ∈ range MM, (∏ j ∈ Sᶜ, PE (sh (z j) (TT z (update t i c)))) * χ (sh (z i) (TT z (update t i c))) (update t i c i) = ↑MM * ∑ t ∈ Om N, (∏ j ∈ Sᶜ, PE (sh (z j) (TT z t))) * χ (sh (z i) (TT z t)) (t i)
  have M : (MM:ℝ) ≠ 0 := by simpa using (MM_pos F).ne'
  rw [sum_eq_zero fun τ _ => ?_] at b
  --> b : 0 = ↑MM * ∑ t ∈ Om N, (∏ j ∈ Sᶜ, PE (sh (z j) (TT z t))) * χ (sh (z i) (TT z t)) (t i)
  · rw [(mul_eq_zero.1 b.symm).resolve_left M] at a
    --> a : ↑MM ^ #S * ∑ τ ∈ Om N, (∏ j ∈ S, PE (sh (z j) (TT z τ))) * ((∏ j ∈ Sᶜ, PE (sh (z j) (TT z τ))) * χ (sh (z i) (TT z τ)) (τ i)) = 0
    have a := (mul_eq_zero.1 a).resolve_left (pow_ne_zero _ M)
    --> a : ∑ τ ∈ Om N, (∏ j ∈ S, PE (sh (z j) (TT z τ))) * ((∏ j ∈ Sᶜ, PE (sh (z j) (TT z τ))) * χ (sh (z i) (TT z τ)) (τ i)) = 0
    simp only [← mul_assoc, prod_mul_prod_compl] at a
    --> a : ∑ x ∈ Om N, (∏ j, PE (sh (z j) (TT z x))) * χ (sh (z i) (TT z x)) (x i) = 0
    simpa only [χ, mul_sub, sum_sub_distrib, sub_eq_zero, Ex, PP, sh, add_zero, TT_z hz] using a
  --> τ : Fin N → ℕ;  x✝ : τ ∈ Om N
  --> ⊢ ∑ c ∈ range MM, (∏ j ∈ Sᶜ, PE (sh (z j) (TT z (update τ i c)))) * χ (sh (z i) (TT z (update τ i c))) (update τ i c i) = 0
  · simp only [← prod_erase_mul Sᶜ _ (show i ∈ Sᶜ by simp [hS]), PE_prod hz (S := Sᶜ.erase i) (i := i) (by simp) (by simp [hS]),
      u i (.inl rfl), PE_up hz le_rfl, update_self, mul_assoc, ← mul_sum]
    --> ⊢ (∏ j ∈ Sᶜ.erase i, PE (sh (z j) (TT z τ))) * ∑ i_1 ∈ range MM, Pk (TT z τ (z i + pa)) (TT z τ (z i + pb)) (TT z τ (z i + pc)) i_1 * χ (sh (z i) (TT z τ)) i_1 = 0
    refine mul_eq_zero_of_right _ ?_
    --> ⊢ ∑ i_1 ∈ range MM, Pk (TT z τ (z i + pa)) (TT z τ (z i + pb)) (TT z τ (z i + pc)) i_1 * χ (sh (z i) (TT z τ)) i_1 = 0
    simp only [χ, mul_sub, sum_sub_distrib, ← sum_mul, Pk_sum F, one_mul]; /-> ⊢ ∑ x ∈ range MM, Pk (TT z τ (z i + pa)) (TT z τ (z i + pb)) (TT z τ (z i + pc)) x * φ (sh (z i) (TT z τ)) x - mn (sh (z i) (TT z τ) pa) (sh (z i) (TT z τ) pb) (sh (z i) (TT z τ) pc) (φ (sh (z i) (TT z τ))) = 0 -/ exact sub_self _

lemma En_eq (F : Facts) (par : ∀ i, ((z i).1 + (z i).2) % 2 = 0) : En z = Tot z (fun T => kin1 (T 0)) + ∑ d ∈ {0, pa, pb, pc}, TotM z d (Lop d) +
    ∑ k ∈ range 13, ∑ j ∈ (range 15).filter (used k · = 1), TotM z (off k j) fun T => vbar k j (T (off k j)) (T 0) := by
  have e (d φ) : TotM z d φ = ∑ τ ∈ Om N, PP z τ * ∑ i, ∑ j, if z j - z i = d then φ (sh (z i) (TT z τ)) else 0 := by
    simp only [mul_sum]; rw [← sum_comm_cycle]; /-> ⊢ TotM z d φ = ∑ x, ∑ y, ∑ z_1 ∈ Om N, PP z z_1 * if z y - z x = d then φ (sh (z x) (TT z z_1)) else 0 -/ simp [TotM, Ex, sub_eq_iff_eq_add']
  simp only [e, Tot, Ex, sum_comm (t := Om N), ← mul_sum]
  --> ⊢ En z = (∑ x ∈ Om N, PP z x * ∑ i, kin1 (sh (z i) (TT z x) 0) + ∑ x ∈ Om N, PP z x * ∑ i ∈ {0, pa, pb, pc}, ∑ i_1, ∑ j, if z j - z i_1 = i then Lop i (sh (z i_1) (TT z x)) else 0) + ∑ x ∈ Om N, PP z x * ∑ i ∈ range 13, ∑ i_1 ∈ range 15 with used i i_1 = 1, ∑ i_2, ∑ j, if z j - z i_2 = off i i_1 then vbar i i_1 (sh (z i_2) (TT z x) (off i i_1)) (sh (z i_2) (TT z x) 0) else 0
  rw [← sum_add_distrib, ← sum_add_distrib]
  --> ⊢ En z = ∑ x ∈ Om N, ((… + …) + …)
  refine sum_congr rfl fun τ _ => ?_
  --> τ : Fin N → ℕ;  x✝ : τ ∈ Om N
  --> ⊢ PP z τ * (∑ i, (kin1 (τ i) + Lap (fun x => PP z (update τ i x)) (τ i)) + VV z vbar τ) = (PP z τ * ∑ i, kin1 (sh (z i) (TT z τ) 0) + PP z τ * ∑ i ∈ {0, pa, pb, pc}, ∑ i_1, ∑ j, if z j - z i_1 = i then Lop i (sh (z i_1) (TT z τ)) else 0) + PP z τ * ∑ i ∈ range 13, ∑ i_1 ∈ range 15 with used i i_1 = 1, ∑ i_2, ∑ j, if z j - z i_2 = off i i_1 then vbar i i_1 (sh (z i_2) (TT z τ) (off i i_1)) (sh (z i_2) (TT z τ) 0) else 0
  rw [← mul_add, ← mul_add, sum_add_distrib]
  --> ⊢ PP z τ * (∑ x, kin1 (τ x) + ∑ x, Lap (fun x_1 => PP z (update τ x x_1)) (τ x) + VV z vbar τ) = PP z τ * ((∑ i, kin1 (sh (z i) (TT z τ) 0) + …) + …)
  refine congrArg _ (congrArg₂ _ (congrArg₂ _ (by simp [sh, TT_z hz]) ?_) ?_)
  --> ⊢ ∑ x, Lap (fun x_1 => PP z (update τ x x_1)) (τ x) = ∑ i ∈ {0, pa, pb, pc}, ∑ i_1, ∑ j, if z j - z i_1 = i then Lop i (sh (z i_1) (TT z τ)) else 0
  · rw [← sum_comm_cycle, sum_comm]
    --> ⊢ … = ∑ y, ∑ x, ∑ z_1 ∈ {0, pa, pb, pc}, if z y - z x = z_1 then Lop z_1 (sh (z x) (TT z τ)) else 0
    refine sum_congr rfl fun j _ => ?_
    --> j : Fin N;  x✝ : j ∈ univ
    --> ⊢ Lap (fun x => PP z (update τ j x)) (τ j) = ∑ x, ∑ z_1 ∈ {0, pa, pb, pc}, if z j - z x = z_1 then Lop z_1 (sh (z x) (TT z τ)) else 0
    have l (τ) : log (PP z τ) = ∑ i, log (PE (sh (z i) (TT z τ))) := log_prod fun _ _ => (Pk_pos F ..).ne'
    trans ∑ i, Lop (z j - z i) (sh (z i) (TT z τ))
    --> ⊢ Lap (fun x => PP z (update τ j x)) (τ j) = ∑ i, Lop (z j - z i) (sh (z i) (TT z τ))
    · have u (i x) : sh (z i) (TT z (update τ j x)) = update (sh (z i) (TT z τ)) (z j - z i) x := by
        ext w; /-> w : ZS  ⊢ sh (z i) (TT z (update τ j x)) w = update (sh (z i) (TT z τ)) (z j - z i) x w -/ simp [sh, TT_up hz, update_apply, eq_sub_iff_add_eq']
      simp only [Lop, Lap, l, u, ← sum_sub_distrib, mul_sum, sh, add_sub_cancel, TT_z hz]
      --> ⊢ ∑ x ∈ range 2, ∑ x_1 ∈ range 2, ∑ i, rate x x_1 (τ j) * (log (PE (update (sh (z i) (TT z τ)) (z j - z i) (τ j))) - log (PE (update (sh (z i) (TT z τ)) (z j - z i) (nbr x x_1 (τ j))))) = ∑ i, ∑ x ∈ range 2, ∑ x_1 ∈ range 2, rate x x_1 (τ j) * (log (PE (update (sh (z i) (TT z τ)) (z j - z i) (τ j))) - log (PE (update (sh (z i) (TT z τ)) (z j - z i) (nbr x x_1 (τ j)))))
      rw [sum_comm_cycle]
    --> ⊢ ∑ i, Lop (z j - z i) (sh (z i) (TT z τ)) = …
    · refine sum_congr rfl fun i _ => ?_
      --> i : Fin N;  x✝ : i ∈ univ
      --> ⊢ Lop (z j - z i) (sh (z i) (TT z τ)) = ∑ z_1 ∈ {0, pa, pb, pc}, if z j - z i = z_1 then Lop z_1 (sh (z i) (TT z τ)) else 0
      rw [sum_ite_eq]; split_ifs with h; /-> h : z j - z i ∈ {0, pa, pb, pc}  ⊢ Lop (z j - z i) (sh (z i) (TT z τ)) = Lop (z j - z i) (sh (z i) (TT z τ)) -/ rfl
      --> h : z j - z i ∉ {0, pa, pb, pc}  ⊢ Lop (z j - z i) (sh (z i) (TT z τ)) = 0
      simp only [mem_insert, mem_singleton, not_or, @eq_comm _ (z j - z i)] at h
      --> h : ¬0 = z j - z i ∧ ¬pa = z j - z i ∧ ¬pb = z j - z i ∧ ¬pc = z j - z i
      simp [Lop, Lap, PE, h]
  --> ⊢ VV z vbar τ = …
  · simp only [sum_comm (t := (univ : Finset (Fin N))) (s := filter _ _), sum_comm (t := (univ : Finset (Fin N))) (s := range 13)]
    --> ⊢ VV z vbar τ = ∑ x, ∑ y, ∑ x_1 ∈ range 13, ∑ x_2 ∈ range 15 with used x_1 x_2 = 1, if z y - z x = off x_1 x_2 then vbar x_1 x_2 (sh (z x) (TT z τ) (off x_1 x_2)) (sh (z x) (TT z τ) 0) else 0
    refine sum_congr rfl fun i _ => ?_
    --> i : Fin N;  x✝ : i ∈ univ
    --> ⊢ ∑ j with inD (z i - z j), vbar (z i - z j).1.toNat ((z i - z j).2 + 7).toNat (τ j) (τ i) = ∑ y, ∑ x ∈ range 13, ∑ x_1 ∈ range 15 with used x x_1 = 1, if z y - z i = off x x_1 then vbar x x_1 (sh (z i) (TT z τ) (off x x_1)) (sh (z i) (TT z τ) 0) else 0
    rw [sum_filter]; refine sum_congr rfl fun j _ => ?_
    --> j : Fin N;  x✝ : j ∈ univ
    --> ⊢ (if inD (z i - z j) then … else 0) = ∑ x ∈ range 13, ∑ x_1 ∈ range 15 with used x x_1 = 1, if z j - z i = off x x_1 then … else 0
    have := par i; have := par j
    --> this✝ : ((z i).1 + (z i).2) % 2 = 0;  this : ((z j).1 + (z j).2) % 2 = 0
    have key (k l) (hk : k ∈ range 13) (hl : l ∈ (range 15).filter (used k · = 1)) :
        z j - z i = off k l ↔ inD (z i - z j) ∧ k = (z i - z j).1.toNat ∧ l = ((z i - z j).2 + 7).toNat := by
      simp [used, off, inD, Prod.ext_iff] at hk hl ⊢; /-> hk : k < 13;  hl : l < 15 ∧ (k + l) % 2 = 1 ∧ (k = 0 → 7 < l)  ⊢ (z j).1 - (z i).1 = -↑k ∧ (z j).2 - (z i).2 = 7 - ↑l ↔ (((z j).1 ≤ (z i).1 ∧ (z i).1 ≤ 12 + (z j).1 ∧ (z j).2 ≤ (z i).2 + 7 ∧ (z i).2 ≤ 7 + (z j).2) ∧ ((z j).1 < (z i).1 ∨ (z j).2 < (z i).2)) ∧ k = ((z i).1 - (z j).1).toNat ∧ l = ((z i).2 - (z j).2 + 7).toNat -/ omega
    symm; split_ifs with h
    --> h : inD (z i - z j)
    --> ⊢ (∑ x ∈ range 13, …) = vbar (z i - z j).1.toNat ((z i - z j).2 + 7).toNat (τ j) (τ i)
    · have m1 : (z i - z j).1.toNat ∈ range 13 := by simp [inD] at h ⊢; /-> h : ((z j).1 ≤ (z i).1 ∧ (z i).1 ≤ 12 + (z j).1 ∧ (z j).2 ≤ (z i).2 + 7 ∧ (z i).2 ≤ 7 + (z j).2) ∧ ((z j).1 < (z i).1 ∨ (z j).2 < (z i).2)  ⊢ (z i).1 - (z j).1 < 13 -/ omega
      have m2 : ((z i - z j).2 + 7).toNat ∈ (range 15).filter (used (z i - z j).1.toNat · = 1) := by
        simp only [inD, Prod.fst_sub, Prod.snd_sub] at h ⊢
        --> h : (0 ≤ (z i).1 - (z j).1 ∧ (z i).1 - (z j).1 ≤ 12 ∧ -7 ≤ (z i).2 - (z j).2 ∧ (z i).2 - (z j).2 ≤ 7) ∧ (0 < (z i).1 - (z j).1 ∨ 0 < (z i).2 - (z j).2)
        --> ⊢ ((z i).2 - (z j).2 + 7).toNat ∈ {x ∈ range 15 | used ((z i).1 - (z j).1).toNat x = 1}
        exact mem_filter.2 ⟨mem_range.2 (by omega), if_pos (by omega)⟩
      have o := (key _ _ m1 m2).2 ⟨h, rfl, rfl⟩
      --> o : z j - z i = off (z i - z j).1.toNat ((z i - z j).2 + 7).toNat
      rw [sum_eq_single_of_mem _ m1 fun k hk n => sum_eq_zero fun l hl => if_neg fun e => n ((key k l hk hl).1 e).2.1,
        sum_eq_single_of_mem _ m2 fun l hl n => if_neg fun e => n ((key _ l m1 hl).1 e).2.2, if_pos o, ← o]
      --> ⊢ vbar (z i - z j).1.toNat ((z i - z j).2 + 7).toNat (sh (z i) (TT z τ) (z j - z i)) (sh (z i) (TT z τ) 0) = …
      simp [sh, TT_z hz]
    --> h : ¬inD (z i - z j)  ⊢ (∑ x ∈ range 13, …) = 0
    · exact sum_eq_zero fun k hk => sum_eq_zero fun l hl => if_neg fun e => h ((key k l hk hl).1 e).1
end

def site (n : ℕ) (i : Fin (2*n^2)) : ZS := (((2*(i % n) + i/n % 2 : ℕ) : ℤ), ((i/n : ℕ) : ℤ))
lemma site_bd {n} (i : Fin (2*n^2)) : i % n < n ∧ i/n < 2*n :=
  ⟨Nat.mod_lt _ (Nat.pos_of_ne_zero (by rintro rfl; exact i.elim0)), Nat.div_lt_of_lt_mul (by linarith [i.2])⟩
lemma site_inj (n) : Injective (site n) := fun i j h => by
  --> ⊢ i = j
  simp only [site, Prod.mk.injEq, Nat.cast_inj] at h
  --> h : 2 * (↑i % n) + ↑i / n % 2 = 2 * (↑j % n) + ↑j / n % 2 ∧ ↑i / n = ↑j / n
  exact Fin.ext (Nat.ext_div_mod h.2 (by omega))
lemma site_par (n i) : ((site n i).1 + (site n i).2) % 2 = 0 := by
  simp only [site]; generalize i % n = a; generalize i / n = b; /-> a b : ℕ  ⊢ (↑(2 * a + b % 2) + ↑b) % 2 = 0 -/ omega
lemma site_surj {n : ℕ} {w : ZS} (h : 0 ≤ w.1 ∧ w.1 < 2*n ∧ 0 ≤ w.2 ∧ w.2 < 2*n ∧ (w.1 + w.2) % 2 = 0) : ∃ j, site n j = w := by
  have a : w.1.toNat/2 < n := by omega
  have b : w.2.toNat < 2*n := by omega
  refine ⟨⟨w.1.toNat/2 + n * w.2.toNat, by nlinarith only [a, b]⟩, ?_⟩
  --> ⊢ site n ⟨w.1.toNat / 2 + n * w.2.toNat, ⋯⟩ = w
  simp only [site, Nat.add_mul_mod_self_left, Nat.add_mul_div_left _ _ (show 0 < n by omega), Nat.mod_eq_of_lt a, Nat.div_eq_of_lt a, Prod.ext_iff]
  --> ⊢ ↑(2 * (w.1.toNat / 2) + (0 + w.2.toNat) % 2) = w.1 ∧ ↑(0 + w.2.toNat) = w.2
  omega
lemma edge_card (d : ZS) (hd : (d.1 + d.2) % 2 = 0) : ∃ c : ℕ, ∀ n, #{i | ¬ ∃ j, site n j = site n i + d} ≤ c * n := by
  obtain ⟨D, hD⟩ : ∃ D, D = d.1.natAbs + d.2.natAbs := ⟨_, rfl⟩
  refine ⟨6*D, fun n => ?_⟩
  --> n : ℕ  ⊢ #{i | ¬∃ j, site n j = site n i + d} ≤ 6 * D * n
  let A (m) := range D ∪ Ico (m-D) m
  have a (m) : #(A m) ≤ 2*D := (card_union_le _ _).trans (by simp; /-> m : ℕ  ⊢ D + (m - (m - D)) ≤ 2 * D -/ omega)
  refine (card_le_card_of_injOn (t := A n ×ˢ range (2*n) ∪ range n ×ˢ A (2*n)) (fun i : Fin _ => (i % n, i/n)) (fun i hi => ?_)
    fun i _ j _ h => Fin.ext (Nat.ext_div_mod (congrArg Prod.snd h) (congrArg Prod.fst h))).trans ?_
  --> i : Fin (2 * n ^ 2);  hi : i ∈ ↑{i | ¬∃ j, site n j = site n i + d}
  --> ⊢ (fun i => (↑i % n, ↑i / n)) i ∈ ↑(A n ×ˢ range (2 * n) ∪ range n ×ˢ A (2 * n))
  · have h := mt site_surj (mem_filter.1 hi).2
    --> h : ¬(0 ≤ (site n i + d).1 ∧ (site n i + d).1 < 2 * ↑n ∧ 0 ≤ (site n i + d).2 ∧ (site n i + d).2 < 2 * ↑n ∧ ((site n i + d).1 + (site n i + d).2) % 2 = 0)
    have b := site_bd i
    --> b : ↑i % n < n ∧ ↑i / n < 2 * n
    simp only [site, Prod.fst_add, Prod.snd_add] at h
    --> h : ¬(0 ≤ ↑(2 * (↑i % n) + ↑i / n % 2) + d.1 ∧ ↑(2 * (↑i % n) + ↑i / n % 2) + d.1 < 2 * ↑n ∧ 0 ≤ ↑(↑i / n) + d.2 ∧ ↑(↑i / n) + d.2 < 2 * ↑n ∧ (↑(2 * (↑i % n) + ↑i / n % 2) + d.1 + (↑(↑i / n) + d.2)) % 2 = 0)
    simp only [mem_coe, A, mem_union, mem_product, mem_range, mem_Ico]
    --> ⊢ (↑i % n < D ∨ n - D ≤ ↑i % n ∧ ↑i % n < n) ∧ ↑i / n < 2 * n ∨ ↑i % n < n ∧ (↑i / n < D ∨ 2 * n - D ≤ ↑i / n ∧ ↑i / n < 2 * n)
    generalize i % n = u at *; generalize i / n = v at *; /-> u v : ℕ;  h : ¬(0 ≤ ↑(2 * u + v % 2) + d.1 ∧ ↑(2 * u + v % 2) + d.1 < 2 * ↑n ∧ 0 ≤ ↑v + d.2 ∧ ↑v + d.2 < 2 * ↑n ∧ (↑(2 * u + v % 2) + d.1 + (↑v + d.2)) % 2 = 0);  b : u < n ∧ v < 2 * n  ⊢ (u < D ∨ n - D ≤ u ∧ u < n) ∧ v < 2 * n ∨ u < n ∧ (v < D ∨ 2 * n - D ≤ v ∧ v < 2 * n) -/ omega
  --> ⊢ #(A n ×ˢ range (2 * n) ∪ range n ×ˢ A (2 * n)) ≤ 6 * D * n
  · grw [card_union_le, card_product, card_product, a, a, card_range, card_range]; /-> ⊢ 2 * D * (2 * n) + n * (2 * D) ≤ 6 * D * n -/ linarith

/-- An inequality up to a term of the order of the perimeter. -/
def Le (a b : ℕ → ℝ) : Prop := ∃ c : ℝ, ∀ n, a n ≤ b n + c * n
lemma Le.sum {ι} {S : Finset ι} {a b : ι → ℕ → ℝ} (h : ∀ i ∈ S, Le (a i) (b i)) : Le (fun n => ∑ i ∈ S, a i n) fun n => ∑ i ∈ S, b i n := by
  choose! c h using h
  --> c : ι → ℝ;  h : ∀ i ∈ S, ∀ (n : ℕ), a i n ≤ b i n + c i * ↑n
  exact ⟨∑ i ∈ S, c i, fun n => by dsimp only; rw [sum_mul, ← sum_add_distrib]; /-> n : ℕ  ⊢ ∑ i ∈ S, a i n ≤ ∑ x ∈ S, (b x n + c x * ↑n) -/ exact sum_le_sum fun i hi => h i hi n⟩
def Loc (φ : Env → ℝ) : Prop := ∃ c, 0 ≤ c ∧ ∀ T : Env, (∀ w, T w < MM) → |φ T| ≤ c
lemma loc_of {φ : Env → ℝ} (S : Finset ZS) (h : ∀ T T' : Env, (∀ w ∈ S, T w = T' w) → φ T = φ T') : Loc φ := by
  obtain ⟨c, k⟩ := Finite.exists_le fun t : S → Fin MM => |φ fun w => if h : w ∈ S then t ⟨w, h⟩ else 0|
  --> c : ℝ;  k : ∀ (i : ↥S → Fin MM), |φ fun w => if h : w ∈ S then ↑(i ⟨w, h⟩) else 0| ≤ c
  refine ⟨|c|, abs_nonneg _, fun T b => le_trans (le_of_eq ?_) ((k fun w => ⟨T w, b w⟩).trans (le_abs_self c))⟩
  --> T : Env;  b : ∀ (w : ZS), T w < MM  ⊢ |φ T| = |φ fun w => if h : w ∈ S then ↑⟨T ↑⟨w, h⟩, ⋯⟩ else 0|
  exact congrArg _ (h _ _ fun w hw => by simp [hw])
lemma Loc.sh {φ} (d) : Loc φ → Loc fun T => φ (sh d T)
  | ⟨c, a, h⟩ => ⟨c, a, fun _ k => h _ fun _ => k _⟩
lemma mask (F : Facts) {φ} (h : Loc φ) (d : ZS) (hd : (d.1 + d.2) % 2 = 0) : ∃ c : ℝ, ∀ n, |TotM (site n) d φ - Tot (site n) φ| ≤ c * n := by
  obtain ⟨c, c0, h⟩ := h
  --> c : ℝ;  c0 : 0 ≤ c;  h : ∀ (T : Env), (∀ (w : ZS), T w < MM) → |φ T| ≤ c
  obtain ⟨e, k⟩ := edge_card d hd
  --> e : ℕ;  k : ∀ (n : ℕ), #{i | ¬∃ j, site n j = site n i + d} ≤ e * n
  refine ⟨c*e, fun n => ?_⟩
  --> n : ℕ  ⊢ |TotM (site n) d φ - Tot (site n) φ| ≤ c * ↑e * ↑n
  rw [TotM, Tot, ← sum_sub_distrib]
  --> ⊢ |∑ x, ((∑ j, if site n j = site n x + d then Ex (site n) φ (site n x) else 0) - Ex (site n) φ (site n x))| ≤ c * ↑e * ↑n
  refine (abs_sum_le_sum_abs _ _).trans (le_trans (b := ∑ i with ¬ ∃ j, site n j = site n i + d, c) ?_ ?_)
  --> ⊢ ∑ i, |(∑ j, if site n j = site n i + d then Ex (site n) φ (site n i) else 0) - Ex (site n) φ (site n i)| ≤ ∑ i with ¬∃ j, site n j = site n i + d, c
  · rw [sum_filter]; refine sum_le_sum fun i _ => ?_
    --> i : Fin (2 * n ^ 2);  x✝ : i ∈ univ  ⊢ … ≤ if ¬∃ j, site n j = site n i + d then c else 0
    split_ifs with o
    --> o : ∃ j, site n j = site n i + d
    --> ⊢ |(∑ j, if site n j = site n i + d then Ex (site n) φ (site n i) else 0) - Ex (site n) φ (site n i)| ≤ 0
    · obtain ⟨j, o⟩ := o; /-> j : Fin (2 * n ^ 2);  o : site n j = site n i + d -/ simp [← o, (site_inj n).eq_iff]
    --> o : ¬∃ j, site n j = site n i + d
    --> ⊢ |(∑ j, if site n j = site n i + d then Ex (site n) φ (site n i) else 0) - Ex (site n) φ (site n i)| ≤ c
    · rw [sum_eq_zero fun j _ => if_neg fun e => o ⟨j, e⟩, zero_sub, abs_neg, ← one_mul c, ← PP_sum (site_inj n) F, sum_mul]
      --> ⊢ |Ex (site n) φ (site n i)| ≤ ∑ i ∈ Om (2 * n ^ 2), PP (site n) i * c
      refine (abs_sum_le_sum_abs _ _).trans (sum_le_sum fun τ t => ?_)
      --> τ : Fin (2 * n ^ 2) → ℕ;  t : τ ∈ Om (2 * n ^ 2)
      --> ⊢ |PP (site n) τ * φ (sh (site n i) (TT (site n) τ))| ≤ PP (site n) τ * c
      rw [abs_mul, abs_of_pos (PP_pos _ F τ)]
      --> ⊢ PP (site n) τ * |φ (sh (site n i) (TT (site n) τ))| ≤ PP (site n) τ * c
      exact mul_le_mul_of_nonneg_left (h _ fun _ => TT_lt _ F t _) (PP_pos _ F τ).le
  --> ⊢ ∑ i with ¬∃ j, site n j = site n i + d, c ≤ c * ↑e * ↑n
  · grw [sum_const, nsmul_eq_mul, k n]; push_cast; /-> ⊢ ↑e * ↑n * c ≤ c * ↑e * ↑n -/ linarith
lemma mask_le (F : Facts) {φ} (h : Loc φ) (d : ZS) (hd : (d.1 + d.2) % 2 = 0) : Le (fun n => TotM (site n) d φ) fun n => Tot (site n) φ :=
  (mask F h d hd).imp fun c h n => by linarith [(abs_le.1 (h n)).2]
lemma shift_le (F : Facts) (φ) (h : Loc φ) (d : ZS) (hd : (d.1 + d.2) % 2 = 0) : ∃ c : ℝ, ∀ n,
    Tot (site n) (fun T => φ (sh d T)) ≤ Tot (site n) φ + c * n ∧ Tot (site n) φ ≤ Tot (site n) (fun T => φ (sh d T)) + c * n := by
  obtain ⟨a, ha⟩ := mask F (h.sh d) d hd
  --> a : ℝ
  --> ha : ∀ (n : ℕ), |(TotM (site n) d fun T => φ (sh d T)) - Tot (site n) fun T => φ (sh d T)| ≤ a * ↑n
  obtain ⟨b, hb⟩ := mask F h (-d) (by simp only [Prod.fst_neg, Prod.snd_neg]; /-> ⊢ (-d.1 + -d.2) % 2 = 0 -/ omega)
  --> b : ℝ;  hb : ∀ (n : ℕ), |TotM (site n) (-d) φ - Tot (site n) φ| ≤ b * ↑n
  refine ⟨a+b, fun n => ?_⟩
  --> n : ℕ
  --> ⊢ (Tot (site n) fun T => φ (sh d T)) ≤ Tot (site n) φ + (a + b) * ↑n ∧ Tot (site n) φ ≤ (Tot (site n) fun T => φ (sh d T)) + (a + b) * ↑n
  have : TotM (site n) d (fun T => φ (sh d T)) = TotM (site n) (-d) φ := by
    rw [TotM, sum_comm]
    --> ⊢ (∑ y, ∑ x, if site n y = site n x + d then Ex (site n) (fun T => φ (sh d T)) (site n x) else 0) = TotM (site n) (-d) φ
    refine sum_congr rfl fun j _ => sum_congr rfl fun i _ => ite_congr (by rw [eq_add_neg_iff_add_eq, @eq_comm _ (site n j)]) (fun e => ?_) fun _ => rfl
    --> j : Fin (2 * n ^ 2);  x✝¹ : j ∈ univ;  i : Fin (2 * n ^ 2);  x✝ : i ∈ univ
    --> e : site n i = site n j + -d
    --> ⊢ Ex (site n) (fun T => φ (sh d T)) (site n i) = Ex (site n) φ (site n j)
    unfold Ex sh; /-> ⊢ (∑ τ ∈ Om (2 * n ^ 2), PP (site n) τ * (fun T => φ fun e => T (d + e)) fun e => TT (site n) τ (site n i + e)) = ∑ τ ∈ Om (2 * n ^ 2), PP (site n) τ * φ fun e => TT (site n) τ (site n j + e) -/ simp [e, add_assoc]
  obtain ⟨_, _⟩ := abs_le.1 (ha n); obtain ⟨_, _⟩ := abs_le.1 (hb n)
  --> left✝¹ : -(a * ↑n) ≤ (TotM (site n) d fun T => φ (sh d T)) - Tot (site n) fun T => φ (sh d T)
  --> right✝¹ : ((TotM (site n) d fun T => φ (sh d T)) - Tot (site n) fun T => φ (sh d T)) ≤ a * ↑n
  --> left✝ : -(b * ↑n) ≤ TotM (site n) (-d) φ - Tot (site n) φ
  --> right✝ : TotM (site n) (-d) φ - Tot (site n) φ ≤ b * ↑n
  constructor <;> linarith

lemma dlr_at (F : Facts) (d : ZS) (hd : (d.1 + d.2) % 2 = 0) (φ : Env → ℕ → ℝ) (S : Finset ZS) (hS : ∀ e ∈ S, e.1 ≤ d.1 ∧ e ≠ d)
    (h : ∀ T T' : Env, (∀ w ∈ S, T w = T' w) → φ T = φ T') :
    Le (fun n => Tot (site n) fun T => φ T (T d)) fun n => Tot (site n) fun T => mn (T (d+pa)) (T (d+pb)) (T (d+pc)) (φ T) := by
  have p : ((-d).1 + (-d).2) % 2 = 0 := by simp only [Prod.fst_neg, Prod.snd_neg]; omega
  obtain ⟨a, ha⟩ := shift_le F (fun T => φ T (T d)) (loc_of (insert d S) fun T T' k => by
    --> T T' : Env;  k : ∀ w ∈ insert d S, T w = T' w  ⊢ φ T (T d) = φ T' (T' d)
    rw [forall_mem_insert] at k; rw [h T T' k.2, k.1]) (-d) p
  --> a : ℝ
  --> ha : ∀ (n : ℕ), (Tot (site n) fun T => φ (sh (-d) T) (sh (-d) T d)) ≤ (Tot (site n) fun T => φ T (T d)) + a * ↑n ∧ (Tot (site n) fun T => φ T (T d)) ≤ (Tot (site n) fun T => φ (sh (-d) T) (sh (-d) T d)) + a * ↑n
  obtain ⟨b, hb⟩ := shift_le F (fun T => mn (T (d+pa)) (T (d+pb)) (T (d+pc)) (φ T)) (loc_of (S ∪ {d+pa, d+pb, d+pc}) fun T T' k => by
    --> T T' : Env;  k : ∀ w ∈ S ∪ {d + pa, d + pb, d + pc}, T w = T' w
    --> ⊢ mn (T (d + pa)) (T (d + pb)) (T (d + pc)) (φ T) = mn (T' (d + pa)) (T' (d + pb)) (T' (d + pc)) (φ T')
    rw [h T T' fun w m => k w (mem_union_left _ m), k, k, k] <;> simp) (-d) p
  --> b : ℝ
  --> hb : ∀ (n : ℕ), (Tot (site n) fun T => mn (sh (-d) T (d + pa)) (sh (-d) T (d + pb)) (sh (-d) T (d + pc)) (φ (sh (-d) T))) ≤ (Tot (site n) fun T => mn (T (d + pa)) (T (d + pb)) (T (d + pc)) (φ T)) + b * ↑n ∧ (Tot (site n) fun T => mn (T (d + pa)) (T (d + pb)) (T (d + pc)) (φ T)) ≤ (Tot (site n) fun T => mn (sh (-d) T (d + pa)) (sh (-d) T (d + pb)) (sh (-d) T (d + pc)) (φ (sh (-d) T))) + b * ↑n
  refine ⟨a+b, fun n => ?_⟩
  --> n : ℕ  ⊢ … n ≤ (fun n => …) n + (a + b) * ↑n
  have := dlr (site_inj n) F (fun T => φ (sh (-d) T)) fun T T' k => h _ _ fun w m => k _ (by simpa [neg_add_eq_zero, eq_comm] using hS w m)
  --> this : (Tot (site n) fun T => φ (sh (-d) T) (T 0)) = Tot (site n) fun T => mn (T pa) (T pb) (T pc) (φ (sh (-d) T))
  have u := (ha n).2; have v := (hb n).1
  --> u : (Tot (site n) fun T => φ T (T d)) ≤ (Tot (site n) fun T => φ (sh (-d) T) (sh (-d) T d)) + a * ↑n
  --> v : (Tot (site n) fun T => mn (sh (-d) T (d + pa)) (sh (-d) T (d + pb)) (sh (-d) T (d + pc)) (φ (sh (-d) T))) ≤ (Tot (site n) fun T => mn (T (d + pa)) (T (d + pb)) (T (d + pc)) (φ T)) + b * ↑n
  simp only [sh, neg_add_cancel, neg_add_cancel_left] at u v
  --> u : (Tot (site n) fun T => φ T (T d)) ≤ (Tot (site n) fun T => φ (sh (-d) T) (T 0)) + a * ↑n
  --> v : (Tot (site n) fun T => mn (T pa) (T pb) (T pc) (φ (sh (-d) T))) ≤ …
  linarith

lemma QQ_le (F : Facts) (r) : Le (fun _ => 0) fun n => Tot (site n) fun T => QQ r (T pa) (T pb) (T pc) := by
  let U (T : Env) := UU r 0 (T pa) (T pb) (T pc) - um r 0 (T pc)
  let V (T : Env) := UU r 1 (T pa) (T pb) (T pc) - um r 1 (T pa)
  have e1 : pa + pc = pb := rfl
  have e2 : pc + pa = pb := rfl
  have m (a b c v y) (k : ℝ) : mn a b c (fun x => k * uu r v y x) = k * (UU r v a b c - um r v y) := by
    simp only [mn, mul_left_comm _ k, ← mul_sum]; /-> ⊢ k * ∑ i ∈ range MM, Pk a b c i * uu r v y i = k * (UU r v a b c - um r v y) -/ simp only [uu, UU, mn, mul_sub, sum_sub_distrib, ← sum_mul, Pk_sum F, one_mul]
  obtain ⟨a, ha⟩ := dlr_at F pa rfl (fun T x => su r * uu r 1 (T pb) (T pc) * uu r 0 (T pb) x) {pb, pc} (by decide) (by simp +contextual)
  --> a : ℝ
  --> ha : ∀ (n : ℕ), (fun n => Tot (site n) fun T => su r * uu r 1 (T pb) (T pc) * uu r 0 (T pb) (T pa)) n ≤ (fun n => Tot (site n) fun T => mn (T (pa + pa)) (T (pa + pb)) (T (pa + pc)) fun x => su r * uu r 1 (T pb) (T pc) * uu r 0 (T pb) x) n + a * ↑n
  obtain ⟨b, hb⟩ := dlr_at F pc rfl (fun T x => su r * U (sh pa T) * uu r 1 (T pb) x) {pb, pa+pa, pa+pb} (by decide) (by simp +contextual [U, sh, e1])
  --> b : ℝ
  --> hb : ∀ (n : ℕ), (fun n => Tot (site n) fun T => su r * U (sh pa T) * uu r 1 (T pb) (T pc)) n ≤ (fun n => Tot (site n) fun T => mn (T (pc + pa)) (T (pc + pb)) (T (pc + pc)) fun x => su r * U (sh pa T) * uu r 1 (T pb) x) n + b * ↑n
  obtain ⟨c, hc⟩ := shift_le F (fun T => sw r * U T ^ 2) (loc_of {pa, pb, pc} (by simp +contextual [U])) pa rfl
  --> c : ℝ
  --> hc : ∀ (n : ℕ), (Tot (site n) fun T => sw r * U (sh pa T) ^ 2) ≤ (Tot (site n) fun T => sw r * U T ^ 2) + c * ↑n ∧ (Tot (site n) fun T => sw r * U T ^ 2) ≤ (Tot (site n) fun T => sw r * U (sh pa T) ^ 2) + c * ↑n
  obtain ⟨d, hd⟩ := shift_le F (fun T => sw r * V T ^ 2) (loc_of {pa, pb, pc} (by simp +contextual [V])) pc rfl
  --> d : ℝ
  --> hd : ∀ (n : ℕ), (Tot (site n) fun T => sw r * V (sh pc T) ^ 2) ≤ (Tot (site n) fun T => sw r * V T ^ 2) + d * ↑n ∧ (Tot (site n) fun T => sw r * V T ^ 2) ≤ (Tot (site n) fun T => sw r * V (sh pc T) ^ 2) + d * ↑n
  refine ⟨a+b+c+d, fun n => ?_⟩
  --> n : ℕ
  --> ⊢ (fun x => 0) n ≤ (fun n => Tot (site n) fun T => QQ r (T pa) (T pb) (T pc)) n + (a + b + c + d) * ↑n
  have ha := ha n; have hb := hb n
  --> ha : (fun n => Tot (site n) fun T => su r * uu r 1 (T pb) (T pc) * uu r 0 (T pb) (T pa)) n ≤ (fun n => Tot (site n) fun T => mn (T (pa + pa)) (T (pa + pb)) (T (pa + pc)) fun x => su r * uu r 1 (T pb) (T pc) * uu r 0 (T pb) x) n + a * ↑n
  --> hb : (fun n => Tot (site n) fun T => su r * U (sh pa T) * uu r 1 (T pb) (T pc)) n ≤ (fun n => Tot (site n) fun T => mn (T (pc + pa)) (T (pc + pb)) (T (pc + pc)) fun x => su r * U (sh pa T) * uu r 1 (T pb) x) n + b * ↑n
  simp only [m] at ha hb
  --> ha : (Tot (site n) …) ≤ (Tot (site n) fun T => su r * uu r 1 (T pb) (T pc) * (UU r 0 (T (pa + pa)) (T (pa + pb)) (T (pa + pc)) - um r 0 (T pb))) + a * ↑n
  --> hb : (Tot (site n) …) ≤ (Tot (site n) fun T => su r * U (sh pa T) * (UU r 1 (T (pc + pa)) (T (pc + pb)) (T (pc + pc)) - um r 1 (T pb))) + b * ↑n
  have k : Tot (site n) (fun T => su r * U (sh pa T) * V (sh pc T)) ≤ Tot (site n) fun T => sw r * U (sh pa T) ^ 2 + sw r * V (sh pc T) ^ 2 :=
    Tot_mono _ F fun T _ => by
      --> T : Env;  x✝ : ∀ (w : ZS), T w < MM
      --> ⊢ su r * U (sh pa T) * V (sh pc T) ≤ sw r * U (sh pa T) ^ 2 + sw r * V (sh pc T) ^ 2
      generalize U _ = u; generalize V _ = v; unfold sw
      --> u v : ℝ  ⊢ su r * u * v ≤ |su r| / 2 * u ^ 2 + |su r| / 2 * v ^ 2
      linear_combination ((u+v)^2/4) * le_abs_self (su r) + ((u-v)^2/4) * neg_le_abs (su r)
  have e (T : Env) : QQ r (T pa) (T pb) (T pc) = sw r * U T ^ 2 + sw r * V T ^ 2 - su r * uu r 1 (T pb) (T pc) * uu r 0 (T pb) (T pa) := by simp only [QQ, U, V]; /-> ⊢ sw r * ((UU r 0 (T pa) (T pb) (T pc) - um r 0 (T pc)) ^ 2 + (UU r 1 (T pa) (T pb) (T pc) - um r 1 (T pa)) ^ 2) - su r * (uu r 0 (T pb) (T pa) * uu r 1 (T pb) (T pc)) = sw r * (UU r 0 (T pa) (T pb) (T pc) - um r 0 (T pc)) ^ 2 + sw r * (UU r 1 (T pa) (T pb) (T pc) - um r 1 (T pa)) ^ 2 - … -/ ring
  have x (T : Env) : su r * uu r 1 (T pb) (T pc) * (UU r 0 (T (pa+pa)) (T (pa+pb)) (T (pa+pc)) - um r 0 (T pb)) = su r * U (sh pa T) * uu r 1 (T pb) (T pc) := mul_right_comm ..
  have y (T : Env) : UU r 1 (T (pc+pa)) (T (pc+pb)) (T (pc+pc)) - um r 1 (T pb) = V (sh pc T) := rfl
  simp only [x, y] at ha hb
  --> ha : … ≤ (Tot (site n) fun T => su r * U (sh pa T) * uu r 1 (T pb) (T pc)) + a * ↑n
  --> hb : … ≤ (Tot (site n) fun T => su r * U (sh pa T) * V (sh pc T)) + b * ↑n
  simp only [e, Tot_add, Tot_sub] at k ⊢
  --> k : … ≤ (Tot (site n) fun T => sw r * U (sh pa T) ^ 2) + Tot (site n) fun T => sw r * V (sh pc T) ^ 2
  --> ⊢ 0 ≤ (((Tot (site n) fun T => sw r * U T ^ 2) + Tot (site n) fun T => sw r * V T ^ 2) - Tot (site n) fun T => su r * uu r 1 (T pb) (T pc) * uu r 0 (T pb) (T pa)) + (a + b + c + d) * ↑n
  linarith only [ha, hb, k, (hc n).1, (hd n).1]

lemma En_le (F : Facts) : Le (fun n => En (site n)) fun n => 2*n^2*EU := by
  have par {k j} (h : j ∈ (range 15).filter (used k · = 1)) : ((off k j).1 + (off k j).2) % 2 = 0 := by
    have := (mem_filter.1 h).2; unfold used at this; split_ifs at this; simp only [off]; /-> h✝ : (k + j) % 2 = 1 ∧ (0 < k ∨ 7 < j);  this : 1 = 1  ⊢ (-↑k + (7 - ↑j)) % 2 = 0 -/ omega
  let o (k j a) : ℝ := if near k j = 1 then 0 else otf k j a
  obtain ⟨c1, h1⟩ := Le.sum (S := {0, pa, pb, pc}) fun d hd => mask_le F (φ := Lop d) (loc_of {d, 0, pa, pb, pc} (by simp +contextual [Lop, PE, update_apply])) d (by revert d; /-> ⊢ ∀ d ∈ {0, pa, pb, pc}, (d.1 + d.2) % 2 = 0 -/ decide)
  --> c1 : ℝ
  --> h1 : ∀ (n : ℕ), (fun n => ∑ i ∈ {0, pa, pb, pc}, TotM (site n) i (Lop i)) n ≤ (fun n => ∑ i ∈ {0, pa, pb, pc}, Tot (site n) (Lop i)) n + c1 * ↑n
  obtain ⟨c2, h2⟩ := Le.sum (S := range 13) fun k _ => Le.sum fun j hj =>
    mask_le F (φ := fun T => vbar k j (T (off k j)) (T 0)) (loc_of {0, off k j} (by simp +contextual)) _ (@par k j hj)
  --> c2 : ℝ
  --> h2 : ∀ (n : ℕ), (fun n => ∑ i ∈ range 13, ∑ i_1 ∈ range 15 with used i i_1 = 1, TotM (site n) (off i i_1) fun T => vbar i i_1 (T (off i i_1)) (T 0)) n ≤ (fun n => ∑ i ∈ range 13, ∑ i_1 ∈ range 15 with used i i_1 = 1, Tot (site n) fun T => vbar i i_1 (T (off i i_1)) (T 0)) n + c2 * ↑n
  obtain ⟨c3, h3⟩ := Le.sum (S := range 13) fun k _ => Le.sum (a := fun j n => Tot (site n) fun T => o k j (T (off k j))) (b := fun j n => Tot (site n) fun T => o k j (T 0)) fun j hj =>
    (shift_le F (fun T => o k j (T 0)) (loc_of {0} (by simp +contextual)) _ (@par k j hj)).imp fun c h n => by simpa [sh] using (h n).1
  --> c3 : ℝ
  --> h3 : ∀ (n : ℕ), (fun n => ∑ i ∈ range 13, ∑ i_1 ∈ range 15 with used i i_1 = 1, Tot (site n) fun T => o i i_1 (T (off i i_1))) n ≤ (fun n => ∑ i ∈ range 13, ∑ i_1 ∈ range 15 with used i i_1 = 1, Tot (site n) fun T => o i i_1 (T 0)) n + c3 * ↑n
  obtain ⟨c4, h4⟩ := Le.sum (S := range NK) fun r _ => QQ_le F r
  --> c4 : ℝ
  --> h4 : ∀ (n : ℕ), (fun n => ∑ i ∈ range NK, 0) n ≤ (fun n => ∑ i ∈ range NK, Tot (site n) fun T => QQ i (T pa) (T pb) (T pc)) n + c4 * ↑n
  obtain ⟨c5, h5⟩ := shift_le F (fun T => hv 0 (T pa) (T 0)) (loc_of {0, pa} (by simp +contextual)) pc rfl
  --> c5 : ℝ
  --> h5 : ∀ (n : ℕ), (Tot (site n) fun T => hv 0 (sh pc T pa) (sh pc T 0)) ≤ (Tot (site n) fun T => hv 0 (T pa) (T 0)) + c5 * ↑n ∧ (Tot (site n) fun T => hv 0 (T pa) (T 0)) ≤ (Tot (site n) fun T => hv 0 (sh pc T pa) (sh pc T 0)) + c5 * ↑n
  obtain ⟨c6, h6⟩ := shift_le F (fun T => hv 2 (T pc) (T 0)) (loc_of {0, pc} (by simp +contextual)) pa rfl
  --> c6 : ℝ
  --> h6 : ∀ (n : ℕ), (Tot (site n) fun T => hv 2 (sh pa T pc) (sh pa T 0)) ≤ (Tot (site n) fun T => hv 2 (T pc) (T 0)) + c6 * ↑n ∧ (Tot (site n) fun T => hv 2 (T pc) (T 0)) ≤ (Tot (site n) fun T => hv 2 (sh pa T pc) (sh pa T 0)) + c6 * ↑n
  refine ⟨c1+c2+c3+c4+c5+c6, fun n => ?_⟩
  --> n : ℕ  ⊢ (fun n => En (site n)) n ≤ (fun n => 2 * ↑n ^ 2 * EU) n + (c1 + c2 + c3 + c4 + c5 + c6) * ↑n
  have a1 := dlr (site_inj n) F (fun T => eloc (T pa) (T pb) (T pc)) fun T T' k => by simp only [k pa (by decide), k pb (by decide), k pc (by decide)]
  --> a1 : (Tot (site n) fun T => eloc (T pa) (T pb) (T pc) (T 0)) = Tot (site n) fun T => mn (T pa) (T pb) (T pc) (eloc (T pa) (T pb) (T pc))
  have a2 := Tot_mono (site n) F fun T h => local_le F (h pa) (h pb) (h pc)
  --> a2 : (Tot (site n) fun T => mn (T pa) (T pb) (T pc) (eloc (T pa) (T pb) (T pc)) + ∑ r ∈ range NK, QQ r (T pa) (T pb) (T pc)) ≤ Tot (site n) fun T => EU + hv 2 (T pb) (T pa) + hv 0 (T pb) (T pc)
  have a3 : Tot (site n) (fun _ => EU) = 2*n^2*EU := by simp [Tot, Ex, ← sum_mul, PP_sum (site_inj n) F]
  --> a3 : (Tot (site n) fun x => EU) = 2 * ↑n ^ 2 * EU
  have a4 (T : Env) (h : ∀ w, T w < MM) : kin1 (T 0) + ∑ d ∈ {0, pa, pb, pc}, Lop d T + ∑ k ∈ range 13, ∑ j ∈ (range 15).filter (used k · = 1),
      (vbar k j (T (off k j)) (T 0) + o k j (T 0) - o k j (T (off k j))) + hv 0 (T pa) (T 0) + hv 2 (T pc) (T 0) ≤ eloc (T pa) (T pb) (T pc) (T 0) := by
    have b : ∑ k ∈ range 13, ∑ j ∈ (range 15).filter (used k · = 1), (vbar k j (T (off k j)) (T 0) + o k j (T 0) - o k j (T (off k j))) ≤
        ∑ k ∈ range 13, ∑ j ∈ range 15, ((if near k j = 1 then vbar k j (T (off k j)) (T 0) else 0) + if used k j = near k j then 0 else otf k j (T 0) + otg k j (T 0)) := by
      refine sum_le_sum fun k hk => ?_
      --> k : ℕ;  hk : k ∈ range 13
      --> ⊢ ∑ j ∈ range 15 with used k j = 1, (vbar k j (T (off k j)) (T 0) + o k j (T 0) - o k j (T (off k j))) ≤ ∑ j ∈ range 15, ((if near k j = 1 then vbar k j (T (off k j)) (T 0) else 0) + if used k j = near k j then 0 else otf k j (T 0) + otg k j (T 0))
      rw [sum_filter]; refine sum_le_sum fun j hj => ?_
      --> j : ℕ;  hj : j ∈ range 15  ⊢ (if used k j = 1 then … - o k j (T (off k j)) else 0) ≤ … + …
      have f := F.2.2.2.2.2.2.2.2.2.1 _ (h (off k j)) k (mem_range.1 hk) j (mem_range.1 hj)
      --> f : used k j = near k j ∨ ∀ x < MM, vbar k j (T (off k j)) x ≤ otf k j (T (off k j)) + otg k j x
      have : (used k j = 1 ∧ near k j = 0) ∨ (used k j = 1 ∧ near k j = 1) ∨ (used k j = 0 ∧ near k j = 0) := by
        clear * - k j; unfold used near; /-> ⊢ (if (k + j) % 2 = 1 ∧ (0 < k ∨ 7 < j) then 1 else 0) = 1 ∧ (if k = 1 ∧ (j = 6 ∨ j = 8) ∨ k = 2 ∧ j = 7 then 1 else 0) = 0 ∨ (if (k + j) % 2 = 1 ∧ (0 < k ∨ 7 < j) then 1 else 0) = 1 ∧ (if k = 1 ∧ (j = 6 ∨ j = 8) ∨ k = 2 ∧ j = 7 then 1 else 0) = 1 ∨ (if (k + j) % 2 = 1 ∧ (0 < k ∨ 7 < j) then 1 else 0) = 0 ∧ (if k = 1 ∧ (j = 6 ∨ j = 8) ∨ k = 2 ∧ j = 7 then 1 else 0) = 0 -/ split_ifs <;> omega
      rcases this with e | e | e <;> simp [o, e]
      --> e : used k j = 1 ∧ near k j = 0
      --> ⊢ vbar k j (T (off k j)) (T 0) + otf k j (T 0) ≤ otf k j (T 0) + otg k j (T 0) + otf k j (T (off k j))
      linarith only [f.resolve_left (by simp [e]) _ (h 0)]
    conv_rhs at b => simp only [sum_add_distrib]
    --> b : … ≤ (∑ x ∈ range 13, ∑ x_1 ∈ range 15, if near x x_1 = 1 then vbar x x_1 (T (off x x_1)) (T 0) else 0) + ∑ x ∈ range 13, ∑ x_1 ∈ range 15, if used x x_1 = near x x_1 then 0 else otf x x_1 (T 0) + otg x x_1 (T 0)
    have c (g : ℕ → ℕ → ℝ) : ∑ k ∈ range 13, ∑ j ∈ range 15, (if near k j = 1 then g k j else 0) = g 1 6 + g 1 8 + g 2 7 := by simp [sum_range_succ, near]
    rw [c, show off 1 6 = pa from rfl, show off 1 8 = pc from rfl, show off 2 7 = pb from rfl] at b
    --> b : … ≤ vbar 1 6 (T pa) (T 0) + vbar 1 8 (T pc) (T 0) + vbar 2 7 (T pb) (T 0) + …
    have d : ∑ d ∈ {0, pa, pb, pc}, Lop d T = Lap (Pk (T pa) (T pb) (T pc)) (T 0) + (Lap (Pk · (T pb) (T pc) (T 0)) (T pa) +
        (Lap (Pk (T pa) · (T pc) (T 0)) (T pb) + Lap (Pk (T pa) (T pb) · (T 0)) (T pc))) := by
      rw [sum_insert (by decide), sum_insert (by decide), sum_pair (by decide)]; /-> ⊢ Lop 0 T + (Lop pa T + (Lop pb T + Lop pc T)) = … -/ rfl
    unfold eloc el one; /-> ⊢ … ≤ Lap (Pk (T pa) (T pb) (T pc)) (T 0) + vbar 1 6 (T pa) (T 0) + vbar 2 7 (T pb) (T 0) + vbar 1 8 (T pc) (T 0) + (kin1 (T 0) + ∑ k ∈ range 13, ∑ j ∈ range 15, if used k j = near k j then 0 else otf k j (T 0) + otg k j (T 0)) + hv 0 (T pa) (T 0) + hv 2 (T pc) (T 0) + Lap (fun x => Pk x (T pb) (T pc) (T 0)) (T pa) + Lap (fun x => Pk (T pa) x (T pc) (T 0)) (T pb) + Lap (fun x => Pk (T pa) (T pb) x (T 0)) (T pc) -/ linarith only [b, d]
  have a4 := Tot_mono (site n) F a4
  --> a4 : (Tot (site n) fun T => …) ≤ Tot (site n) fun T => eloc (T pa) (T pb) (T pc) (T 0)
  have h5 := (h5 n).1; have h6 := (h6 n).1; have h4 := h4 n
  --> h5 : (Tot (site n) fun T => hv 0 (sh pc T pa) (sh pc T 0)) ≤ (Tot (site n) fun T => hv 0 (T pa) (T 0)) + c5 * ↑n
  --> h6 : (Tot (site n) fun T => hv 2 (sh pa T pc) (sh pa T 0)) ≤ (Tot (site n) fun T => hv 2 (T pc) (T 0)) + c6 * ↑n
  --> h4 : (fun n => ∑ i ∈ range NK, 0) n ≤ (fun n => ∑ i ∈ range NK, Tot (site n) fun T => QQ i (T pa) (T pb) (T pc)) n + c4 * ↑n
  simp only [Tot_add, Tot_sub, Tot_sum, sum_add_distrib, sum_sub_distrib] at a2 a4
  --> a2 : ((Tot (site n) fun T => …) + ∑ i ∈ range NK, Tot (site n) fun T => QQ i (T pa) (T pb) (T pc)) ≤ ((Tot (site n) fun T => EU) + Tot (site n) fun T => hv 2 (T pb) (T pa)) + Tot (site n) fun T => hv 0 (T pb) (T pc)
  simp only [sh, add_zero, show pa + pc = pb from rfl, show pc + pa = pb from rfl, sum_const_zero] at h5 h6 h4
  --> h5 : (Tot (site n) fun T => hv 0 (T pb) (T pc)) ≤ (Tot (site n) fun T => hv 0 (T pa) (T 0)) + c5 * ↑n
  --> h6 : (Tot (site n) fun T => hv 2 (T pb) (T pa)) ≤ (Tot (site n) fun T => hv 2 (T pc) (T 0)) + c6 * ↑n
  --> h4 : 0 ≤ (∑ i ∈ range NK, Tot (site n) fun T => QQ i (T pa) (T pb) (T pc)) + c4 * ↑n
  linarith only [En_eq (site_inj n) F (site_par n), h1 n, h2 n, h3 n, h4, h5, h6, a1, a2, a3, a4]
end

noncomputable section
open Numerics Finset MeasureTheory Real
/-! ## Smooth hat functions -/
open scoped Topology ContDiff

structure Stp (S : ℝ → ℝ) : Prop where
  c : Continuous S
  lo : ∀ t, t ≤ 0 → S t = 0
  hi : ∀ t, 1 ≤ t → S t = 1
  nn : ∀ t, 0 ≤ S t
  le : ∀ t, S t ≤ 1
structure Smo (S : ℝ → ℝ) (κ : ℝ) : Prop where
  s : Stp S
  c : ContDiff ℝ ∞ S
  z : ∀ t, t ≤ 0 ∨ 1 ≤ t → deriv S t = 0
  nn : ∀ t, 0 ≤ deriv S t
  le : ∀ t, deriv S t ≤ κ
lemma Smo.d {S κ} (h : Smo S κ) : Differentiable ℝ S := h.c.differentiable (by simp)
lemma smo_ex {κ : ℝ} (h : 1 < κ) : ∃ S, Smo S κ := by
  let b : ContDiffBump (1/2 : ℝ) := ⟨1/2/κ, 1/2, by positivity, div_lt_self (by norm_num) h⟩
  have c : Continuous (b.normed volume) := b.continuous_normed
  have d (t) := (c.integral_hasStrictDerivAt 0 t).hasDerivAt
  --> d : ∀ (t : ℝ), HasDerivAt (fun u => ∫ (x : ℝ) in 0..u, b.normed volume x) (b.normed volume t) t
  have e := deriv_eq d
  --> e : (deriv fun u => ∫ (x : ℝ) in 0..u, b.normed volume x) = b.normed volume
  have z (t : ℝ) (h : t ≤ 0 ∨ 1 ≤ t) : b.normed volume t = 0 := by
    rw [b.normed_def, b.zero_of_le_dist, zero_div]
    --> ⊢ b.rOut ≤ dist t (1 / 2)
    change 1/2 ≤ |t - 1/2|
    exact le_abs'.2 (h.imp (fun _ => by linarith) fun _ => by linarith)
  have lo (t : ℝ) (h : t ≤ 0) : ∫ x in 0..t, b.normed volume x = 0 :=
    intervalIntegral.integral_zero_ae (.of_forall fun x hx => z x (.inl (hx.2.trans (by simpa))))
  have hi (t : ℝ) (h : 1 ≤ t) : ∫ x in 0..t, b.normed volume x = 1 := by
    rw [intervalIntegral.integral_eq_integral_of_support_subset, b.integral_normed]
    --> ⊢ Function.support (b.normed volume) ⊆ Set.Ioc 0 t
    intro x hx; have := mt (z x) hx; push Not at this; /-> x : ℝ;  hx : x ∈ Function.support (b.normed volume);  this : 0 < x ∧ x < 1  ⊢ x ∈ Set.Ioc 0 t -/ exact ⟨this.1, by linarith [this.2]⟩
  have m := monotone_of_hasDerivAt_nonneg d b.nonneg_normed
  --> m : Monotone fun u => ∫ (x : ℝ) in 0..u, b.normed volume x
  refine ⟨fun t => ∫ x in 0..t, b.normed volume x, ⟨continuous_iff_continuousAt.2 fun t => (d t).continuousAt, lo, hi,
    fun t => (lo _ (min_le_left 0 t)).ge.trans (m (min_le_right ..)), fun t => (m (le_max_right ..)).trans (hi _ (le_max_left 1 t)).le⟩,
    contDiff_infty_iff_deriv.2 ⟨fun t => (d t).differentiableAt, ?_⟩, ?_, ?_, ?_⟩ <;> rw [e]
  --> ⊢ ContDiff ℝ ∞ (b.normed volume)
  · exact b.contDiff_normed
  --> ⊢ ∀ (t : ℝ), t ≤ 0 ∨ 1 ≤ t → b.normed volume t = 0
  · exact z
  --> ⊢ ∀ (t : ℝ), 0 ≤ b.normed volume t
  · exact b.nonneg_normed
  --> ⊢ ∀ (t : ℝ), b.normed volume t ≤ κ
  · refine fun t => (div_le_iff₀ b.integral_pos).2 (b.le_one.trans ?_)
    --> t : ℝ  ⊢ 1 ≤ κ * ∫ (x : ℝ), ↑b x ∂volume
    grw [← b.measure_closedBall_le_integral volume]
    --> ⊢ 1 ≤ κ * volume.real (Metric.closedBall (1 / 2) b.rIn)
    rw [volume_real_closedBall b.rIn_pos.le]; simp only [b]; /-> ⊢ 1 ≤ κ * (2 * (1 / 2 / κ)) -/ exact le_of_eq (by field_simp)
def clamp (t : ℝ) : ℝ := max 0 (min t 1)
lemma clamp_stp : Stp clamp := ⟨by unfold clamp; fun_prop, by simp +contextual [clamp], by simp +contextual [clamp], by simp [clamp], by simp [clamp]⟩
lemma smo_lim {S : ℕ → ℝ → ℝ} {κ : ℕ → ℝ} (h : ∀ m, Smo (S m) (κ m)) (k : Filter.Tendsto κ .atTop (𝓝 1)) (t) :
    Filter.Tendsto (S · t) .atTop (𝓝 (clamp t)) := by
  rcases le_total t 0 with a | a
  --> a : t ≤ 0
  · simp [(h _).s.lo t a, clamp_stp.lo t a]
  --> a : 0 ≤ t
  rcases le_total 1 t with b | b
  --> b : 1 ≤ t
  · simp [(h _).s.hi t b, clamp_stp.hi t b]
  --> b : t ≤ 1
  rw [show clamp t = t by simp [clamp, a, b]]
  --> ⊢ Filter.Tendsto (fun x => S x t) Filter.atTop (𝓝 t)
  refine tendsto_of_tendsto_of_tendsto_of_le_of_le (g := fun m => 1 - κ m * (1-t)) (h := fun m => κ m * t)
    (by simpa using (k.mul_const (1-t)).const_sub 1) (by simpa using k.mul_const t) (fun m => ?_) fun m => ?_ <;> dsimp only
  --> m : ℕ  ⊢ 1 - κ m * (1 - t) ≤ S m t
  · linarith [image_sub_le_mul_sub_of_deriv_le (h m).d (h m).le b, (h m).s.hi 1 le_rfl]
  --> m : ℕ  ⊢ S m t ≤ κ m * t
  · linarith [image_sub_le_mul_sub_of_deriv_le (h m).d (h m).le a, (h m).s.lo 0 le_rfl]

def tc (k c : ℕ) (x : ℝ) : ℝ := (x - nd k c) / hh k c
def ramp (c : ℕ) (s : ℝ) : ℝ := if c = 0 then s^2 else if c = nu then 1 - (1-s)^2 else s
def ramp' (c : ℕ) (s : ℝ) : ℝ := if c = 0 then 2*s else if c = nu then 2*(1-s) else 1
lemma ramp_der (c s) : HasDerivAt (ramp c) (ramp' c s) s := by
  unfold ramp ramp'; split_ifs
  --> h✝ : c = 0  ⊢ HasDerivAt (fun s => s ^ 2) (2 * s) s
  · simpa using hasDerivAt_pow 2 s
  --> h✝¹ : ¬c = 0;  h✝ : c = nu  ⊢ HasDerivAt (fun s => 1 - (1 - s) ^ 2) (2 * (1 - s)) s
  · simpa using (((hasDerivAt_id' s).const_sub 1).fun_pow 2).const_sub 1
  --> h✝¹ : ¬c = 0;  h✝ : ¬c = nu  ⊢ HasDerivAt (fun s => s) 1 s
  · exact hasDerivAt_id' s
@[fun_prop] lemma ramp_cont (c) : Continuous (ramp c) := continuous_iff_continuousAt.2 fun t => (ramp_der c t).continuousAt
@[simp] lemma ramp0 (c) : ramp c 0 = 0 := by simp [ramp]
@[simp] lemma ramp1 (c) : ramp c 1 = 1 := by simp [ramp]
lemma ramp_bd (c) {s : ℝ} (a : 0 ≤ s) (b : s ≤ 1) : 0 ≤ ramp c s ∧ ramp c s ≤ 1 := by unfold ramp; /-> ⊢ (0 ≤ if c = 0 then s ^ 2 else if c = nu then 1 - (1 - s) ^ 2 else s) ∧ (if c = 0 then s ^ 2 else if c = nu then 1 - (1 - s) ^ 2 else s) ≤ 1 -/ split_ifs <;> constructor <;> nlinarith
def be (S : ℝ → ℝ) (k i : ℕ) (x : ℝ) : ℝ := ramp i (S (tc k i x)) - ramp (i+1) (S (tc k (i+1) x))
def env (S : ℝ → ℝ) (k : ℕ) (x : ℝ) : ℝ := S (tc k 0 x) * (1 - S (tc k nu x))
def bb (S : ℝ → ℝ) (k i : ℕ) (x : ℝ) : ℝ := (if i = 0 then 1 else S (tc k i x)) - if i+1 = nu then 0 else S (tc k (i+1) x)
def wid (k : ℕ) : ℝ := if k = 0 then 1.6999 else 2
lemma be_cont {S} (h : Stp S) (k i) : Continuous (be S k i) := by have := h.c; unfold be tc; /-> this : Continuous S  ⊢ Continuous fun x => ramp i (S ((x - nd k i) / hh k i)) - ramp (i + 1) (S ((x - nd k (i + 1)) / hh k (i + 1))) -/ fun_prop
def kt (p : ℕ → ℝ) (i e : ℕ) : ℝ := p i * ((if step e i = i then 4 else 0) + (log (p i) - log (p (step e i)))) / 4
def plo (p : ℕ → ℝ) (c : ℕ) : ℝ := if c = 0 then 0 else p (c-1)
def phi (p : ℕ → ℝ) (c : ℕ) : ℝ := if c = nu then 0 else p c
lemma sum_lo (p g : ℕ → ℝ) : ∑ c ∈ range (nu+1), plo p c * g c = ∑ i ∈ range nu, p i * g (i+1) := by simp [sum_range_succ', plo]
lemma sum_hi (p g : ℕ → ℝ) : ∑ c ∈ range (nu+1), phi p c * g c = ∑ i ∈ range nu, p i * g i := by
  rw [sum_range_succ, phi, if_pos rfl, zero_mul, add_zero]; /-> ⊢ ∑ x ∈ range nu, phi p x * g x = ∑ i ∈ range nu, p i * g i -/ exact sum_congr rfl fun i hi => by rw [phi, if_neg (mem_range.1 hi).ne]
def Fi (Q : ℝ → ℝ) (x J : ℝ) : Prop := 0 ≤ Q x ∧ 0 ≤ J ∧ ∃ d, HasDerivAt Q d x ∧ (d/2)^2 ≤ Q x * J
lemma Fi.sum {ι} {S : Finset ι} {Q : ι → ℝ → ℝ} {J w : ι → ℝ} {x} (w0 : ∀ i ∈ S, 0 ≤ w i) (h : ∀ i ∈ S, Fi (Q i) x (J i)) :
    Fi (fun y => ∑ i ∈ S, Q i y * w i) x (∑ i ∈ S, J i * w i) := by
  choose! a b d h k using h
  --> a : ∀ i ∈ S, 0 ≤ Q i x;  b : ∀ i ∈ S, 0 ≤ J i;  d : ι → ℝ;  h : ∀ i ∈ S, HasDerivAt (Q i) (d i) x
  --> k : ∀ i ∈ S, (d i / 2) ^ 2 ≤ Q i x * J i
  have a' := fun i hi => mul_nonneg (a i hi) (w0 i hi); have b' := fun i hi => mul_nonneg (b i hi) (w0 i hi)
  --> a' : ∀ i ∈ S, 0 ≤ Q i x * w i;  b' : ∀ i ∈ S, 0 ≤ J i * w i
  refine ⟨sum_nonneg a', sum_nonneg b', _, .fun_sum fun i hi => (h i hi).mul_const _, ?_⟩
  --> ⊢ ((∑ i ∈ S, d i * w i) / 2) ^ 2 ≤ (fun y => ∑ i ∈ S, Q i y * w i) x * ∑ i ∈ S, J i * w i
  rw [sum_div]
  --> ⊢ (∑ i ∈ S, d i * w i / 2) ^ 2 ≤ (fun y => ∑ i ∈ S, Q i y * w i) x * ∑ i ∈ S, J i * w i
  exact sum_sq_le_sum_mul_sum_of_sq_le_mul _ a' b' fun i hi => by linear_combination w i ^ 2 * k i hi

lemma cell_fisher (F : Facts) {p : ℕ → ℝ} (hp : ∀ i < nu, 0 < p i) {c} (hc : c ≤ nu) : ∃ j Λ : ℝ → ℝ,
    Λ 1 - Λ 0 = phi (kt p · 0) c + plo (kt p · 1) c ∧ ∀ s, 0 ≤ s → s ≤ 1 → HasDerivAt Λ (j s) s ∧ 0 ≤ j s ∧
    ((phi p c - plo p c) * ramp' c s / 2)^2 = (plo p c + (phi p c - plo p c) * ramp c s) * j s := by
  have := nu_ge F
  --> this : 2 ≤ nu
  have n0 : nu ≠ 0 := by omega
  by_cases a : c = 0
  --> a : c = 0
  · refine ⟨fun _ => p 0, (· * p 0), ?_, fun s _ _ => ⟨hasDerivAt_mul_const _, (hp _ (by omega)).le, ?_⟩⟩ <;> simp [a, phi, plo, kt, step, n0.symm, ramp, ramp']
    --> s : ℝ;  x✝¹ : 0 ≤ s;  x✝ : s ≤ 1  ⊢ (p 0 * (2 * s) / 2) ^ 2 = p 0 * s ^ 2 * p 0
    ring
  --> a : ¬c = 0
  by_cases b : c = nu
  --> b : c = nu
  · refine ⟨fun _ => p (nu-1), (· * p (nu-1)), ?_, fun s _ _ => ⟨hasDerivAt_mul_const _, (hp _ (by omega)).le, ?_⟩⟩ <;> simp [b, phi, plo, kt, step, n0, ramp, ramp']
    --> s : ℝ;  x✝¹ : 0 ≤ s;  x✝ : s ≤ 1
    --> ⊢ (-(p (nu - 1) * (2 * (1 - s))) / 2) ^ 2 = (p (nu - 1) + -(p (nu - 1) * (1 - (1 - s) ^ 2))) * p (nu - 1)
    ring
  --> b : ¬c = nu
  have u := hp c (by omega); have v := hp (c-1) (by omega)
  --> u : 0 < p c;  v : 0 < p (c - 1)
  have e : step 0 c = c-1 ∧ step 1 (c-1) = c ∧ c-1 ≠ c ∧ c ≠ c-1 := by simp [step]; /-> ⊢ min (c - 1 + 1) (nu - 1) = c ∧ ¬c - 1 = c ∧ ¬c = c - 1 -/ omega
  simp only [phi, plo, ramp, ramp', kt, a, b, e, if_false]
  --> ⊢ ∃ j Λ, Λ 1 - Λ 0 = p c * (0 + (log (p c) - log (p (c - 1)))) / 4 + p (c - 1) * (0 + (log (p (c - 1)) - log (p c))) / 4 ∧ ∀ (s : ℝ), 0 ≤ s → s ≤ 1 → HasDerivAt Λ (j s) s ∧ 0 ≤ j s ∧ ((p c - p (c - 1)) * 1 / 2) ^ 2 = (p (c - 1) + (p c - p (c - 1)) * s) * j s
  generalize p c = y at *; generalize p (c-1) = x at *
  --> y : ℝ;  u : 0 < y;  x : ℝ;  v : 0 < x
  --> ⊢ ∃ j Λ, Λ 1 - Λ 0 = y * (0 + (log y - log x)) / 4 + x * (0 + (log x - log y)) / 4 ∧ ∀ (s : ℝ), 0 ≤ s → s ≤ 1 → HasDerivAt Λ (j s) s ∧ 0 ≤ j s ∧ ((y - x) * 1 / 2) ^ 2 = (x + (y - x) * s) * j s
  refine ⟨fun s => (y-x)^2/4/(x + (y-x)*s), fun s => (y-x)/4 * log (x + (y-x)*s), by simp; ring, fun s s0 s1 => ?_⟩
  --> s : ℝ;  s0 : 0 ≤ s;  s1 : s ≤ 1
  --> ⊢ HasDerivAt (fun s => (y - x) / 4 * log (x + (y - x) * s)) ((fun s => (y - x) ^ 2 / 4 / (x + (y - x) * s)) s) s ∧ 0 ≤ (fun s => (y - x) ^ 2 / 4 / (x + (y - x) * s)) s ∧ ((y - x) * 1 / 2) ^ 2 = (x + (y - x) * s) * (fun s => (y - x) ^ 2 / 4 / (x + (y - x) * s)) s
  have : 0 < x + (y-x)*s := by rcases le_total x y with h | h <;> nlinarith only [h, u, v, s0, s1]
  exact ⟨(((((hasDerivAt_id' s).const_mul _).const_add _).log this.ne').const_mul _).congr_deriv (by ring), by positivity, by rw [mul_div_cancel₀ _ this.ne']; /-> ⊢ ((y - x) * 1 / 2) ^ 2 = (y - x) ^ 2 / 4 -/ ring⟩

lemma cell_int {S κ} (h : Smo S κ) {j Λ : ℝ → ℝ} (d : ∀ t, HasDerivAt Λ (j (S t)) (S t)) (p : ∀ t, 0 ≤ j (S t)) {k c} (w : 0 < hh k c) :
    Integrable (fun x => j (S (tc k c x)) * deriv S (tc k c x)) ∧ ∫ x, j (S (tc k c x)) * deriv S (tc k c x) = hh k c * (Λ 1 - Λ 0) := by
  let g (t) := j (S t) * deriv S t
  have d (t) : HasDerivAt (Λ ∘ S) (g t) t := (d t).comp t (h.d t).hasDerivAt
  have s : Function.support g ⊆ Set.Ioc 0 1 := fun t ht => by
    --> t : ℝ;  ht : t ∈ Function.support g  ⊢ t ∈ Set.Ioc 0 1
    have := mt (h.z t) (right_ne_zero_of_mul ht); push Not at this; /-> this : 0 < t ∧ t < 1 -/ exact ⟨this.1, this.2.le⟩
  have i := intervalIntegral.intervalIntegrable_deriv_of_nonneg (a := 0) (b := 1) (fun t _ => (d t).continuousAt.continuousWithinAt) (fun t _ => d t) fun t _ => mul_nonneg (p t) (h.nn t)
  --> i : IntervalIntegrable g volume 0 1
  refine ⟨(((integrableOn_iff_integrable_of_support_subset s).1 i.1).comp_div w.ne').comp_sub_right _, ?_⟩
  --> ⊢ ∫ (x : ℝ), j (S (tc k c x)) * deriv S (tc k c x) = hh k c * (Λ 1 - Λ 0)
  refine (integral_sub_right_eq_self (fun x => g (x / hh k c)) _).trans ?_
  --> ⊢ ∫ (x : ℝ), g (x / hh k c) ∂volume = hh k c * (Λ 1 - Λ 0)
  rw [Measure.integral_comp_div, ← intervalIntegral.integral_eq_integral_of_support_subset s, intervalIntegral.integral_eq_sub_of_hasDerivAt (fun t _ => d t) i]
  --> ⊢ |hh k c| • ((Λ ∘ S) 1 - (Λ ∘ S) 0) = hh k c * (Λ 1 - Λ 0)
  simp [abs_of_pos w, h.s.lo, h.s.hi]

def ms (S : ℝ → ℝ) (k i : ℕ) : ℝ := ∫ x, be S k i x
def gau (s t x : ℝ) : ℝ := exp (-((x + t)^2 / s))
def oS (S : ℝ → ℝ) (k i j : ℕ) (s t : ℝ) : ℝ := ∫ x, be S k i x * ∫ y, be S k j y * gau s t (y - x)
@[fun_prop] lemma gau_cont (s t) : Continuous (gau s t) := by unfold gau; /-> ⊢ Continuous fun x => rexp (-((x + t) ^ 2 / s)) -/ fun_prop
lemma gau_le {s : ℝ} (h : 0 < s) (t x) : |gau s t x| ≤ 1 := by simp [gau]; /-> ⊢ 0 ≤ (x + t) ^ 2 / s -/ positivity
def tw (s : ℝ) (n : ℕ) (x : ℝ) : ℝ := tower n s x (exp (-(x^2/s))) (√s * √π / 2 * erf (x/√s))
@[fun_prop] lemma tw_cont (s n) : Continuous (tw s n) := by
  have : Continuous erf := continuous_const.mul (intervalIntegral.continuous_primitive (Continuous.intervalIntegrable (by fun_prop)) 0)
  induction n using Nat.twoStepInduction with
  --> ⊢ Continuous (tw s 0)
  | zero => unfold tw tower; simp; /-> ⊢ Continuous fun x => rexp (-(x ^ 2 / s)) -/ fun_prop
  --> ⊢ Continuous (tw s 1)
  | one => unfold tw tower; simp; /-> ⊢ Continuous fun x => √s * √π / 2 * erf (x / √s) -/ fun_prop
  --> a : Continuous (tw s n);  b : Continuous (tw s (n + 1))  ⊢ Continuous (tw s (n + 2))
  | more n a b => unfold tw at *; unfold tower; simp; /-> a : Continuous fun x => tower n s x (rexp (-(x ^ 2 / s))) (√s * √π / 2 * erf (x / √s));  b : Continuous fun x => tower (n + 1) s x (rexp (-(x ^ 2 / s))) (√s * √π / 2 * erf (x / √s))  ⊢ Continuous fun x => (x * tower (n + 1) s x (rexp (-(x ^ 2 / s))) (√s * √π / 2 * erf (x / √s)) + s / 2 * tower n s x (rexp (-(x ^ 2 / s))) (√s * √π / 2 * erf (x / √s))) / (↑n + 2 - 1) -/ exact ((continuous_id.mul b).add (a.const_mul _)).div_const _
lemma tw_der {s : ℝ} (h : 0 < s) (n x) : HasDerivAt (tw s (n+1)) (tw s n x) x := by
  have e0 : tw s 0 = fun x => exp (-(x^2/s)) := by ext; rw [tw, tower]; /-> ⊢ (if 0 = 0 then rexp (-(x✝ ^ 2 / s)) else if 0 = 1 then √s * √π / 2 * erf (x✝ / √s) else (x✝ * tower (0 - 1) s x✝ (rexp (-(x✝ ^ 2 / s))) (√s * √π / 2 * erf (x✝ / √s)) + s / 2 * tower (0 - 2) s x✝ (rexp (-(x✝ ^ 2 / s))) (√s * √π / 2 * erf (x✝ / √s))) / (↑0 - 1)) = rexp (-(x✝ ^ 2 / s)) -/ simp
  have e1 : tw s 1 = fun x => √s * √π / 2 * erf (x/√s) := by ext; rw [tw, tower]; /-> ⊢ (if 1 = 0 then rexp (-(x✝ ^ 2 / s)) else if 1 = 1 then √s * √π / 2 * erf (x✝ / √s) else (x✝ * tower (1 - 1) s x✝ (rexp (-(x✝ ^ 2 / s))) (√s * √π / 2 * erf (x✝ / √s)) + s / 2 * tower (1 - 2) s x✝ (rexp (-(x✝ ^ 2 / s))) (√s * √π / 2 * erf (x✝ / √s))) / (↑1 - 1)) = √s * √π / 2 * erf (x✝ / √s) -/ simp
  have e2 (n) : tw s (n+2) = fun x => (x * tw s (n+1) x + s/2 * tw s n x) / (n+1) := by ext; rw [tw, tower]; simp [tw]; /-> ⊢ (x✝ * tower (n + 1) s x✝ (rexp (-(x✝ ^ 2 / s))) (√s * √π / 2 * erf (x✝ / √s)) + s / 2 * tower n s x✝ (rexp (-(x✝ ^ 2 / s))) (√s * √π / 2 * erf (x✝ / √s))) / (↑n + 2 - 1) = (x✝ * tower (n + 1) s x✝ (rexp (-(x✝ ^ 2 / s))) (√s * √π / 2 * erf (x✝ / √s)) + s / 2 * tower n s x✝ (rexp (-(x✝ ^ 2 / s))) (√s * √π / 2 * erf (x✝ / √s))) / (↑n + 1) -/ ring
  have d0 : HasDerivAt (tw s 0) (-2*x/s * tw s 0 x) x := by
    rw [e0]; /-> ⊢ HasDerivAt (fun x => rexp (-(x ^ 2 / s))) (-2 * x / s * (fun x => rexp (-(x ^ 2 / s))) x) x -/ exact ((hasDerivAt_pow 2 x).div_const s).fun_neg.exp.congr_deriv (by simp; /-> ⊢ -(rexp (-(x ^ 2 / s)) * (2 * x / s)) = -(2 * x) / s * rexp (-(x ^ 2 / s)) -/ ring)
  have d1 : HasDerivAt (tw s 1) (tw s 0 x) x := by
    rw [e0, e1]
    --> ⊢ HasDerivAt (fun x => √s * √π / 2 * erf (x / √s)) ((fun x => rexp (-(x ^ 2 / s))) x) x
    refine (((((show Continuous fun t : ℝ => exp (-t^2) by fun_prop).integral_hasStrictDerivAt 0 _).hasDerivAt.comp x ((hasDerivAt_id' x).div_const √s)).const_mul _).const_mul _).congr_deriv ?_
    --> ⊢ √s * √π / 2 * (2 / √π * (rexp (-(x / √s) ^ 2) * (1 / √s))) = (fun x => rexp (-(x ^ 2 / s))) x
    rw [div_pow, sq_sqrt h.le]; /-> ⊢ √s * √π / 2 * (2 / √π * (rexp (-(x ^ 2 / s)) * (1 / √s))) = (fun x => rexp (-(x ^ 2 / s))) x -/ field_simp
  have d2 {n a b} (u : HasDerivAt (tw s n) a x) (v : HasDerivAt (tw s (n+1)) b x) : HasDerivAt (tw s (n+2)) ((1 * tw s (n+1) x + x*b + s/2*a)/(n+1)) x := by
    rw [e2]; /-> ⊢ HasDerivAt (fun x => (x * tw s (n + 1) x + s / 2 * tw s n x) / (↑n + 1)) … x -/ exact (((hasDerivAt_id' x).fun_mul v).fun_add (u.const_mul _)).div_const _
  induction n using Nat.twoStepInduction with
  --> ⊢ HasDerivAt (tw s (0 + 1)) (tw s 0 x) x
  | zero => exact d1
  --> ⊢ HasDerivAt (tw s (1 + 1)) (tw s 1 x) x
  | one => exact (d2 d0 d1).congr_deriv (by push_cast; field_simp; /-> ⊢ tw s 1 x + x * tw s 0 x + -(x * tw s 0 x) = tw s 1 x * (0 + 1) -/ ring)
  --> a : HasDerivAt (tw s (n + 1)) (tw s n x) x;  b : HasDerivAt (tw s (n + 1 + 1)) (tw s (n + 1) x) x
  --> ⊢ HasDerivAt (tw s (n + 2 + 1)) (tw s (n + 2) x) x
  | more n a b => exact (d2 a b).congr_deriv (by rw [e2]; push_cast; field_simp; /-> ⊢ x * tw s (n + 1) x * 2 + s * tw s n x + x * tw s (n + 1) x * 2 * (↑n + 1) + s * tw s n x * (↑n + 1) = (x * tw s (n + 1) x * 2 + s * tw s n x) * (↑n + 1 + 1) -/ ring)

section
variable (F : Facts) {k : ℕ} (hk : k < 2) {S : ℝ → ℝ} {i : ℕ}
include F hk
lemma nd_mono {i j} (h : i ≤ j) (hj : j ≤ nu+1) : nd k i ≤ nd k j := by
  induction j, h using Nat.le_induction with
  --> hj : i ≤ nu + 1  ⊢ nd k i ≤ nd k i
  | base => rfl
  --> ih : j ≤ nu + 1 → nd k i ≤ nd k j;  hj : j + 1 ≤ nu + 1  ⊢ nd k i ≤ nd k (j + 1)
  | succ j _ ih => exact (ih (by omega)).trans (sub_pos.1 (hh_pos F hk (by omega))).le
lemma tc_lo {c x} (hc : c ≤ nu) (h : x ≤ nd k c) : tc k c x ≤ 0 := div_nonpos_of_nonpos_of_nonneg (by linarith) (hh_pos F hk hc).le
lemma tc_hi {c x} (hc : c ≤ nu) (h : nd k (c+1) ≤ x) : 1 ≤ tc k c x := (one_le_div (hh_pos F hk hc)).2 (by unfold hh; /-> ⊢ nd k (c + 1) - nd k c ≤ x - nd k c -/ linarith)
lemma find_cell (x) : ∃ c ≤ nu, (∀ i < c, 1 ≤ tc k i x) ∧ ∀ i ≤ nu, c < i → tc k i x ≤ 0 := by
  have e : ∃ c, c = nu ∨ x ≤ nd k (c+1) := ⟨_, .inl rfl⟩
  have l := Nat.find_min' e (.inl rfl)
  --> l : Nat.find e ≤ nu
  exact ⟨_, l, fun i h => tc_hi F hk (by omega) (le_of_not_ge (not_or.1 (Nat.find_min e h)).2),
    fun i a b => tc_lo F hk a (((Nat.find_spec e).resolve_left (by omega)).trans (nd_mono F hk b (by omega)))⟩
lemma cell_val (h : Stp S) (x) : ∃ c ≤ nu, ∃ s : ℝ, 0 ≤ s ∧ s ≤ 1 ∧ ∀ i ≤ nu, S (tc k i x) = if i < c then 1 else if i = c then s else 0 := by
  obtain ⟨c, l, a, b⟩ := find_cell F hk x
  --> c : ℕ;  l : c ≤ nu;  a : ∀ i < c, 1 ≤ tc k i x;  b : ∀ i ≤ nu, c < i → tc k i x ≤ 0
  refine ⟨c, l, S (tc k c x), h.nn _, h.le _, fun i hi => ?_⟩
  --> i : ℕ;  hi : i ≤ nu  ⊢ S (tc k i x) = if i < c then 1 else if i = c then S (tc k c x) else 0
  split_ifs with u v
  --> u : i < c  ⊢ S (tc k i x) = 1
  exacts [h.hi _ (a i u), by rw [v], h.lo _ (b i hi (by omega))]
lemma be_eq (h : Stp S) (hi : i < nu) (x) : be S k i x = env S k x ^ 2 * bb S k i x := by
  obtain ⟨c, l, s, a, b, e⟩ := cell_val F hk h x
  --> c : ℕ;  l : c ≤ nu;  s : ℝ;  a : 0 ≤ s;  b : s ≤ 1
  --> e : ∀ i ≤ nu, S (tc k i x) = if i < c then 1 else if i = c then s else 0
  simp only [be, env, bb, ramp, e i hi.le, e (i+1) hi, e 0 (by omega), e nu le_rfl, Nat.add_one_ne_zero, if_false, not_lt.2 l]
  clear e
  rcases (by omega : i+1 < c ∨ i+1 = c ∨ i = c ∨ c < i) with o | o | o | o <;>
    simp (disch := omega) only [if_pos, if_neg] <;> split_ifs <;> first | omega | ring
lemma bb_nn (h : Stp S) (hi : i < nu) (x) : 0 ≤ bb S k i x := by
  obtain ⟨c, l, s, a, b, e⟩ := cell_val F hk h x
  --> c : ℕ;  l : c ≤ nu;  s : ℝ;  a : 0 ≤ s;  b : s ≤ 1
  --> e : ∀ i ≤ nu, S (tc k i x) = if i < c then 1 else if i = c then s else 0
  rw [bb, e i hi.le, e (i+1) hi]; /-> ⊢ 0 ≤ (if i = 0 then 1 else if i < c then 1 else if i = c then s else 0) - if i + 1 = nu then 0 else if i + 1 < c then 1 else if i + 1 = c then s else 0 -/ split_ifs <;> first | omega | linarith
lemma bb_ex (S) (x) : ∃ i < nu, 0 < bb S k i x := by
  have := nu_ge F
  --> this : 2 ≤ nu
  obtain ⟨i, hi, a, b⟩ := cover (fun i => -if i = 0 then 1 else if i = nu then 0 else S (tc k i x)) nu (x := -1) (by simp) (by simp [show nu ≠ 0 by omega])
  --> i : ℕ;  hi : i < nu;  a : (-if i = 0 then 1 else if i = nu then 0 else S (tc k i x)) ≤ -1
  --> b : -1 < -if i + 1 = 0 then 1 else if i + 1 = nu then 0 else S (tc k (i + 1) x)
  simp only [hi.ne, Nat.add_one_ne_zero, if_false] at a b
  --> a : (-if i = 0 then 1 else S (tc k i x)) ≤ -1;  b : -1 < -if i + 1 = nu then 0 else S (tc k (i + 1) x)
  exact ⟨i, hi, by unfold bb; /-> ⊢ 0 < (if i = 0 then 1 else S (tc k i x)) - if i + 1 = nu then 0 else S (tc k (i + 1) x) -/ linarith⟩
lemma be_nn (h : Stp S) (hi : i < nu) (x) : 0 ≤ be S k i x := by rw [be_eq F hk h hi]; /-> ⊢ 0 ≤ env S k x ^ 2 * bb S k i x -/ exact mul_nonneg (sq_nonneg _) (bb_nn F hk h hi x)
lemma env_supp (h : Stp S) {x} (n : env S k x ≠ 0) : |x| ≤ wid k := by
  have a : nd k 0 ≤ x := le_of_not_ge fun l => n (by simp [env, h.lo _ (tc_lo F hk (by omega) l)])
  have b : x ≤ nd k (nu+1) := le_of_not_ge fun l => n (by simp [env, h.hi _ (tc_hi F hk le_rfl l)])
  obtain ⟨_, _, _, _, -⟩ := F.2.2.2.2.2.2.2.2.1.2.2.2
  --> left✝³ : -1.6999 ≤ nd 0 0;  left✝² : nd 0 (nu + 1) ≤ 1.6999;  left✝¹ : -2 ≤ nd 1 0
  --> left✝ : nd 1 (nu + 1) ≤ 2
  interval_cases k <;> simp only [wid, if_true, one_ne_zero, if_false, abs_le] <;> constructor <;> linarith
lemma be_dom (h : Stp S) (hi : i < nu) (x) : |be S k i x| ≤ (Set.Icc (-wid k) (wid k)).indicator 1 x := by
  rw [Set.indicator_apply]; split_ifs with o
  --> o : x ∈ Set.Icc (-wid k) (wid k)  ⊢ |be S k i x| ≤ 1 x
  · rw [abs_of_nonneg (be_nn F hk h hi x)]
    --> ⊢ be S k i x ≤ 1 x
    exact (sub_le_self _ (ramp_bd _ (h.nn _) (h.le _)).1).trans (ramp_bd _ (h.nn _) (h.le _)).2
  --> o : x ∉ Set.Icc (-wid k) (wid k)  ⊢ |be S k i x| ≤ 0
  · simp [be_eq F hk h hi, not_not.1 fun n => o (abs_le.1 (env_supp F hk h n))]
omit F hk in
lemma dom_int (a b : ℝ) : Integrable ((Set.Icc a b).indicator (1 : ℝ → ℝ)) := (integrable_indicator_iff measurableSet_Icc).2 continuous_one.integrableOn_Icc
lemma be_int (h : Stp S) (hi : i < nu) : Integrable (be S k i) := (dom_int _ _).mono' (be_cont h k i).aestronglyMeasurable (.of_forall (be_dom F hk h hi))

lemma fisher1 {κ} (h : Smo S κ) {p : ℕ → ℝ} (hp : ∀ i < nu, 0 < p i) : ∃ J : ℝ → ℝ, Integrable J ∧
    ∫ x, J x = κ * ∑ i ∈ range nu, ∑ e ∈ range 2, kt p i e / hh k (i+e) ∧ ∀ x, Fi (fun x => ∑ i ∈ range nu, p i * be S k i x) x (J x) := by
  choose! j Λ e g using fun c => @cell_fisher F p hp c
  --> j Λ : ℕ → ℝ → ℝ;  e : ∀ c ≤ nu, Λ c 1 - Λ c 0 = phi (fun x => kt p x 0) c + plo (fun x => kt p x 1) c
  --> g : ∀ c ≤ nu, ∀ (s : ℝ), 0 ≤ s → s ≤ 1 → HasDerivAt (Λ c) (j c s) s ∧ 0 ≤ j c s ∧ ((phi p c - plo p c) * ramp' c s / 2) ^ 2 = (plo p c + (phi p c - plo p c) * ramp c s) * j c s
  have g := fun c hc t => g c hc _ (h.s.nn t) (h.s.le t)
  --> g : ∀ c ≤ nu, ∀ (t : ℝ), HasDerivAt (Λ c) (j c (S t)) (S t) ∧ 0 ≤ j c (S t) ∧ ((phi p c - plo p c) * ramp' c (S t) / 2) ^ 2 = (plo p c + (phi p c - plo p c) * ramp c (S t)) * j c (S t)
  have w (c) (hc : c ∈ range (nu+1)) := hh_pos F hk (mem_range_succ_iff.1 hc)
  --> w : ∀ c ∈ range (nu + 1), 0 < hh k c
  have I (c) (hc : c ∈ range (nu+1)) := cell_int h (fun t => (g c (mem_range_succ_iff.1 hc) t).1) (fun t => (g c (mem_range_succ_iff.1 hc) t).2.1) (w c hc)
  --> I : ∀ c ∈ range (nu + 1), Integrable (fun x => j c (S (tc k c x)) * deriv S (tc k c x)) volume ∧ ∫ (x : ℝ), j c (S (tc k c x)) * deriv S (tc k c x) = hh k c * (Λ c 1 - Λ c 0)
  refine ⟨_, integrable_finset_sum _ fun c hc => (I c hc).1.mul_const (κ / hh k c ^ 2), ?_, fun x => ?_⟩
  --> ⊢ ∫ (x : ℝ), ∑ i ∈ range (nu + 1), j i (S (tc k i x)) * deriv S (tc k i x) * (κ / hh k i ^ 2) = …
  · rw [integral_finset_sum _ fun c hc => (I c hc).1.mul_const _]
    --> ⊢ ∑ i ∈ range (nu + 1), ∫ (a : ℝ), j i (S (tc k i a)) * deriv S (tc k i a) * (κ / hh k i ^ 2) = …
    trans ∑ c ∈ range (nu+1), (phi (kt p · 0) c + plo (kt p · 1) c) * (κ / hh k c)
    --> ⊢ … = ∑ c ∈ range (nu + 1), (phi (fun x => kt p x 0) c + plo (fun x => kt p x 1) c) * (κ / hh k c)
    · exact sum_congr rfl fun c hc => by have := w c hc; rw [integral_mul_const, (I c hc).2, e c (mem_range_succ_iff.1 hc)]; /-> c : ℕ;  hc : c ∈ range (nu + 1);  this : 0 < hh k c  ⊢ hh k c * … * (κ / hh k c ^ 2) = (phi (fun x => kt p x 0) c + plo (fun x => kt p x 1) c) * (κ / hh k c) -/ field_simp
    --> ⊢ ∑ c ∈ range (nu + 1), (phi (fun x => kt p x 0) c + plo (fun x => kt p x 1) c) * (κ / hh k c) = …
    · simp only [add_mul, sum_add_distrib, sum_lo, sum_hi]
      --> ⊢ ∑ i ∈ range nu, kt p i 0 * (κ / hh k i) + ∑ i ∈ range nu, kt p i 1 * (κ / hh k (i + 1)) = …
      rw [← sum_add_distrib, mul_sum]; /-> ⊢ ∑ x ∈ range nu, (kt p x 0 * (κ / hh k x) + kt p x 1 * (κ / hh k (x + 1))) = ∑ i ∈ range nu, κ * … -/ exact sum_congr rfl fun c _ => by rw [sum2, add_zero]; /-> c : ℕ;  x✝ : c ∈ range nu  ⊢ kt p c 0 * (κ / hh k c) + kt p c 1 * (κ / hh k (c + 1)) = κ * (kt p c 0 / hh k c + kt p c 1 / hh k (c + 1)) -/ ring
  --> x : ℝ  ⊢ Fi … x (∑ i ∈ range (nu + 1), j i (S (tc k i x)) * deriv S (tc k i x) * (κ / hh k i ^ 2))
  have ab (x) : ∑ i ∈ range nu, p i * be S k i x = ∑ c ∈ range (nu+1), (phi p c - plo p c) * ramp c (S (tc k c x)) := by
    simp only [be, mul_sub, sub_mul, sum_sub_distrib, sum_lo, sum_hi]
  have q0 := sum_nonneg fun i hi => mul_nonneg (hp i (mem_range.1 hi)).le (be_nn F hk h.s (mem_range.1 hi) x)
  --> q0 : 0 ≤ ∑ i ∈ range nu, p i * be S k i x
  obtain ⟨c, l, a, b⟩ := find_cell F hk x
  --> c : ℕ;  l : c ≤ nu;  a : ∀ i < c, 1 ≤ tc k i x;  b : ∀ i ≤ nu, c < i → tc k i x ≤ 0
  have m := mem_range_succ_iff.2 l
  --> m : c ∈ range nu.succ
  have z (i) (hi : i ∈ range (nu+1)) (n : i ≠ c) := h.z _ (n.lt_or_gt.imp (a i) (b i (mem_range_succ_iff.1 hi))).symm
  --> z : ∀ i ∈ range (nu + 1), i ≠ c → deriv S (tc k i x) = 0
  have q1 : ∑ i ∈ range nu, p i * be S k i x = plo p c + (phi p c - plo p c) * ramp c (S (tc k c x)) := by
    rw [ab, ← sum_subset (range_subset_range.2 (Nat.add_le_add_right l 1)) fun i u v => by
      --> i : ℕ;  u : i ∈ range (nu + 1);  v : i ∉ range (c + 1)
      --> ⊢ (phi p i - plo p i) * ramp i (S (tc k i x)) = 0
      rw [h.s.lo _ (b i (mem_range_succ_iff.1 u) (by simpa using v)), ramp0, mul_zero], sum_range_succ]
    --> ⊢ ∑ x_1 ∈ range c, (phi p x_1 - plo p x_1) * ramp x_1 (S (tc k x_1 x)) + … = plo p c + (phi p c - plo p c) * ramp c (S (tc k c x))
    refine congrArg (· + _) (Eq.trans (sum_congr rfl fun i hi => ?_) ((sum_range_sub (plo p) c).trans (sub_zero _)))
    --> i : ℕ;  hi : i ∈ range c  ⊢ (phi p i - plo p i) * ramp i (S (tc k i x)) = plo p (i + 1) - plo p i
    rw [mem_range] at hi
    --> hi : i < c
    simp [h.s.hi _ (a i hi), phi, plo, show i ≠ nu by omega]
  have d := HasDerivAt.fun_sum (u := range (nu+1)) fun c _ => ((ramp_der c _).comp x ((h.d (tc k c x)).hasDerivAt.comp (h := tc k c) x
    (((hasDerivAt_id' x).sub_const (nd k c)).div_const (hh k c)))).const_mul (phi p c - plo p c)
  --> d : HasDerivAt (fun y => ∑ i ∈ range (nu + 1), (phi p i - plo p i) * (ramp i ∘ S ∘ tc k i) y) (∑ i ∈ range (nu + 1), (phi p i - plo p i) * (ramp' i ((S ∘ tc k i) x) * (deriv S (tc k i x) * (1 / hh k i)))) x
  simp only [Function.comp, ← ab] at d ⊢
  --> d : HasDerivAt (fun y => ∑ i ∈ range nu, p i * be S k i y) (∑ x_1 ∈ range (nu + 1), (phi p x_1 - plo p x_1) * (ramp' x_1 (S (tc k x_1 x)) * (deriv S (tc k x_1 x) * (1 / hh k x_1)))) x
  rw [sum_eq_single_of_mem c m fun i hi n => by simp [z i hi n]] at d ⊢
  --> d : HasDerivAt … ((phi p c - plo p c) * (ramp' c (S (tc k c x)) * (deriv S (tc k c x) * (1 / hh k c)))) x
  --> ⊢ Fi (fun x => ∑ i ∈ range nu, p i * be S k i x) x (j c (S (tc k c x)) * deriv S (tc k c x) * (κ / hh k c ^ 2))
  obtain ⟨-, j0, j1⟩ := g c l (tc k c x)
  --> j0 : 0 ≤ j c (S (tc k c x))
  --> j1 : ((phi p c - plo p c) * ramp' c (S (tc k c x)) / 2) ^ 2 = (plo p c + (phi p c - plo p c) * ramp c (S (tc k c x))) * j c (S (tc k c x))
  have := h.nn (tc k c x); have k0 := this.trans (h.le _)
  --> this : 0 ≤ deriv S (tc k c x);  k0 : 0 ≤ κ
  refine ⟨q0, by positivity, _, d, ?_⟩
  --> ⊢ ((phi p c - plo p c) * (ramp' c (S (tc k c x)) * (deriv S (tc k c x) * (1 / hh k c))) / 2) ^ 2 ≤ … x * …
  rw [← q1] at j1
  --> j1 : … = (∑ i ∈ range nu, p i * be S k i x) * j c (S (tc k c x))
  dsimp only
  --> ⊢ … ≤ (∑ i ∈ range nu, p i * be S k i x) * …
  generalize ∑ i ∈ range nu, p i * be S k i x = Q at *
  --> Q : ℝ;  q0 : 0 ≤ Q;  q1 : Q = plo p c + (phi p c - plo p c) * ramp c (S (tc k c x))
  --> j1 : ((phi p c - plo p c) * ramp' c (S (tc k c x)) / 2) ^ 2 = Q * j c (S (tc k c x))
  --> ⊢ ((phi p c - plo p c) * (ramp' c (S (tc k c x)) * (deriv S (tc k c x) * (1 / hh k c))) / 2) ^ 2 ≤ Q * (j c (S (tc k c x)) * deriv S (tc k c x) * (κ / hh k c ^ 2))
  linear_combination (deriv S (tc k c x) / hh k c)^2 * j1 + (Q * j c (S (tc k c x)) * deriv S (tc k c x) / hh k c ^ 2) * h.le (tc k c x)

lemma be_tower (hi : i < nu) (G : ℕ → ℝ → ℝ) (d : ∀ n x, HasDerivAt (G (n+1)) (G n x) x) (c0 : Continuous (G 0) := by fun_prop) :
    ∫ x, be clamp k i x * G 0 x = ∑ p ∈ range 3, ∑ e ∈ range 2, wt k i p e * G (e+2) (nd k (i+p)) := by
  have c : Continuous fun x => be clamp k i x * G 0 x := (be_cont clamp_stp k i).mul c0
  have w0 := hh_pos F hk hi.le; have w1 := hh_pos F hk (i := i+1) hi
  --> w0 : 0 < hh k i;  w1 : 0 < hh k (i + 1)
  have l0 := (sub_pos.1 w0).le; have l1 := (sub_pos.1 w1).le
  --> l0 : nd k i ≤ nd k (i + 1);  l1 : nd k (i + 1) ≤ nd k (i + 1 + 1)
  have lo {c x} (a b) := clamp_stp.lo _ (@tc_lo F k hk c x a b)
  --> lo : ∀ {c : ℕ} {x : ℝ}, c ≤ nu → x ≤ nd k c → clamp (tc k c x) = 0
  have up {c x} (a b) := clamp_stp.hi _ (@tc_hi F k hk c x a b)
  --> up : ∀ {c : ℕ} {x : ℝ}, c ≤ nu → nd k (c + 1) ≤ x → clamp (tc k c x) = 1
  have key (m) (hm : m ≤ nu) (a b e : ℝ) (h : ∀ x ∈ Set.Icc (nd k m) (nd k (m+1)), be clamp k i x = a + b * clamp (tc k m x) + e * clamp (tc k m x)^2) :
      ∫ x in nd k m..nd k (m+1), be clamp k i x * G 0 x = ((a+b+e) * G 1 (nd k (m+1)) - (b+2*e)/hh k m * G 2 (nd k (m+1)) + 2*e/hh k m^2 * G 3 (nd k (m+1)))
        - (a * G 1 (nd k m) - b/hh k m * G 2 (nd k m) + 2*e/hh k m^2 * G 3 (nd k m)) := by
    have w := hh_pos F hk hm
    --> w : 0 < hh k m
    rw [intervalIntegral.integral_eq_sub_of_hasDerivAt (f := fun x => (a + b*tc k m x + e*tc k m x^2) * G 1 x - (b+2*e*tc k m x)/hh k m * G 2 x + 2*e/hh k m^2 * G 3 x)
      (fun x hx => ?_) (c.intervalIntegrable _ _)]
    · simp [show tc k m (nd k (m+1)) = 1 from div_self w.ne', show tc k m (nd k m) = 0 by simp [tc]]
    --> x : ℝ;  hx : x ∈ Set.uIcc (nd k m) (nd k (m + 1))
    --> ⊢ HasDerivAt (fun x => (a + b * tc k m x + e * tc k m x ^ 2) * G 1 x - (b + 2 * e * tc k m x) / hh k m * G 2 x + 2 * e / hh k m ^ 2 * G 3 x) (be clamp k i x * G 0 x) x
    rw [Set.uIcc_of_le (sub_pos.1 w).le] at hx
    --> hx : x ∈ Set.Icc (nd k m) (nd k (m + 1))
    have t : HasDerivAt (tc k m) _ x := ((hasDerivAt_id' x).sub_const _).div_const _
    --> t : HasDerivAt (tc k m) (1 / hh k m) x
    refine ((((((t.const_mul _).const_add _).fun_add ((t.fun_pow 2).const_mul _)).fun_mul (d 0 x)).fun_sub
      ((((t.const_mul _).const_add _).div_const _).fun_mul (d 1 x))).fun_add ((d 2 x).const_mul _)).congr_deriv ?_
    --> ⊢ (b * (1 / hh k m) + e * (↑2 * tc k m x ^ (2 - 1) * (1 / hh k m))) * G (0 + 1) x + … * G 0 x - (2 * e * (1 / hh k m) / hh k m * G (1 + 1) x + (b + 2 * e * tc k m x) / hh k m * G 1 x) + 2 * e / hh k m ^ 2 * G 2 x = be clamp k i x * G 0 x
    have u : tc k m x ≤ 1 := (div_le_one w).2 (sub_le_sub_right hx.2 _)
    have v : 0 ≤ tc k m x := div_nonneg (sub_nonneg.2 hx.1) w.le
    rw [h x hx, clamp, min_eq_left u, max_eq_right v]; push_cast; /-> ⊢ (b * (1 / hh k m) + e * (2 * tc k m x ^ 1 * (1 / hh k m))) * G 1 x + … - (2 * e * (1 / hh k m) / hh k m * G 2 x + …) + 2 * e / hh k m ^ 2 * G 2 x = (a + b * tc k m x + e * tc k m x ^ 2) * G 0 x -/ ring
  rw [← intervalIntegral.integral_eq_integral_of_support_subset (a := nd k i) (b := nd k (i+1+1)),
    ← intervalIntegral.integral_add_adjacent_intervals (b := nd k (i+1)) (c.intervalIntegrable _ _) (c.intervalIntegrable _ _),
    key i hi.le 0 (if i = 0 then 0 else 1) (if i = 0 then 1 else 0), key (i+1) hi 1 (if i+1 = nu then -2 else -1) (if i+1 = nu then 1 else 0)]
  · simp only [sum3, sum2, wt]; norm_num only [if_true, if_false]; split_ifs <;> ring_nf
  --> ⊢ ∀ x ∈ Set.Icc (nd k (i + 1)) (nd k (i + 1 + 1)), be clamp k i x = 1 + (if i + 1 = nu then -2 else -1) * clamp (tc k (i + 1) x) + (if i + 1 = nu then 1 else 0) * clamp (tc k (i + 1) x) ^ 2
  · intro x hx; rw [be, up hi.le hx.1, ramp1, ramp, if_neg (by omega)]; /-> x : ℝ;  hx : x ∈ Set.Icc (nd k (i + 1)) (nd k (i + 1 + 1))  ⊢ (1 - if i + 1 = nu then 1 - (1 - clamp (tc k (i + 1) x)) ^ 2 else clamp (tc k (i + 1) x)) = … -/ split_ifs <;> ring
  --> ⊢ ∀ x ∈ Set.Icc (nd k i) (nd k (i + 1)), be clamp k i x = 0 + (if i = 0 then 0 else 1) * clamp (tc k i x) + (if i = 0 then 1 else 0) * clamp (tc k i x) ^ 2
  · intro x hx; rw [be, lo (c := i+1) hi hx.2, ramp0, ramp, if_neg hi.ne]; /-> x : ℝ;  hx : x ∈ Set.Icc (nd k i) (nd k (i + 1))  ⊢ (if i = 0 then clamp (tc k i x) ^ 2 else clamp (tc k i x)) - 0 = … -/ split_ifs <;> ring
  --> ⊢ (Function.support fun x => be clamp k i x * G 0 x) ⊆ Set.Ioc (nd k i) (nd k (i + 1 + 1))
  · exact fun x hx => ⟨lt_of_not_ge fun l => hx (by simp [be, lo hi.le l, lo (c := i+1) hi (l.trans l0)]),
      le_of_not_ge fun l => hx (by simp [be, up hi.le (l1.trans l), up (c := i+1) hi l])⟩
lemma ms_clamp (hi : i < nu) : ms clamp k i = mass k i := by
  refine Eq.trans (by simp [ms]) (be_tower F hk hi (fun n x => x^n / n.factorial) fun n x => ((hasDerivAt_pow (n+1) x).div_const _).congr_deriv ?_)
  --> n : ℕ;  x : ℝ  ⊢ ↑(n + 1) * x ^ (n + 1 - 1) / ↑(n + 1).factorial = x ^ n / ↑n.factorial
  simp [Nat.factorial_succ]; /-> ⊢ (↑n + 1) * x ^ n / ((↑n + 1) * ↑n.factorial) = x ^ n / ↑n.factorial -/ field_simp
lemma oS_clamp {j} (hi : i < nu) (hj : j < nu) {s : ℝ} (hs : 0 < s) (t) :
    oS clamp k i j s t = ∑ p ∈ range 3, ∑ o ∈ range 3, corner k i j p o s (nd k (j+o) - nd k (i+p) + t) := by
  have e (x) : gau s t x = tw s 0 (x+t) := by rw [tw, tower]; /-> ⊢ gau s t x = if 0 = 0 then rexp (-((x + t) ^ 2 / s)) else if 0 = 1 then √s * √π / 2 * erf ((x + t) / √s) else ((x + t) * tower (0 - 1) s (x + t) (rexp (-((x + t) ^ 2 / s))) (√s * √π / 2 * erf ((x + t) / √s)) + s / 2 * tower (0 - 2) s (x + t) (rexp (-((x + t) ^ 2 / s))) (√s * √π / 2 * erf ((x + t) / √s))) / (↑0 - 1) -/ rfl
  have a (x) := be_tower F hk hj (fun n y => tw s n (y-x+t)) fun n y => ((tw_der hs n _).comp_add_const _ t).comp_sub_const y x
  --> a : ∀ (x : ℝ), ∫ (x_1 : ℝ), be clamp k j x_1 * tw s 0 (x_1 - x + t) = ∑ p ∈ range 3, ∑ e ∈ range 2, wt k j p e * tw s (e + 2) (nd k (j + p) - x + t)
  have b := be_tower F hk hi (fun n x => ∑ o ∈ range 3, ∑ c ∈ range 2, (-1)^n * (wt k j o c * tw s (c+2+n) (nd k (j+o) - x + t))) fun n x =>
    .fun_sum fun o _ => .fun_sum fun c _ => (((((tw_der hs (c+2+n) _).comp_add_const _ t).comp_const_sub _ x).const_mul _).const_mul _).congr_deriv (by ring)
  --> b : ∫ (x : ℝ), be clamp k i x * ∑ o ∈ range 3, ∑ c ∈ range 2, (-1) ^ 0 * (wt k j o c * tw s (c + 2 + 0) (nd k (j + o) - x + t)) = ∑ p ∈ range 3, ∑ e ∈ range 2, wt k i p e * ∑ o ∈ range 3, ∑ c ∈ range 2, (-1) ^ (e + 2) * (wt k j o c * tw s (c + 2 + (e + 2)) (nd k (j + o) - nd k (i + p) + t))
  simp only [pow_zero, one_mul, add_zero] at b
  --> b : ∫ (x : ℝ), be clamp k i x * ∑ x_1 ∈ range 3, ∑ x_2 ∈ range 2, wt k j x_1 x_2 * tw s (x_2 + 2) (nd k (j + x_1) - x + t) = …
  simp only [oS, e, a, b]
  --> ⊢ ∑ p ∈ range 3, ∑ e ∈ range 2, wt k i p e * ∑ o ∈ range 3, ∑ c ∈ range 2, (-1) ^ (e + 2) * (wt k j o c * tw s (c + 2 + (e + 2)) (nd k (j + o) - nd k (i + p) + t)) = …
  refine sum_congr rfl fun p _ => ?_
  --> p : ℕ;  x✝ : p ∈ range 3
  --> ⊢ ∑ e ∈ range 2, wt k i p e * ∑ o ∈ range 3, ∑ c ∈ range 2, (-1) ^ (e + 2) * (wt k j o c * tw s (c + 2 + (e + 2)) (nd k (j + o) - nd k (i + p) + t)) = ∑ o ∈ range 3, corner k i j p o s (nd k (j + o) - nd k (i + p) + t)
  simp only [mul_sum]; rw [sum_comm]
  --> ⊢ ∑ y ∈ range 3, ∑ x ∈ range 2, ∑ i_1 ∈ range 2, wt k i p x * ((-1) ^ (x + 2) * (wt k j y i_1 * tw s (i_1 + 2 + (x + 2)) (nd k (j + y) - nd k (i + p) + t))) = …
  refine sum_congr rfl fun o _ => sum_congr rfl fun e _ => sum_congr rfl fun c _ => ?_
  --> o : ℕ;  x✝² : o ∈ range 3;  e : ℕ;  x✝¹ : e ∈ range 2;  c : ℕ;  x✝ : c ∈ range 2
  --> ⊢ wt k i p e * ((-1) ^ (e + 2) * (wt k j o c * tw s (c + 2 + (e + 2)) (nd k (j + o) - nd k (i + p) + t))) = wt k i p e * ((-1) ^ e * (wt k j o c * tower (c + e + 4) s (nd k (j + o) - nd k (i + p) + t) (rexp (-((nd k (j + o) - nd k (i + p) + t) ^ 2 / s))) (√s * √π / 2 * erf ((nd k (j + o) - nd k (i + p) + t) / √s))))
  rw [pow_add, neg_one_sq, mul_one, show c+2+(e+2) = c+e+4 by omega]; /-> ⊢ wt k i p e * ((-1) ^ e * (wt k j o c * tw s (c + e + 4) (nd k (j + o) - nd k (i + p) + t))) = … -/ rfl

variable {T : ℕ → ℝ → ℝ} (hT : ∀ m, Stp (T m)) (lim : ∀ t, Filter.Tendsto (T · t) .atTop (𝓝 (clamp t)))
include hT lim
lemma be_lim (hi : i < nu) {g : ℕ → ℝ → ℝ} {G : ℝ → ℝ} {B : ℝ} (a : ∀ m, AEStronglyMeasurable (g m) volume) (b : ∀ m x, |g m x| ≤ B)
    (c : ∀ x, Filter.Tendsto (g · x) .atTop (𝓝 (G x))) : Filter.Tendsto (fun m => ∫ x, be (T m) k i x * g m x) .atTop (𝓝 (∫ x, be clamp k i x * G x)) := by
  have r (c t) := ((ramp_cont c).tendsto _).comp (lim t)
  --> r : ∀ (c : ℕ) (t : ℝ), Filter.Tendsto (ramp c ∘ fun x => T x t) Filter.atTop (𝓝 (ramp c (clamp t)))
  refine tendsto_integral_of_dominated_convergence _ (fun m => (be_cont (hT m) k i).aestronglyMeasurable.mul (a m)) ((dom_int (-wid k) (wid k)).mul_const B)
    (fun m => .of_forall fun x => ?_) (.of_forall fun x => ((r _ _).sub (r _ _)).mul (c x))
  --> m : ℕ;  x : ℝ  ⊢ ‖be (T m) k i x * g m x‖ ≤ (Set.Icc (-wid k) (wid k)).indicator 1 x * B
  exact norm_mul_le_of_le (be_dom F hk (hT m) hi x) (b m x)
lemma ms_lim (hi : i < nu) : Filter.Tendsto (fun m => ms (T m) k i) .atTop (𝓝 (mass k i)) := by
  simpa [← ms_clamp F hk hi, ms] using be_lim F hk hT lim hi (g := fun _ _ => 1) (by fun_prop) (fun _ _ => le_rfl) fun _ => tendsto_const_nhds
lemma oS_lim {j} (hi : i < nu) (hj : j < nu) {g} (hs : 0 < gs 2 g) (d) :
    Filter.Tendsto (fun m => oS (T m) k i j (gs 2 g) (shift k d) / (ms (T m) k i * ms (T m) k j)) .atTop (𝓝 (ov k d i j g)) := by
  rw [ov, ← oS_clamp F hk hi hj hs]
  --> ⊢ Filter.Tendsto … Filter.atTop (𝓝 (oS clamp k i j (gs 2 g) (shift k d) / (mass k i * mass k j)))
  refine .div ?_ ((ms_lim F hk hT lim hi).mul (ms_lim F hk hT lim hj)) (mul_pos (mass_pos F hk hi) (mass_pos F hk hj)).ne'
  --> ⊢ Filter.Tendsto (fun m => oS (T m) k i j (gs 2 g) (shift k d)) Filter.atTop (𝓝 (oS clamp k i j (gs 2 g) (shift k d)))
  refine be_lim F hk hT lim hi (fun m => ?_) (fun m x => norm_integral_le_of_norm_le (f := fun y => be (T m) k j y * gau _ _ (y-x)) ((dom_int (-wid k) (wid k)).mul_const 1)
    (.of_forall fun y => norm_mul_le_of_le (be_dom F hk (hT m) hj y) (gau_le hs _ _))) fun x =>
    be_lim F hk hT lim hj (fun _ => Continuous.aestronglyMeasurable (by fun_prop)) (fun _ _ => gau_le hs _ _) fun _ => tendsto_const_nhds
  --> m : ℕ
  --> ⊢ AEStronglyMeasurable (fun x => ∫ (y : ℝ), be (T m) k j y * gau (gs 2 g) (shift k d) (y - x)) volume
  have := be_cont (hT m) k j
  --> this : Continuous (be (T m) k j)
  exact (StronglyMeasurable.integral_prod_right (Continuous.stronglyMeasurable (by fun_prop))).aestronglyMeasurable
end
end

noncomputable section
open Numerics Finset MeasureTheory Real Function open scoped Topology ContDiff
/-! ## The trial function -/
section
variable {N : ℕ}
abbrev Ix (N : ℕ) := Fin N × Fin 2
def YC (o : Ix N → ℝ) (x : Cfg N) (e : Ix N) : ℝ := x e.1 e.2 - o e
@[fun_prop] lemma YC_cont (o : Ix N → ℝ) : Continuous (YC o) := by unfold YC; /-> ⊢ Continuous fun x e => (x e.1).ofLp e.2 - o e -/ fun_prop
lemma prod_int (o : Ix N → ℝ) (g : Ix N → ℝ → ℝ) (h : ∀ e, Integrable (g e)) :
    Integrable (fun x => ∏ e, g e (YC o x e)) ∧ ∫ x, ∏ e, g e (YC o x e) = ∏ e, ∫ t, g e t := by
  simp only [Fintype.prod_prod_type, YC]
  --> ⊢ Integrable (fun x => ∏ x_1, ∏ x_2, g (x_1, x_2) ((x x_1).ofLp x_2 - o (x_1, x_2))) volume ∧ ∫ (x : Cfg N), ∏ x_1, ∏ x_2, g (x_1, x_2) ((x x_1).ofLp x_2 - o (x_1, x_2)) = ∏ x, ∏ y, ∫ (t : ℝ), g (x, y) t
  have m := EuclideanSpace.volume_preserving_symm_measurableEquiv_toLp (Fin 2)
  --> m : MeasurePreserving (⇑(MeasurableEquiv.toLp 2 (Fin 2 → ℝ)).symm) volume volume
  constructor
  --> ⊢ Integrable (fun x => ∏ x_1, ∏ x_2, g (x_1, x_2) ((x x_1).ofLp x_2 - o (x_1, x_2))) volume
  · exact Integrable.fintype_prod (f := fun i (v : Space) => ∏ k, g (i, k) (v k - o (i, k))) fun i =>
      m.integrable_comp_of_integrable (Integrable.fintype_prod fun k => (h (i, k)).comp_sub_right (o (i, k)))
  --> ⊢ ∫ (x : Cfg N), ∏ x_1, ∏ x_2, g (x_1, x_2) ((x x_1).ofLp x_2 - o (x_1, x_2)) = ∏ x, ∏ y, ∫ (t : ℝ), g (x, y) t
  · refine (integral_fintype_prod_volume_eq_prod fun i (v : Space) => ∏ k, g (i, k) (v k - o (i, k))).trans (prod_congr rfl fun i _ => ?_)
    --> i : Fin N;  x✝ : i ∈ univ
    --> ⊢ ∫ (x : Space), ∏ k, g (i, k) (x.ofLp k - o (i, k)) = ∏ y, ∫ (t : ℝ), g (i, y) t
    refine ((m.integral_comp' _).trans (integral_fintype_prod_volume_eq_prod fun k t => g (i, k) (t - o (i, k)))).trans ?_
    --> ⊢ ∏ i_1, ∫ (x : ℝ), g (i, i_1) (x - o (i, i_1)) = ∏ y, ∫ (t : ℝ), g (i, y) t
    simp only [integral_sub_right_eq_self]

def wdens (g : ℝ → ℝ) : Measure ℝ := volume.withDensity fun t => .ofReal (g t)
lemma int_dens {α} [MeasureSpace α] {g : α → ℝ} (m : Measurable g) (p : ∀ x, 0 ≤ g x) (u : α → ℝ) :
    ∫ x, u x ∂(volume.withDensity fun t => .ofReal (g t)) = ∫ x, g x * u x := by
  rw [integral_withDensity_eq_integral_toReal_smul m.ennreal_ofReal (by simp)]; /-> ⊢ ∫ (x : α), (ENNReal.ofReal (g x)).toReal • u x = ∫ (x : α), g x * u x -/ simp [p]
open ProbabilityTheory in
lemma four_int (o : Ix N → ℝ) (g : Ix N → ℝ → ℝ) (c : ∀ e, Continuous (g e)) (p : ∀ e t, 0 ≤ g e t) (n : ∀ e, ∫ t, g e t = 1)
    {i j : Fin N} (ij : j ≠ i) {s : ℝ} (hs : 0 < s) (a b : ℝ) :
    ∫ x, (∏ e, g e (YC o x e)) * (gau s a (YC o x (i,0) - YC o x (j,0)) * gau s b (YC o x (i,1) - YC o x (j,1))) =
    (∫ x, g (j,0) x * ∫ y, g (i,0) y * gau s a (y-x)) * ∫ x, g (j,1) x * ∫ y, g (i,1) y * gau s b (y-x) := by
  have I (e) : Integrable (g e) := integrable_of_integral_eq_one (n e)
  have d (e) {A} (h : MeasurableSet A) : wdens (g e) A = .ofReal (∫ t, A.indicator (g e) t) := by
    rw [wdens, withDensity_apply _ h, integral_indicator h, ofReal_integral_eq_lintegral_ofReal (I e).restrict (.of_forall (p e))]
  have pr (e) : IsProbabilityMeasure (wdens (g e)) := ⟨by simp [d, n]⟩
  have p' (x) : 0 ≤ ∏ e, g e (YC o x e) := prod_nonneg fun _ _ => p ..
  have m : Measure.pi (fun e => wdens (g e)) = (volume.withDensity fun x => .ofReal (∏ e, g e (YC o x e))).map (YC o) := by
    refine Measure.pi_eq fun A h => ?_
    --> A : Ix N → Set ℝ;  h : ∀ (i : Ix N), MeasurableSet (A i)
    --> ⊢ (Measure.map (YC o) …) (Set.univ.pi A) = ∏ i, (wdens (g i)) (A i)
    have k := (YC_cont o).measurable (MeasurableSet.univ_pi h)
    --> k : MeasurableSet (YC o ⁻¹' Set.univ.pi A)
    simp only [d _ (h _)]
    --> ⊢ … = ∏ x, ENNReal.ofReal (∫ (t : ℝ), (A x).indicator (g x) t)
    rw [Measure.map_apply (by fun_prop) (.univ_pi h), withDensity_apply _ k, ← ofReal_integral_eq_lintegral_ofReal (prod_int o g I).1.restrict (.of_forall p'),
      ← ENNReal.ofReal_prod_of_nonneg fun e _ => integral_nonneg (Set.indicator_nonneg fun _ _ => p ..), ← (prod_int o _ fun e => (I e).indicator (h e)).2, ← integral_indicator k]
    --> ⊢ ENNReal.ofReal (∫ (x : Cfg N), (YC o ⁻¹' Set.univ.pi A).indicator (fun x => ∏ e, g e (YC o x e)) x ∂ℙ) = ENNReal.ofReal (∫ (x : Cfg N), ∏ e, (A e).indicator (g e) (YC o x e))
    congr 2; ext x; classical
    --> x : Cfg N
    --> ⊢ (YC o ⁻¹' Set.univ.pi A).indicator (fun x => ∏ e, g e (YC o x e)) x = ∏ e, (A e).indicator (g e) (YC o x e)
    simp only [Set.indicator_apply, Fintype.prod_ite_zero, Set.mem_preimage, Set.mem_univ_pi]
  have ind := iIndepFun_pi (μ := fun e => wdens (g e)) (X := fun _ t => t) fun _ => aemeasurable_id
  --> ind : iIndepFun (fun i «ω» => «ω» i) (Measure.pi fun e => wdens (g e))
  rw [← int_dens (by fun_prop) p', ← integral_map (φ := YC o) (f := fun y => gau s a (y (i,0) - y (j,0)) * gau s b (y (i,1) - y (j,1))) (by fun_prop)
    (Continuous.aestronglyMeasurable (by fun_prop)), ← m]
  --> ⊢ (∫ (y : Ix N → ℝ), gau s a (y (i, 0) - y (j, 0)) * gau s b (y (i, 1) - y (j, 1)) ∂Measure.pi fun e => wdens (g e)) = …
  refine (((ind.indepFun_sub_sub measurable_pi_apply (i,0) (j,0) (i,1) (j,1) (by simp) (by simp) (by simp) (by simp)).comp (gau_cont s a).measurable
    (gau_cont s b).measurable).integral_fun_mul_eq_mul_integral (Continuous.aestronglyMeasurable (by fun_prop)) (Continuous.aestronglyMeasurable (by fun_prop))).trans ?_
  --> ⊢ ((∫ (x : Ix N → ℝ), (gau s a ∘ ((fun «ω» => «ω» (i, 0)) - fun «ω» => «ω» (j, 0))) x ∂Measure.pi fun e => wdens (g e)) * ∫ (x : Ix N → ℝ), (gau s b ∘ ((fun «ω» => «ω» (i, 1)) - fun «ω» => «ω» (j, 1))) x ∂Measure.pi fun e => wdens (g e)) = …
  suffices k : ∀ k a, ∫ y, gau s a (y (i,k) - y (j,k)) ∂(Measure.pi fun e => wdens (g e)) = ∫ x, g (j,k) x * ∫ y, g (i,k) y * gau s a (y-x) from congrArg₂ _ (k 0 a) (k 1 b)
  --> ⊢ ∀ (k : Fin 2) (a : ℝ), (∫ (y : Ix N → ℝ), gau s a (y (i, k) - y (j, k)) ∂Measure.pi fun e => wdens (g e)) = ∫ (x : ℝ), g (j, k) x * ∫ (y : ℝ), g (i, k) y * gau s a (y - x)
  intro k a
  --> k : Fin 2
  rw [← integral_map (φ := fun y : Ix N → ℝ => (y (j,k), y (i,k))) (f := fun y => gau s a (y.2 - y.1)) (Measurable.aemeasurable (by fun_prop)) (Continuous.aestronglyMeasurable (by fun_prop)),
    (indepFun_iff_map_prod_eq_prod_map_map (measurable_pi_apply _).aemeasurable (measurable_pi_apply _).aemeasurable).1 (ind.indepFun (i := (j,k)) (j := (i,k)) (by simpa)),
    (measurePreserving_eval (fun e => wdens (g e)) _).map_eq, (measurePreserving_eval (fun e => wdens (g e)) _).map_eq, integral_prod]
  --> ⊢ ∫ (x : ℝ), ∫ (y : ℝ), gau s a ((x, y).2 - (x, y).1) ∂wdens (g (i, k)) ∂wdens (g (j, k)) = …
  · simp only [wdens, int_dens (c _).measurable (p _)]
  --> ⊢ Integrable (fun y => gau s a (y.2 - y.1)) ((wdens (g (j, k))).prod (wdens (g (i, k))))
  · exact .of_bound (Continuous.aestronglyMeasurable (by fun_prop)) 1 (.of_forall fun _ => gau_le hs ..)

def ix (τ : Fin N → ℕ) (e : Ix N) : ℕ := co e.2 (τ e.1)
def upI (e : Ix N) (τ : Fin N → ℕ) (c : ℕ) := update τ e.1 (upd e.2 c (τ e.1))
def BB (S : ℝ → ℝ) (o : Ix N → ℝ) (τ : Fin N → ℕ) (x : Cfg N) : ℝ := ∏ e, be S e.2 (ix τ e) (YC o x e)
def psi (S : ℝ → ℝ) (o : Ix N → ℝ) (p : (Fin N → ℕ) → ℝ) (x : Cfg N) : ℝ :=
  (∏ e, env S e.2 (YC o x e)) * √(∑ τ ∈ Om N, p τ * ∏ e, bb S e.2 (ix τ e) (YC o x e))
def Cell (o : Ix N → ℝ) : Set (Cfg N) := {x | ∀ e, |YC o x e| ≤ wid e.2}
def Kt (p : (Fin N → ℕ) → ℝ) (e : Ix N) (τ : Fin N → ℕ) : ℝ := ∑ d ∈ range 2, kt (fun c => p (upI e τ c)) (ix τ e) d / hh e.2 (ix τ e + d)
lemma cell_cpt (o : Ix N → ℝ) : IsCompact (Cell o) := by
  convert (isCompact_univ_pi fun e => isCompact_closedBall (o e) (wid e.2)).image (f := fun y i => (WithLp.toLp 2 fun k => y (i,k) : Space)) (by fun_prop)
  --> ⊢ Cell o = (fun y i => WithLp.toLp 2 fun k => y (i, k)) '' Set.univ.pi fun e => Metric.closedBall (o e) (wid ↑e.2)
  ext x; constructor
  --> x : Cfg N  ⊢ x ∈ Cell o → x ∈ …
  · exact fun h => ⟨fun e => x e.1 e.2, fun e _ => h e, rfl⟩
  --> x : Cfg N  ⊢ (x ∈ …) → x ∈ Cell o
  · rintro ⟨y, h, rfl⟩ e; /-> y : Ix N → ℝ;  h : y ∈ Set.univ.pi fun e => Metric.closedBall (o e) (wid ↑e.2);  e : Ix N  ⊢ |YC o ((fun y i => WithLp.toLp 2 fun k => y (i, k)) y) e| ≤ wid ↑e.2 -/ exact h e trivial

section
variable (F : Facts) {S : ℝ → ℝ} {κ : ℝ} (o : Ix N → ℝ) {p : (Fin N → ℕ) → ℝ} {τ : Fin N → ℕ}
include F
lemma ix_lt (h : τ ∈ Om N) (e) : ix τ e < nu := co_lt F (mem_Om.1 h _) _
lemma co_mk {a} (h : a < nu) (b) : co 0 (a + nu*b) = b ∧ co 1 (a + nu*b) = a := by
  simp [co, Nat.add_mul_div_left _ _ (show 0 < nu by omega), Nat.mod_eq_of_lt h, Nat.div_eq_of_lt h]
lemma upI_mem (h : τ ∈ Om N) {c} (hc : c < nu) (e) : upI e τ c ∈ Om N := up_Om h (upd_lt F (mem_Om.1 h _) hc _) _
lemma ix_up (h : τ ∈ Om N) {c} (hc : c < nu) (e d) : ix (upI e τ c) d = if d = e then c else ix τ d := by
  obtain ⟨i, k⟩ := e; obtain ⟨j, l⟩ := d
  --> i : Fin N;  k : Fin 2;  j : Fin N;  l : Fin 2
  --> ⊢ ix (upI (i, k) τ c) (j, l) = if (j, l) = (i, k) then c else ix τ (j, l)
  by_cases e : j = i
  --> e : j = i
  · fin_cases k <;> fin_cases l <;> simp [ix, upI, upd, e, co_mk F hc, co_mk F (co_lt F (mem_Om.1 h _) _)]
  --> e : ¬j = i
  · simp [ix, upI, e]
lemma up_up (h : τ ∈ Om N) {c} (hc : c < nu) (e d) : upI e (upI e τ c) d = upI e τ d := by
  simp only [upI, update_self, update_idem, upd]; /-> ⊢ update τ e.1 (if ↑e.2 = 0 then co 1 (if ↑e.2 = 0 then co 1 (τ e.1) + nu * c else c + nu * co 0 (τ e.1)) + nu * d else d + nu * co 0 (if ↑e.2 = 0 then co 1 (τ e.1) + nu * c else c + nu * co 0 (τ e.1))) = update τ e.1 (if ↑e.2 = 0 then co 1 (τ e.1) + nu * d else d + nu * co 0 (τ e.1)) -/ split_ifs <;> simp only [co_mk F hc, co_mk F (co_lt F (mem_Om.1 h _) _)]
lemma up_ix (e) : upI e τ (ix τ e) = τ := by
  by_cases h : e.2 = 0 <;> simp [upI, ix, upd, co, h, Nat.mod_add_div]
lemma fibre2 (e : Ix N) (a : (Fin N → ℕ) → ℝ) (w : Ix N → ℕ → ℝ) :
    ∑ τ ∈ Om N, (∑ c ∈ range nu, a (upI e τ c)) * ((∏ d ∈ univ.erase e, w d (ix τ d)) / nu) = ∑ τ ∈ Om N, a τ * ∏ d ∈ univ.erase e, w d (ix τ d) := by
  simp only [← mul_div_assoc, ← sum_div]
  --> ⊢ (∑ i ∈ Om N, (∑ c ∈ range nu, a (upI e i c)) * ∏ d ∈ univ.erase e, w d (ix i d)) / ↑nu = …
  rw [div_eq_iff (by have := nu_ge F; positivity), mul_comm, ← fibre _ nu (upI e) (ix · e) fun t h c hc =>
    ⟨⟨upI_mem F h hc e, ix_lt F h e⟩, by simp [ix_up F h hc, up_up F h hc, up_ix F]⟩]
  --> ⊢ ∑ i ∈ Om N, … = ∑ t ∈ Om N, ∑ c ∈ range nu, a (upI e t c) * ∏ d ∈ univ.erase e, w d (ix (upI e t c) d)
  simp only [sum_mul]
  --> ⊢ ∑ x ∈ Om N, ∑ i ∈ range nu, a (upI e x i) * ∏ d ∈ univ.erase e, w d (ix x d) = …
  exact sum_congr rfl fun t h => sum_congr rfl fun c hc => congrArg _ (prod_congr rfl fun d hd => by rw [ix_up F h (mem_range.1 hc), if_neg (ne_of_mem_erase hd)])
lemma BB_int (s : Stp S) (h : τ ∈ Om N) : Integrable (BB S o τ) ∧ ∫ x, BB S o τ x = ∏ e, ms S e.2 (ix τ e) :=
  prod_int o _ fun e => be_int F e.2.2 s (ix_lt F h e)
lemma psi_supp (s : Stp S) : tsupport (psi S o p) ⊆ Cell o :=
  closure_minimal (fun _ h e => env_supp F e.2.2 s (prod_ne_zero_iff.1 (left_ne_zero_of_mul h) e (mem_univ e))) (cell_cpt o).isClosed
variable (hp : ∀ τ ∈ Om N, 0 < p τ)
include hp
lemma psi_pos (s : Stp S) (x) : 0 < ∑ τ ∈ Om N, p τ * ∏ e, bb S e.2 (ix τ e) (YC o x e) := by
  choose c a b using fun e : Ix N => bb_ex F e.2.2 S (YC o x e)
  --> c : Ix N → ℕ;  a : ∀ (e : Ix N), c e < nu;  b : ∀ (e : Ix N), 0 < bb S (↑e.2) (c e) (YC o x e)
  have m : (fun i => c (i,1) + nu * c (i,0)) ∈ Om N := mem_Om.2 fun i => by unfold MM; /-> i : Fin N  ⊢ c (i, 1) + nu * c (i, 0) < nu * nu -/ nlinarith only [a (i,0), a (i,1)]
  refine sum_pos' (fun τ h => mul_nonneg (hp τ h).le (prod_nonneg fun e _ => bb_nn F e.2.2 s (ix_lt F h e) _)) ⟨_, m, mul_pos (hp _ m) (prod_pos fun e _ => ?_)⟩
  --> e : Ix N;  x✝ : e ∈ univ  ⊢ 0 < bb S (↑e.2) (ix (fun i => c (i, 1) + nu * c (i, 0)) e) (YC o x e)
  refine (b e).trans_eq (congrArg (bb S e.2 · _) ?_)
  --> ⊢ c e = ix (fun i => c (i, 1) + nu * c (i, 0)) e
  obtain ⟨i, k⟩ := e; /-> i : Fin N;  k : Fin 2;  x✝ : (i, k) ∈ univ  ⊢ c (i, k) = ix (fun i => c (i, 1) + nu * c (i, 0)) (i, k) -/ fin_cases k <;> simp [ix, co_mk F (a _)]
lemma psi_sq (s : Stp S) (x) : psi S o p x ^ 2 = ∑ τ ∈ Om N, p τ * BB S o τ x := by
  rw [psi, mul_pow, sq_sqrt (psi_pos F o hp s x).le, mul_sum]
  --> ⊢ ∑ i ∈ Om N, (∏ e, env S (↑e.2) (YC o x e)) ^ 2 * (p i * ∏ e, bb S (↑e.2) (ix i e) (YC o x e)) = ∑ τ ∈ Om N, p τ * BB S o τ x
  refine sum_congr rfl fun τ h => ?_
  --> τ : Fin N → ℕ;  h : τ ∈ Om N
  --> ⊢ (∏ e, env S (↑e.2) (YC o x e)) ^ 2 * (p τ * ∏ e, bb S (↑e.2) (ix τ e) (YC o x e)) = p τ * BB S o τ x
  simp only [BB, be_eq F (Fin.is_lt _) s (ix_lt F h _), prod_mul_distrib, prod_pow]; /-> ⊢ … = p τ * ((∏ e, env S (↑e.2) (YC o x e)) ^ 2 * ∏ e, bb S (↑e.2) (ix τ e) (YC o x e)) -/ ring
lemma psi_smooth (s : Smo S κ) : ContDiff ℝ ∞ (psi S o p) := by
  have y (e) : ContDiff ℝ ∞ (YC o · e) := (contDiff_euclidean.1 (contDiff_apply ℝ Space e.1) e.2).sub contDiff_const
  have c (k i e) : ContDiff ℝ ∞ fun x => S (tc k i (YC o x e)) := s.c.comp (((y e).sub contDiff_const).div_const _)
  refine (contDiff_prod fun e _ => (c _ _ e).mul (contDiff_const.sub (c _ _ e))).mul
    (.sqrt (.sum fun τ _ => contDiff_const.mul (contDiff_prod fun e _ => .sub ?_ ?_)) fun x => (psi_pos F o hp s.s x).ne') <;>
  · split_ifs; exact contDiff_const; exact c _ _ e
lemma psi_test (s : Smo S κ) : Test (psi S o p) :=
  ⟨(psi_smooth F o hp s).of_le (by simp), (cell_cpt o).of_isClosed_subset isClosed_closure (psi_supp F o s.s)⟩
lemma psi_norm (s : Stp S) : ∫ x, psi S o p x ^ 2 = ∑ τ ∈ Om N, p τ * ∏ e, ms S e.2 (ix τ e) := by
  simp only [psi_sq F o hp s]
  --> ⊢ ∫ (x : Cfg N), ∑ τ ∈ Om N, p τ * BB S o τ x = ∑ τ ∈ Om N, p τ * ∏ e, ms S (↑e.2) (ix τ e)
  rw [integral_finset_sum _ fun τ h => (BB_int F o s h).1.const_mul _]
  --> ⊢ ∑ i ∈ Om N, ∫ (a : Cfg N), p i * BB S o i a = ∑ τ ∈ Om N, p τ * ∏ e, ms S (↑e.2) (ix τ e)
  exact sum_congr rfl fun τ h => by rw [integral_const_mul, (BB_int F o s h).2]

lemma psi_kin (s : Smo S κ) (e : Ix N) : ∫ x, fderiv ℝ (psi S o p) x (ee e.1 e.2) ^ 2 ≤ ∑ τ ∈ Om N, κ * Kt p e τ * ∏ d ∈ univ.erase e, ms S d.2 (ix τ d) := by
  choose! J a b c using fun τ (h : τ ∈ Om N) => fisher1 F e.2.2 s (p := fun c => p (upI e τ c)) fun c hc => hp _ (upI_mem F h hc e)
  --> J : (Fin N → ℕ) → ℝ → ℝ;  a : ∀ τ ∈ Om N, Integrable (J τ) volume
  --> b : ∀ τ ∈ Om N, ∫ (x : ℝ), J τ x = κ * ∑ i ∈ range nu, ∑ e_1 ∈ range 2, kt (fun c => p (upI e τ c)) i e_1 / hh (↑e.2) (i + e_1)
  --> c : ∀ τ ∈ Om N, ∀ (x : ℝ), Fi (fun x => ∑ i ∈ range nu, p (upI e τ i) * be S (↑e.2) i x) x (J τ x)
  have t := psi_test F o hp s
  --> t : Test (psi S o p)
  have pe (u v : Ix N → ℝ) (h : ∀ d, d ≠ e → u d = v d) : ∏ d, u d = u e * ∏ d ∈ univ.erase e, v d := by
    rw [← mul_prod_erase _ _ (mem_univ e), prod_congr rfl fun d hd => h d (ne_of_mem_erase hd)]
  let W (τ x) := ∏ d ∈ univ.erase e, be S d.2 (ix τ d) (YC o x d)
  have I (τ) (h : τ ∈ Om N) : Integrable (fun x => J τ (YC o x e) * W τ x) ∧ ∫ x, J τ (YC o x e) * W τ x = (∫ x, J τ x) * ∏ d ∈ univ.erase e, ms S d.2 (ix τ d) := by
    let g (d) := if d = e then J τ else be S d.2 (ix τ d)
    have := prod_int o g fun d => by unfold g; split_ifs; exact a τ h; /-> d : Ix N;  h✝ : ¬d = e  ⊢ Integrable (be S (↑d.2) (ix τ d)) volume -/ exact be_int F d.2.2 s.s (ix_lt F h d)
    --> this : Integrable (fun x => ∏ e, g e (YC o x e)) volume ∧ ∫ (x : Cfg N), ∏ e, g e (YC o x e) = ∏ e, ∫ (t : ℝ), g e t
    rw [pe _ (fun d => ms S d.2 (ix τ d)) fun d n => by simp [g, n, ms]] at this
    --> this : … ∧ ∫ (x : Cfg N), ∏ e, g e (YC o x e) = (∫ (t : ℝ), g e t) * ∏ d ∈ univ.erase e, ms S (↑d.2) (ix τ d)
    have k (x) := pe (fun d => g d (YC o x d)) (fun d => be S d.2 (ix τ d) (YC o x d)) fun d n => by simp [g, n]
    --> k : ∀ (x : Cfg N), ∏ d, g d (YC o x d) = g e (YC o x e) * ∏ d ∈ univ.erase e, be S (↑d.2) (ix τ d) (YC o x d)
    simp only [k, show g e = J τ from if_pos rfl] at this; /-> this : Integrable (fun x => J τ (YC o x e) * ∏ d ∈ univ.erase e, be S (↑d.2) (ix τ d) (YC o x d)) volume ∧ ∫ (x : Cfg N), J τ (YC o x e) * ∏ d ∈ univ.erase e, be S (↑d.2) (ix τ d) (YC o x d) = (∫ (t : ℝ), J τ t) * … -/ exact this
  refine (integral_mono (t.id _) (integrable_finset_sum _ fun τ h => (I τ h).1.div_const (nu:ℝ)) fun x => ?_).trans (le_of_eq ?_)
  swap
  --> ⊢ ∫ (x : Cfg N), ∑ i ∈ Om N, J i (YC o x e) * W i x / ↑nu = …
  · rw [integral_finset_sum _ fun τ h => (I τ h).1.div_const _, ← fibre2 F e _ fun d => ms S d.2]
    --> ⊢ ∑ i ∈ Om N, ∫ (a : Cfg N), J i (YC o a e) * W i a / ↑nu = ∑ τ ∈ Om N, (∑ c ∈ range nu, κ * Kt p e (upI e τ c)) * ((∏ d ∈ univ.erase e, ms S (↑d.2) (ix τ d)) / ↑nu)
    refine sum_congr rfl fun τ h => ?_
    --> τ : Fin N → ℕ;  h : τ ∈ Om N  ⊢ ∫ (a : Cfg N), J τ (YC o a e) * W τ a / ↑nu = …
    rw [integral_div, (I τ h).2, b τ h, mul_div_assoc, mul_sum]
    --> ⊢ (∑ i ∈ range nu, κ * ∑ e_1 ∈ range 2, kt (fun c => p (upI e τ c)) i e_1 / hh (↑e.2) (i + e_1)) * … = (∑ c ∈ range nu, κ * Kt p e (upI e τ c)) * ((∏ d ∈ univ.erase e, ms S (↑d.2) (ix τ d)) / ↑nu)
    exact congrArg (· * _) (sum_congr rfl fun c hc => by simp [Kt, ix_up F h (mem_range.1 hc), up_up F h (mem_range.1 hc)])
  --> x : Cfg N  ⊢ (fderiv ℝ (psi S o p) x) (ee e.1 e.2) ^ 2 ≤ ∑ i ∈ Om N, J i (YC o x e) * W i x / ↑nu
  obtain ⟨-, j0, d, hd, k⟩ := Fi.sum (w := fun τ => W τ x / nu)
    (fun τ h => div_nonneg (prod_nonneg fun d _ => be_nn F d.2.2 s.s (ix_lt F h d) _) (by positivity)) fun τ h => c τ h (YC o x e)
  --> j0 : 0 ≤ ∑ i ∈ Om N, J i (YC o x e) * (W i x / ↑nu);  d : ℝ
  --> hd : HasDerivAt (fun y => ∑ i ∈ Om N, (∑ i_1 ∈ range nu, p (upI e i i_1) * be S (↑e.2) i_1 y) * (W i x / ↑nu)) d (YC o x e)
  --> k : (d / 2) ^ 2 ≤ (fun y => ∑ i ∈ Om N, (∑ i_1 ∈ range nu, p (upI e i i_1) * be S (↑e.2) i_1 y) * (W i x / ↑nu)) (YC o x e) * ∑ i ∈ Om N, J i (YC o x e) * (W i x / ↑nu)
  have Q (t : ℝ) : ∑ τ ∈ Om N, (∑ c ∈ range nu, p (upI e τ c) * be S e.2 c (YC o x e + t)) * (W τ x / nu) = psi S o p (x + t • ee e.1 e.2) ^ 2 := by
    have y (d) : YC o (x + t • ee e.1 e.2) d = YC o x d + if d = e then t else 0 := by
      by_cases u : d.1 = e.1 <;> by_cases v : d.2 = e.2 <;> simp [YC, ee, Prod.ext_iff, u, v]; /-> u : d.1 = e.1;  v : d.2 = e.2  ⊢ (x e.1).ofLp e.2 + t - o d = (x e.1).ofLp e.2 - o d + t -/ ring
    rw [psi_sq F o hp s.s]
    --> ⊢ … = ∑ τ ∈ Om N, p τ * BB S o τ (x + t • ee e.1 e.2)
    refine Eq.trans (sum_congr rfl fun τ h => ?_) ((fibre2 F e (fun τ => p τ * be S e.2 (ix τ e) (YC o x e + t)) fun d c => be S d.2 c (YC o x d)).trans (sum_congr rfl fun τ h => ?_))
    --> τ : Fin N → ℕ;  h : τ ∈ Om N
    --> ⊢ … = (∑ c ∈ range nu, p (upI e τ c) * be S (↑e.2) (ix (upI e τ c) e) (YC o x e + t)) * ((∏ d ∈ univ.erase e, be S (↑d.2) (ix τ d) (YC o x d)) / ↑nu)
    · exact congrArg (· * _) (sum_congr rfl fun c hc => by simp [ix_up F h (mem_range.1 hc)])
    --> τ : Fin N → ℕ;  h : τ ∈ Om N
    --> ⊢ p τ * be S (↑e.2) (ix τ e) (YC o x e + t) * ∏ d ∈ univ.erase e, be S (↑d.2) (ix τ d) (YC o x d) = p τ * BB S o τ (x + t • ee e.1 e.2)
    · rw [BB, pe _ (fun d => be S d.2 (ix τ d) (YC o x d)) fun d n => by simp [y, n]]; /-> ⊢ … = p τ * (be S (↑e.2) (ix τ e) (YC o (x + t • ee e.1 e.2) e) * ∏ d ∈ univ.erase e, be S (↑d.2) (ix τ d) (YC o x d)) -/ simp [y, mul_assoc]
  have Q0 := Q 0
  --> Q0 : ∑ τ ∈ Om N, (∑ c ∈ range nu, p (upI e τ c) * be S (↑e.2) c (YC o x e + 0)) * (W τ x / ↑nu) = psi S o p (x + 0 • ee e.1 e.2) ^ 2
  simp only [add_zero, zero_smul] at Q0
  --> Q0 : ∑ x_1 ∈ Om N, (∑ x_2 ∈ range nu, p (upI e x_1 x_2) * be S (↑e.2) x_2 (YC o x e)) * (W x_1 x / ↑nu) = psi S o p x ^ 2
  rw [← add_zero (YC o x e)] at hd
  --> hd : HasDerivAt … d (YC o x e + 0)
  have hd := hd.comp_const_add _ _
  --> hd : HasDerivAt (fun x_1 => ∑ i ∈ Om N, (∑ i_1 ∈ range nu, p (upI e i i_1) * be S (↑e.2) i_1 (YC o x e + x_1)) * (W i x / ↑nu)) d 0
  simp only [Q, Q0] at hd k
  --> hd : HasDerivAt (fun x_1 => psi S o p (x + x_1 • ee e.1 e.2) ^ 2) d 0
  --> k : (d / 2) ^ 2 ≤ psi S o p x ^ 2 * ∑ i ∈ Om N, J i (YC o x e) * (W i x / ↑nu)
  have l : HasDerivAt _ _ _ := (t.1.differentiable one_ne_zero x).hasFDerivAt.hasLineDerivAt (ee e.1 e.2)
  --> l : HasDerivAt (fun t => psi S o p (x + t • ee e.1 e.2)) ((fderiv ℝ (psi S o p) x) (ee e.1 e.2)) 0
  rw [hd.unique (l.fun_pow 2), zero_smul, add_zero] at k
  --> k : (↑2 * psi S o p x ^ (2 - 1) * (fderiv ℝ (psi S o p) x) (ee e.1 e.2) / 2) ^ 2 ≤ …
  simp only [mul_div_assoc]
  --> ⊢ (fderiv ℝ (psi S o p) x) (ee e.1 e.2) ^ 2 ≤ ∑ x_1 ∈ Om N, J x_1 (YC o x e) * (W x_1 x / ↑nu)
  by_cases z : psi S o p x = 0
  --> z : psi S o p x = 0
  · rw [IsLocalMin.fderiv_eq_zero (.of_forall fun y => z.le.trans (mul_nonneg (prod_nonneg fun _ _ => mul_nonneg (s.s.nn _) (sub_nonneg.2 (s.s.le _))) (sqrt_nonneg _)))]
    --> ⊢ 0 (ee e.1 e.2) ^ 2 ≤ ∑ x_1 ∈ Om N, J x_1 (YC o x e) * (W x_1 x / ↑nu)
    simpa using j0
  --> z : ¬psi S o p x = 0
  · push_cast at k
    --> k : (2 * psi S o p x ^ 1 * … / 2) ^ 2 ≤ …
    exact le_of_mul_le_mul_left (by linear_combination k) (sq_pos_iff.2 z)
end

def org (z : Fin N → ZS) (e : Ix N) : ℝ := 2 + if e.2 = 0 then 1.69999 * ((z e.1).1 : ℝ) else 2.94448 * ((z e.1).2 : ℝ)
def vs (d : ZS) (u : Fin 2 → ℕ → ℕ → ℝ) : ℝ := -∑ g ∈ range (gn 2), gc 2 g * (u 0 d.1.toNat g * u 1 (d.2+7).toNat g)
def VS (z : Fin N → ZS) (u : Fin N → Fin N → Fin 2 → ℕ → ℕ → ℝ) : ℝ := ∑ i, ∑ j ∈ univ.filter (fun j => inD (z i - z j)), vs (z i - z j) (u i j)
lemma gs_ge (F : Facts) {g} (h : g ∈ range (gn 2)) : 0.01 ≤ gs 2 g := F.1.2.2.2.2.2.1 g (mem_range.1 h)
lemma pair_up (F : Facts) {r : ℝ} (h : 0 ≤ r) (k : r < 40) : pair r + es 2 (r^2) ≤ 0 := by
  obtain ⟨i, hi, a, b⟩ := cover rr 1638400 (x := r) (by simpa [rr]) (by norm_num [rr, k])
  --> i : ℕ;  hi : i < 1638400;  a : rr i ≤ r;  b : r < rr (i + 1)
  refine le_trans ?_ (F.2.2.2.2.2.2.2.2.1.2.2.2.2.2.2.2 i hi)
  --> ⊢ pair r + es 2 (r ^ 2) ≤ pup 2 (rr i) (rr (i + 1)) + if i = 0 then 10.948 * rep 0 else vlo (rr (i + 1)) (rr i)
  have p : i/262144 ≤ rr i := by unfold rr; split_ifs with o; rfl; rify at o; /-> o : ¬↑i ≤ 1048576  ⊢ ↑i / 262144 ≤ 4 + (↑i - 1048576) / 16384 -/ linarith
  have p0 : 0 ≤ rr i := le_trans (by positivity) p
  have d : rr (i+1) ≤ rr i + 0.0001 := by unfold rr; /-> ⊢ (if i + 1 ≤ 1048576 then ↑(i + 1) / 262144 else 4 + (↑(i + 1) - 1048576) / 16384) ≤ (if i ≤ 1048576 then ↑i / 262144 else 4 + (↑i - 1048576) / 16384) + 1e-4 -/ split_ifs with o u u <;> rify at o u <;> push_cast <;> linarith
  rw [add_comm]
  --> ⊢ es 2 (r ^ 2) + pair r ≤ pup 2 (rr i) (rr (i + 1)) + if i = 0 then 10.948 * rep 0 else vlo (rr (i + 1)) (rr i)
  refine add_le_add (pup_le (B := 100) (fun g hg => ?_) (by nlinarith only [p0, a, b, d, k]) p0 a b.le) ?_
  --> g : ℕ;  hg : g < gn 2  ⊢ 0 ≤ ea 2 g ∧ ea 2 g ≤ 100
  · have := gs_ge F (mem_range.2 hg)
    --> this : 1e-2 ≤ gs 2 g
    rw [ea, if_neg (by omega)]; /-> ⊢ 0 ≤ 1 / gs 2 g ∧ 1 / gs 2 g ≤ 100 -/ exact ⟨by positivity, (div_le_iff₀ (by positivity)).2 (by linarith)⟩
  --> ⊢ pair r ≤ if i = 0 then 10.948 * rep 0 else vlo (rr (i + 1)) (rr i)
  · split_ifs with o
    --> o : i = 0  ⊢ pair r ≤ 10.948 * rep 0
    · exact pair_top h
    --> o : ¬i = 0  ⊢ pair r ≤ vlo (rr (i + 1)) (rr i)
    · have p1 : 0 < rr i := lt_of_lt_of_le (by positivity) p
      exact vlo_mono (p1.trans_le a) b.le p1 a
lemma pair_neg {r : ℝ} (h : 18 ≤ r) : pair r ≤ 0 := by
  rw [pair_eq, vlo]
  --> ⊢ 10.948 * (rep (r / 2.963) - damp (r / 2.963) * disp (r / 2.963)) ≤ 0
  have a : 6 ≤ r/2.963 := by linear_combination h/2.963
  generalize r/2.963 = x at *
  --> x : ℝ;  a : 6 ≤ x  ⊢ 10.948 * (rep x - damp x * disp x) ≤ 0
  rw [damp, if_neg (by linarith), disp]
  --> ⊢ 10.948 * (rep x - 1 * (1.36745214 / x ^ 6 + 0.42123807 / x ^ 8 + 0.17473318 / x ^ 10)) ≤ 0
  suffices rep x ≤ 1.36745214 / x^6 by linarith [show 0 ≤ 0.42123807/x^8 + 0.17473318/x^10 by positivity]
  have e := pow_div_factorial_le_exp (24*x) (by positivity) 6
  --> e : (24 * x) ^ 6 / ↑(Nat.factorial 6) ≤ rexp (24 * x)
  simp only [Nat.factorial] at e; push_cast at e
  --> e : (24 * x) ^ 6 / 720 ≤ rexp (24 * x)
  have u : exp (-10.43329537 * x - 2.27965105 * x^2) * exp (24*x) ≤ 1 := by rw [← exp_add, exp_le_one_iff]; /-> ⊢ -10.43329537 * x - 2.27965105 * x ^ 2 + 24 * x ≤ 0 -/ nlinarith only [a]
  grw [← e] at u
  --> u : rexp (-10.43329537 * x - 2.27965105 * x ^ 2) * ((24 * x) ^ 6 / 720) ≤ 1
  rw [le_div_iff₀ (by positivity), rep]; /-> ⊢ 184431.01 * rexp (-10.43329537 * x - 2.27965105 * x ^ 2) * x ^ 6 ≤ 1.36745214 -/ linarith
lemma pot_le (F : Facts) {z : Fin N → ZS} (hz : Injective z) {x} (h : x ∈ Cell (org z)) :
    potential x ≤ VS z fun i j k d g => gau (gs 2 g) (shift k d) (YC (org z) x (i,k) - YC (org z) x (j,k)) := by
  simp only [VS, sum_filter]
  --> ⊢ potential x ≤ ∑ x_1, ∑ a, if inD (z x_1 - z a) then vs (z x_1 - z a) fun k d g => gau (gs 2 g) (shift (↑k) d) (YC (org z) x (x_1, k) - YC (org z) x (a, k)) else 0
  rw [← sum_congr rfl fun i _ => sum_erase univ (a := i) (if_neg (by simp [inD])), ← half_sum]
  --> ⊢ potential x ≤ ∑ i, ∑ j < i, ((if inD (z i - z j) then vs (z i - z j) fun k d g => gau (gs 2 g) (shift (↑k) d) (YC (org z) x (i, k) - YC (org z) x (j, k)) else 0) + if inD (z j - z i) then vs (z j - z i) fun k d g => gau (gs 2 g) (shift (↑k) d) (YC (org z) x (j, k) - YC (org z) x (i, k)) else 0)
  refine sum_le_sum fun i _ => sum_le_sum fun j hj => ?_
  --> i : Fin N;  x✝ : i ∈ univ;  j : Fin N;  hj : j ∈ Iio i  ⊢ pair ‖x i - x j‖ ≤ … + …
  have n := hz.ne (mem_Iio.1 hj).ne
  --> n : z j ≠ z i
  have nr (i j) : ‖x i - x j‖^2 = (x i 0 - x j 0)^2 + (x i 1 - x j 1)^2 := by simp [EuclideanSpace.norm_sq_eq]
  have b (i j) : |x i 0 - x j 0 - 1.69999 * (z i - z j).1| ≤ 4 ∧ |x i 1 - x j 1 - 2.94448 * (z i - z j).2| ≤ 4 := by
    have := And.intro (And.intro (h (i,0)) (h (i,1))) (And.intro (h (j,0)) (h (j,1)))
    --> this : (|YC (org z) x (i, 0)| ≤ wid ↑(i, 0).2 ∧ |YC (org z) x (i, 1)| ≤ wid ↑(i, 1).2) ∧ |YC (org z) x (j, 0)| ≤ wid ↑(j, 0).2 ∧ |YC (org z) x (j, 1)| ≤ wid ↑(j, 1).2
    simp [YC, org, wid, abs_le] at this ⊢
    --> this : ((2 + 1.69999 * ↑(z i).1 ≤ (x i).ofLp 0 + 1.6999 ∧ (x i).ofLp 0 ≤ 1.6999 + (2 + 1.69999 * ↑(z i).1)) ∧ 2 + 2.94448 * ↑(z i).2 ≤ (x i).ofLp 1 + 2 ∧ (x i).ofLp 1 ≤ 2 + (2 + 2.94448 * ↑(z i).2)) ∧ (2 + 1.69999 * ↑(z j).1 ≤ (x j).ofLp 0 + 1.6999 ∧ (x j).ofLp 0 ≤ 1.6999 + (2 + 1.69999 * ↑(z j).1)) ∧ 2 + 2.94448 * ↑(z j).2 ≤ (x j).ofLp 1 + 2 ∧ (x j).ofLp 1 ≤ 2 + (2 + 2.94448 * ↑(z j).2)
    --> ⊢ (1.69999 * (↑(z i).1 - ↑(z j).1) ≤ (x i).ofLp 0 - (x j).ofLp 0 + 4 ∧ (x i).ofLp 0 ≤ 4 + 1.69999 * (↑(z i).1 - ↑(z j).1) + (x j).ofLp 0) ∧ 2.94448 * (↑(z i).2 - ↑(z j).2) ≤ (x i).ofLp 1 - (x j).ofLp 1 + 4 ∧ (x i).ofLp 1 ≤ 4 + 2.94448 * (↑(z i).2 - ↑(z j).2) + (x j).ofLp 1
    obtain ⟨⟨⟨_, _⟩, _, _⟩, ⟨_, _⟩, _, _⟩ := this
    --> left✝³ : 2 + 1.69999 * ↑(z i).1 ≤ (x i).ofLp 0 + 1.6999
    --> right✝³ : (x i).ofLp 0 ≤ 1.6999 + (2 + 1.69999 * ↑(z i).1)
    --> left✝² : 2 + 2.94448 * ↑(z i).2 ≤ (x i).ofLp 1 + 2
    --> right✝² : (x i).ofLp 1 ≤ 2 + (2 + 2.94448 * ↑(z i).2)
    --> left✝¹ : 2 + 1.69999 * ↑(z j).1 ≤ (x j).ofLp 0 + 1.6999
    --> right✝¹ : (x j).ofLp 0 ≤ 1.6999 + (2 + 1.69999 * ↑(z j).1)
    --> left✝ : 2 + 2.94448 * ↑(z j).2 ≤ (x j).ofLp 1 + 2
    --> right✝ : (x j).ofLp 1 ≤ 2 + (2 + 2.94448 * ↑(z j).2)
    refine ⟨⟨?_, ?_⟩, ?_, ?_⟩ <;> linarith
  simp only [abs_le] at b
  --> b : ∀ (i j : Fin N), (-4 ≤ … ∧ (x i).ofLp 0 - (x j).ofLp 0 - 1.69999 * ↑(z i - z j).1 ≤ 4) ∧ -4 ≤ … ∧ (x i).ofLp 1 - (x j).ofLp 1 - 2.94448 * ↑(z i - z j).2 ≤ 4
  have k (i j) (d : inD (z i - z j)) : pair ‖x i - x j‖ ≤ vs (z i - z j) fun k d g => gau (gs 2 g) (shift k d) (YC (org z) x (i,k) - YC (org z) x (j,k)) := by
    obtain ⟨⟨d0, d1, d2, d3⟩, -⟩ := d
    --> d0 : 0 ≤ (z i - z j).1;  d1 : (z i - z j).1 ≤ 12;  d2 : -7 ≤ (z i - z j).2;  d3 : (z i - z j).2 ≤ 7
    have c (m : ℤ) (h : 0 ≤ m) : (m.toNat : ℝ) = m := by exact_mod_cast Int.toNat_of_nonneg h
    refine (le_neg_iff_add_nonpos_right.2 (pair_up F (norm_nonneg _) (lt_of_pow_lt_pow_left₀ 2 (by norm_num) ?_))).trans (le_of_eq (congrArg _ (sum_congr rfl fun g _ => ?_)))
    --> ⊢ ‖x i - x j‖ ^ 2 < 40 ^ 2
    · rify [-Int.cast_sub] at d0 d1 d2 d3
      --> d0 : 0 ≤ ↑(z i - z j).1;  d1 : ↑(z i - z j).1 ≤ 12;  d2 : -7 ≤ ↑(z i - z j).2
      --> d3 : ↑(z i - z j).2 ≤ 7
      obtain ⟨⟨_, _⟩, _, _⟩ := b i j
      --> left✝¹ : -4 ≤ (x i).ofLp 0 - (x j).ofLp 0 - 1.69999 * ↑(z i - z j).1
      --> right✝¹ : (x i).ofLp 0 - (x j).ofLp 0 - 1.69999 * ↑(z i - z j).1 ≤ 4
      --> left✝ : -4 ≤ (x i).ofLp 1 - (x j).ofLp 1 - 2.94448 * ↑(z i - z j).2
      --> right✝ : (x i).ofLp 1 - (x j).ofLp 1 - 2.94448 * ↑(z i - z j).2 ≤ 4
      linarith [nr i j, sq_le_sq' (a := x i 0 - x j 0) (b := 25) (by linarith) (by linarith), sq_le_sq' (a := x i 1 - x j 1) (b := 25) (by linarith) (by linarith)]
    --> g : ℕ;  x✝ : g ∈ range (gn 2)
    --> ⊢ ec 2 g * rexp (-(ea 2 g * ‖x i - x j‖ ^ 2)) = gc 2 g * ((fun k d g => …) 0 (z i - z j).1.toNat g * (fun k d g => gau (gs 2 g) (shift (↑k) d) (YC (org z) x (i, k) - YC (org z) x (j, k))) 1 ((z i - z j).2 + 7).toNat g)
    · simp only [gau, ← exp_add, shift, c _ d0, c ((z i - z j).2 + 7) (by omega), nr]
      --> ⊢ ec 2 g * rexp (-(ea 2 g * (((x i).ofLp 0 - (x j).ofLp 0) ^ 2 + ((x i).ofLp 1 - (x j).ofLp 1) ^ 2))) = gc 2 g * rexp (-((YC (org z) x (i, 0) - YC (org z) x (j, 0) + if ↑0 = 0 then 1.69999 * ↑(z i - z j).1 else 2.94448 * (↑(z i - z j).1 - 7)) ^ 2 / gs 2 g) + -((YC (org z) x (i, 1) - YC (org z) x (j, 1) + if ↑1 = 0 then 1.69999 * ↑((z i - z j).2 + 7) else 2.94448 * (↑((z i - z j).2 + 7) - 7)) ^ 2 / gs 2 g))
      refine congrArg₂ _ rfl (congrArg _ ?_)
      --> ⊢ -(ea 2 g * (((x i).ofLp 0 - (x j).ofLp 0) ^ 2 + ((x i).ofLp 1 - (x j).ofLp 1) ^ 2)) = -((YC (org z) x (i, 0) - YC (org z) x (j, 0) + if ↑0 = 0 then 1.69999 * ↑(z i - z j).1 else 2.94448 * (↑(z i - z j).1 - 7)) ^ 2 / gs 2 g) + -((YC (org z) x (i, 1) - YC (org z) x (j, 1) + if ↑1 = 0 then 1.69999 * ↑((z i - z j).2 + 7) else 2.94448 * (↑((z i - z j).2 + 7) - 7)) ^ 2 / gs 2 g)
      simp [ea, YC, org]; /-> ⊢ -((gs 2 g)⁻¹ * …) = -(((x i).ofLp 0 - (2 + 1.69999 * ↑(z i).1) - ((x j).ofLp 0 - (2 + 1.69999 * ↑(z j).1)) + 1.69999 * (↑(z i).1 - ↑(z j).1)) ^ 2 / gs 2 g) + -(((x i).ofLp 1 - (2 + 2.94448 * ↑(z i).2) - ((x j).ofLp 1 - (2 + 2.94448 * ↑(z j).2)) + 2.94448 * (↑(z i).2 - ↑(z j).2)) ^ 2 / gs 2 g) -/ ring
  split_ifs with u v v
  --> u : inD (z i - z j);  v : inD (z j - z i)  ⊢ pair ‖x i - x j‖ ≤ (vs (z i - z j) …) + …
  · simp [inD] at u v; /-> u : ((z j).1 ≤ (z i).1 ∧ (z i).1 ≤ 12 + (z j).1 ∧ (z j).2 ≤ (z i).2 + 7 ∧ (z i).2 ≤ 7 + (z j).2) ∧ ((z j).1 < (z i).1 ∨ (z j).2 < (z i).2);  v : ((z i).1 ≤ (z j).1 ∧ (z j).1 ≤ 12 + (z i).1 ∧ (z i).2 ≤ (z j).2 + 7 ∧ (z j).2 ≤ 7 + (z i).2) ∧ ((z i).1 < (z j).1 ∨ (z i).2 < (z j).2) -/ omega
  --> u : inD (z i - z j);  v : ¬inD (z j - z i)  ⊢ pair ‖x i - x j‖ ≤ (vs (z i - z j) …) + 0
  · simpa using k i j u
  --> u : ¬inD (z i - z j);  v : inD (z j - z i)  ⊢ pair ‖x i - x j‖ ≤ 0 + …
  · simpa [norm_sub_rev] using k j i v
  --> u : ¬inD (z i - z j);  v : ¬inD (z j - z i)  ⊢ pair ‖x i - x j‖ ≤ 0 + 0
  rw [add_zero]; refine pair_neg ?_
  --> ⊢ 18 ≤ ‖x i - x j‖
  have : 13 ≤ (z i - z j).1 ∨ (z i - z j).1 ≤ -13 ∨ 8 ≤ (z i - z j).2 ∨ (z i - z j).2 ≤ -8 := by
    simp only [inD, Prod.fst_sub, Prod.snd_sub, Ne, Prod.ext_iff] at u v n ⊢; omega
  rify at this
  --> this : 13 ≤ ↑(z i - z j).1 ∨ ↑(z i - z j).1 ≤ -13 ∨ 8 ≤ ↑(z i - z j).2 ∨ ↑(z i - z j).2 ≤ -8
  obtain ⟨⟨_, _⟩, _, _⟩ := b i j
  --> left✝¹ : -4 ≤ (x i).ofLp 0 - (x j).ofLp 0 - 1.69999 * ↑(z i - z j).1
  --> right✝¹ : (x i).ofLp 0 - (x j).ofLp 0 - 1.69999 * ↑(z i - z j).1 ≤ 4
  --> left✝ : -4 ≤ (x i).ofLp 1 - (x j).ofLp 1 - 2.94448 * ↑(z i - z j).2
  --> right✝ : (x i).ofLp 1 - (x j).ofLp 1 - 2.94448 * ↑(z i - z j).2 ≤ 4
  have l (k) : |x i k - x j k| ≤ ‖x i - x j‖ := PiLp.norm_apply_le (x i - x j) k
  obtain ⟨_, _⟩ := abs_le.1 (l 0); obtain ⟨_, _⟩ := abs_le.1 (l 1)
  --> left✝¹ : -‖x i - x j‖ ≤ (x i).ofLp 0 - (x j).ofLp 0
  --> right✝¹ : (x i).ofLp 0 - (x j).ofLp 0 ≤ ‖x i - x j‖
  --> left✝ : -‖x i - x j‖ ≤ (x i).ofLp 1 - (x j).ofLp 1
  --> right✝ : (x i).ofLp 1 - (x j).ofLp 1 ≤ ‖x i - x j‖
  rcases this with _ | _ | _ | _ <;> linarith

def HasI (ρ : Cfg N → ℝ) (M : ℝ) (φ : Cfg N → ℝ) (v : ℝ) : Prop := Integrable (fun x => ρ x * φ x) ∧ ∫ x, ρ x * φ x = M * v
lemma HasI.sum {ι ρ M} {S : Finset ι} {φ : ι → Cfg N → ℝ} {v : ι → ℝ} (h : ∀ i ∈ S, HasI ρ M (φ i) (v i)) : HasI ρ M (fun x => ∑ i ∈ S, φ i x) (∑ i ∈ S, v i) := by
  choose a b using h
  --> a : ∀ i ∈ S, Integrable (fun x => ρ x * φ i x) volume
  --> b : ∀ i ∈ S, ∫ (x : Cfg N), ρ x * φ i x = M * v i
  simp only [HasI, mul_sum]; /-> ⊢ Integrable (fun x => ∑ i ∈ S, ρ x * φ i x) volume ∧ ∫ (x : Cfg N), ∑ i ∈ S, ρ x * φ i x = ∑ i ∈ S, M * v i -/ exact ⟨integrable_finset_sum _ a, (integral_finset_sum _ a).trans (sum_congr rfl b)⟩
lemma HasI.mul {ρ M v} {φ : Cfg N → ℝ} (c : ℝ) (h : HasI ρ M φ v) : HasI ρ M (fun x => c * φ x) (c * v) := by
  simp only [HasI, mul_left_comm _ c, integral_const_mul, h.2, h.1.const_mul c, and_self]
def VM (S : ℝ → ℝ) (z : Fin N → ZS) (τ : Fin N → ℕ) : ℝ :=
  VS z fun i j k d g => oS S k (ix τ (j,k)) (ix τ (i,k)) (gs 2 g) (shift k d) / (ms S k (ix τ (j,k)) * ms S k (ix τ (i,k)))
lemma psi_pot (F : Facts) {S κ} {p : (Fin N → ℕ) → ℝ} (hp : ∀ τ ∈ Om N, 0 < p τ) (s : Smo S κ) {z : Fin N → ZS} (hz : Injective z)
    (m : ∀ τ ∈ Om N, ∀ e : Ix N, 0 < ms S e.2 (ix τ e)) :
    ∫ x, potential x * psi S (org z) p x ^ 2 ≤ ∑ τ ∈ Om N, p τ * ((∏ e, ms S e.2 (ix τ e)) * VM S z τ) := by
  have k (τ) (h : τ ∈ Om N) : HasI (BB S (org z) τ) (∏ e, ms S e.2 (ix τ e))
      (fun x => VS z fun i j k d g => gau (gs 2 g) (shift k d) (YC (org z) x (i,k) - YC (org z) x (j,k))) (VM S z τ) := by
    simp only [VM, VS, vs, ← sum_neg_distrib, ← neg_mul]
    refine .sum fun i _ => .sum fun j hj => .sum fun g hg => .mul _ ?_
    --> i : Fin N;  x✝ : i ∈ univ;  j : Fin N;  hj : j ∈ {j | inD (z i - z j)};  g : ℕ;  hg : g ∈ range (gn 2)
    --> ⊢ (long)
    have g0 : 0 < gs 2 g := by linarith [gs_ge F hg]
    generalize shift (0 : Fin 2) _ = a; generalize shift (1 : Fin 2) _ = b
    --> a b : ℝ
    --> ⊢ HasI (BB S (org z) τ) (∏ e, ms S (↑e.2) (ix τ e)) (fun x => gau (gs 2 g) a (YC (org z) x (i, 0) - YC (org z) x (j, 0)) * gau (gs 2 g) b (YC (org z) x (i, 1) - YC (org z) x (j, 1))) (oS S (↑0) (ix τ (j, 0)) (ix τ (i, 0)) (gs 2 g) a / (ms S (↑0) (ix τ (j, 0)) * ms S (↑0) (ix τ (i, 0))) * (oS S (↑1) (ix τ (j, 1)) (ix τ (i, 1)) (gs 2 g) b / (ms S (↑1) (ix τ (j, 1)) * ms S (↑1) (ix τ (i, 1)))))
    refine ⟨(BB_int F _ s.s h).1.mul_bdd (Continuous.aestronglyMeasurable (by fun_prop)) (.of_forall fun x => norm_mul_le_of_le (gau_le g0 ..) (gau_le g0 ..)), ?_⟩
    --> ⊢ ∫ (x : Cfg N), BB S (org z) τ x * … x = (∏ e, ms S (↑e.2) (ix τ e)) * …
    have := four_int (org z) (fun e x => be S e.2 (ix τ e) x / ms S e.2 (ix τ e)) (fun e => (be_cont s.s _ _).div_const _)
      (fun e x => div_nonneg (be_nn F e.2.2 s.s (ix_lt F h e) x) (m τ h e).le) (fun e => (integral_div ..).trans (div_self (m τ h e).ne'))
      (i := i) (j := j) (by rintro rfl; simp [inD] at hj) g0 a b
    simp only [prod_div_distrib, div_mul_eq_mul_div, ← mul_div_assoc, integral_div] at this
    refine ((div_eq_iff (prod_pos fun e _ => m τ h e).ne').1 this).trans ?_
    --> ⊢ ((∫ (a_1 : ℝ), be S (↑0) (ix τ (j, 0)) a_1 * ∫ (a_2 : ℝ), be S (↑0) (ix τ (i, 0)) a_2 * gau (gs 2 g) a (a_2 - a_1)) * ∫ (a : ℝ), be S (↑1) (ix τ (j, 1)) a * ∫ (a_1 : ℝ), be S (↑1) (ix τ (i, 1)) a_1 * gau (gs 2 g) b (a_1 - a)) / ms S (↑0) (ix τ (j, 0)) / ms S (↑0) (ix τ (i, 0)) / ms S (↑1) (ix τ (j, 1)) / ms S (↑1) (ix τ (i, 1)) * ∏ i, ms S (↑i.2) (ix τ i) = …
    unfold oS; /-> ⊢ … = (∏ e, ms S (↑e.2) (ix τ e)) * ((∫ (x : ℝ), be S (↑0) (ix τ (j, 0)) x * ∫ (y : ℝ), be S (↑0) (ix τ (i, 0)) y * gau (gs 2 g) a (y - x)) / … * ((∫ (x : ℝ), be S (↑1) (ix τ (j, 1)) x * ∫ (y : ℝ), be S (↑1) (ix τ (i, 1)) y * gau (gs 2 g) b (y - x)) / …)) -/ ring
  refine (integral_mono ((psi_test F _ hp s).iU pot_bdd) (integrable_finset_sum _ fun τ h => (k τ h).1.const_mul (p τ)) fun x => ?_).trans (le_of_eq ?_)
  --> x : Cfg N
  --> ⊢ potential x * psi S (org z) p x ^ 2 ≤ ∑ i ∈ Om N, p i * (BB S (org z) i x * (fun x => VS z fun i j k d g => gau (gs 2 g) (shift (↑k) d) (YC (org z) x (i, k) - YC (org z) x (j, k))) x)
  · simp only [← mul_assoc, ← sum_mul, ← psi_sq F _ hp s.s]
    --> ⊢ potential x * psi S (org z) p x ^ 2 ≤ psi S (org z) p x ^ 2 * …
    by_cases n : psi S (org z) p x = 0
    --> n : psi S (org z) p x = 0
    · simp [n]
    --> n : ¬psi S (org z) p x = 0
    · rw [mul_comm]; /-> ⊢ psi S (org z) p x ^ 2 * potential x ≤ … -/ exact mul_le_mul_of_nonneg_left (pot_le F hz (psi_supp F _ s.s (subset_tsupport _ n))) (sq_nonneg _)
  --> ⊢ ∫ (x : Cfg N), ∑ i ∈ Om N, p i * (BB S (org z) i x * (fun x => VS z fun i j k d g => gau (gs 2 g) (shift (↑k) d) (YC (org z) x (i, k) - YC (org z) x (j, k))) x) = …
  · rw [integral_finset_sum _ fun τ h => (k τ h).1.const_mul _]
    --> ⊢ ∑ i ∈ Om N, ∫ (a : Cfg N), p i * (BB S (org z) i a * … a) = …
    exact sum_congr rfl fun τ h => by rw [integral_const_mul, (k τ h).2]

def MS (τ : Fin N → ℕ) : ℝ := ∏ e, mass e.2 (ix τ e)
lemma MS_pos (F : Facts) {τ} (h : τ ∈ Om N) : 0 < MS τ := prod_pos fun e _ => mass_pos F e.2.2 (ix_lt F h e)
lemma kin_eq (F : Facts) (z : Fin N → ZS) {τ} (h : τ ∈ Om N) : 8.0418 * ∑ e, Kt (fun τ => PP z τ / MS τ) e τ * ∏ d ∈ univ.erase e, mass d.2 (ix τ d) =
    PP z τ * ∑ i, (kin1 (τ i) + Lap (fun x => PP z (update τ i x)) (τ i)) := by
  simp only [Fintype.sum_prod_type, kin1, Lap, ← sum_add_distrib, mul_sum, Kt, sum_mul]
  refine sum_congr rfl fun i _ => ?_
  --> i : Fin N;  x✝ : i ∈ univ  ⊢ (long)
  rw [sum_range]; refine sum_congr rfl fun k _ => sum_congr rfl fun e _ => ?_
  --> k : Fin 2;  x✝¹ : k ∈ univ;  e : ℕ;  x✝ : e ∈ range 2
  --> ⊢ 8.0418 * (kt (fun c => PP z (upI (i, k) τ c) / MS (upI (i, k) τ c)) (ix τ (i, k)) e / hh (↑k) (ix τ (i, k) + e) * ∏ d ∈ univ.erase (i, k), mass (↑d.2) (ix τ d)) = PP z τ * (rate (↑k) e (τ i) * ((if step e (co (↑k) (τ i)) = co (↑k) (τ i) then 4 else 0) - (lmass (τ i) - lmass (nbr (↑k) e (τ i)))) + rate (↑k) e (τ i) * (log (PP z (update τ i (τ i))) - log (PP z (update τ i (nbr (↑k) e (τ i))))))
  have l {τ} (h : τ ∈ Om N) : log (PP z τ / MS τ) = log (PP z τ) - ∑ i, lmass (τ i) := by
    rw [log_div (PP_pos z F τ).ne' (MS_pos F h).ne', MS, Fintype.prod_prod_type, log_prod fun i _ => (prod_pos fun k _ => mass_pos F k.2 (ix_lt F h _)).ne']
    --> ⊢ log (PP z τ) - ∑ i, log (∏ i_1, mass (↑(i, i_1).2) (ix τ (i, i_1))) = log (PP z τ) - ∑ i, lmass (τ i)
    simp [lmass, ix]
  have u : upI (i,k) τ (step e (ix τ (i,k))) = update τ i (nbr k e (τ i)) := by rw [nbr_eq k.2]; /-> ⊢ upI (i, k) τ (step e (ix τ (i, k))) = update τ i (upd (↑k) (step e (co (↑k) (τ i))) (τ i)) -/ rfl
  have v (x) : ∑ j, lmass (update τ i x j) = ∑ j, lmass (τ j) + (lmass x - lmass (τ i)) := by
    rw [← sub_eq_iff_eq_add', ← sum_sub_distrib, Fintype.sum_eq_single i] <;> simp +contextual
  have m := mass_pos F k.2 (co_lt F (mem_Om.1 h i) k)
  --> m : 0 < mass (↑k) (co (↑k) (τ i))
  have w : ∏ d ∈ univ.erase (i,k), mass d.2 (ix τ d) = MS τ / mass k (co k (τ i)) :=
    eq_div_of_mul_eq m.ne' (prod_erase_mul _ (fun d : Ix N => mass d.2 (ix τ d)) (mem_univ (i,k)))
  have := MS_pos F h
  --> this : 0 < MS τ
  simp only [kt, up_ix F, u, l h, l (up_Om h (nbr_lt F (mem_Om.1 h i) k.2 e) i), v, w, rate, update_eq_self]
  by_cases c : step e (co k (τ i)) = co k (τ i) <;> simp only [ix, c, if_true, if_false] <;> field_simp <;> ring

lemma trial (F : Facts) {z : Fin N → ZS} (hz : Injective z) {B : ℝ}
    (h : ∀ ψ, ContDiff ℝ ∞ ψ → tsupport ψ ⊆ Cell (org z) → 0 < ∫ x, ψ x ^ 2 → B * ∫ x, ψ x ^ 2 ≤ energy potential ψ) : B ≤ En z := by
  obtain ⟨κ, -, k1, kl⟩ := exists_seq_strictAnti_tendsto (1:ℝ)
  --> κ : ℕ → ℝ;  k1 : ∀ (n : ℕ), 1 < κ n;  kl : Filter.Tendsto κ Filter.atTop (𝓝 1)
  choose S s using fun m => smo_ex (k1 m)
  --> S : ℕ → ℝ → ℝ;  s : ∀ (m : ℕ), Smo (S m) (κ m)
  let p (τ) := PP z τ / MS τ
  have hp (τ) (h : τ ∈ Om N) : 0 < p τ := div_pos (PP_pos z F τ) (MS_pos F h)
  have pm (τ) (h : τ ∈ Om N) : p τ * ∏ e, mass e.2 (ix τ e) = PP z τ := div_mul_cancel₀ _ (MS_pos F h).ne'
  have ml (τ) (h : τ ∈ Om N) (e : Ix N) := ms_lim F e.2.2 (fun m => (s m).s) (smo_lim s kl) (ix_lt F h e)
  --> ml : ∀ τ ∈ Om N, ∀ (e : Ix N), Filter.Tendsto (fun m => ms (S m) (↑e.2) (ix τ e)) Filter.atTop (𝓝 (mass (↑e.2) (ix τ e)))
  have pl (τ h A) := tendsto_finset_prod A fun e _ => ml τ h e
  --> pl : ∀ τ ∈ Om N, ∀ (A : Finset (Ix N)), Filter.Tendsto (fun b => ∏ c ∈ A, ms (S b) (↑c.2) (ix τ c)) Filter.atTop (𝓝 (∏ c ∈ A, mass (↑c.2) (ix τ c)))
  have nl := tendsto_finset_sum _ fun τ h => (pl τ h univ).const_mul (p τ)
  --> nl : Filter.Tendsto (fun b => ∑ c ∈ Om N, p c * ∏ c_1, ms (S b) (↑c_1.2) (ix c c_1)) Filter.atTop (𝓝 (∑ c ∈ Om N, p c * ∏ c_1, mass (↑c_1.2) (ix c c_1)))
  simp only [sum_congr rfl pm, PP_sum hz F, ← psi_norm F (org z) hp (s _).s] at nl
  --> nl : Filter.Tendsto (fun b => ∫ (x : Cfg N), psi (S b) (org z) p x ^ 2) Filter.atTop (𝓝 1)
  have vl (τ) (h : τ ∈ Om N) : Filter.Tendsto (fun m => VM (S m) z τ) .atTop (𝓝 (VV z vbar τ)) := by
    refine tendsto_finset_sum _ fun i _ => tendsto_finset_sum _ fun j _ => (tendsto_finset_sum _ fun g hg => ?_).neg
    --> i : Fin N;  x✝¹ : i ∈ univ;  j : Fin N;  x✝ : j ∈ {j | inD (z i - z j)};  g : ℕ
    --> hg : g ∈ range (gn 2)  ⊢ (long)
    have k (k : Fin 2) := oS_lim F k.2 (fun m => (s m).s) (smo_lim s kl) (ix_lt F h (j,k)) (ix_lt F h (i,k)) (g := g) (by linarith [gs_ge F hg])
    --> k : ∀ (k : Fin 2) (d : ℕ), Filter.Tendsto (fun m => oS (S m) (↑k) (ix τ (j, k)) (ix τ (i, k)) (gs 2 g) (shift (↑k) d) / (ms (S m) (↑k) (ix τ (j, k)) * ms (S m) (↑k) (ix τ (i, k)))) Filter.atTop (𝓝 (ov (↑k) d (ix τ (j, k)) (ix τ (i, k)) g))
    --> ⊢ (long)
    exact ((k 0 _).mul (k 1 _)).const_mul _
  have el := ((tendsto_finset_sum univ fun e _ => tendsto_finset_sum _ fun τ h => (kl.mul_const (Kt p e τ)).mul (pl τ h (univ.erase e))).const_mul 8.0418).add
    (tendsto_finset_sum _ fun τ h => ((pl τ h univ).mul (vl τ h)).const_mul (p τ))
  --> el : Filter.Tendsto (fun x => 8.0418 * ∑ c, ∑ c_1 ∈ Om N, κ x * Kt p c c_1 * ∏ c ∈ univ.erase c, ms (S x) (↑c.2) (ix c_1 c) + ∑ c ∈ Om N, p c * ((∏ c_1, ms (S x) (↑c_1.2) (ix c c_1)) * VM (S x) z c)) Filter.atTop (𝓝 (8.0418 * ∑ c, ∑ c_1 ∈ Om N, 1 * Kt p c c_1 * ∏ c ∈ univ.erase c, mass (↑c.2) (ix c_1 c) + ∑ c ∈ Om N, p c * ((∏ c_1, mass (↑c_1.2) (ix c c_1)) * VV z vbar c)))
  refine (mul_one B).ge.trans ((le_of_tendsto_of_tendsto (nl.const_mul B) el ?_).trans (le_of_eq ?_))
  --> ⊢ (fun x => B * ∫ (x_1 : Cfg N), psi (S x) (org z) p x_1 ^ 2) ≤ᶠ[Filter.atTop] fun x => 8.0418 * ∑ c, ∑ c_1 ∈ Om N, κ x * Kt p c c_1 * ∏ c ∈ univ.erase c, ms (S x) (↑c.2) (ix c_1 c) + ∑ c ∈ Om N, p c * ((∏ c_1, ms (S x) (↑c_1.2) (ix c c_1)) * VM (S x) z c)
  · filter_upwards [nl.eventually_const_lt one_pos, (Filter.eventually_all_finset _).2 fun τ h => Filter.eventually_all.2 fun e =>
      (ml τ h e).eventually_const_lt (mass_pos F e.2.2 (ix_lt F h e))] with m a b
    --> m : ℕ;  a : 0 < ∫ (x : Cfg N), psi (S m) (org z) p x ^ 2
    --> b : ∀ i ∈ Om N, ∀ (i_1 : Ix N), 0 < ms (S m) (↑i_1.2) (ix i i_1)
    --> ⊢ B * ∫ (x : Cfg N), psi (S m) (org z) p x ^ 2 ≤ 8.0418 * ∑ c, ∑ c_1 ∈ Om N, κ m * Kt p c c_1 * ∏ c ∈ univ.erase c, ms (S m) (↑c.2) (ix c_1 c) + ∑ c ∈ Om N, p c * ((∏ c_1, ms (S m) (↑c_1.2) (ix c c_1)) * VM (S m) z c)
    refine (h _ (psi_smooth F _ hp (s m)) (psi_supp F _ (s m).s) a).trans (add_le_add (mul_le_mul_of_nonneg_left ?_ (by norm_num)) (psi_pot F hp (s m) hz b))
    --> ⊢ ∫ (x : Fin N → Space), ∑ i, ∑ k, (fderiv ℝ (psi (S m) (org z) p) x) (Pi.single i (EuclideanSpace.single k 1)) ^ 2 ≤ …
    refine le_trans (le_of_eq ?_) (sum_le_sum fun e _ => psi_kin F (org z) hp (s m) e)
    --> ⊢ … = ∑ i, ∫ (x : Cfg N), (fderiv ℝ (psi (S m) (org z) p) x) (ee i.1 i.2) ^ 2
    rw [← integral_finset_sum _ fun e _ => (psi_test F _ hp (s m)).id _]; /-> ⊢ … = ∫ (a : Cfg N), ∑ i, (fderiv ℝ (psi (S m) (org z) p) a) (ee i.1 i.2) ^ 2 -/ simp only [Fintype.sum_prod_type, ee]
  --> ⊢ 8.0418 * ∑ c, ∑ c_1 ∈ Om N, 1 * Kt p c c_1 * ∏ c ∈ univ.erase c, mass (↑c.2) (ix c_1 c) + ∑ c ∈ Om N, p c * ((∏ c_1, mass (↑c_1.2) (ix c c_1)) * VV z vbar c) = En z
  · rw [sum_comm, mul_sum, ← sum_add_distrib]
    --> ⊢ ∑ x ∈ Om N, (8.0418 * ∑ x_1, 1 * Kt p x_1 x * ∏ c ∈ univ.erase x_1, mass (↑c.2) (ix x c) + p x * ((∏ c, mass (↑c.2) (ix x c)) * VV z vbar x)) = En z
    refine sum_congr rfl fun τ h => ?_
    --> τ : Fin N → ℕ;  h : τ ∈ Om N
    --> ⊢ 8.0418 * ∑ x, 1 * Kt p x τ * ∏ c ∈ univ.erase x, mass (↑c.2) (ix τ c) + p τ * ((∏ c, mass (↑c.2) (ix τ c)) * VV z vbar τ) = PP z τ * (∑ i, (kin1 (τ i) + Lap (fun x => PP z (update τ i x)) (τ i)) + VV z vbar τ)
    simp only [one_mul]
    --> ⊢ 8.0418 * ∑ x, Kt p x τ * … + … = …
    linear_combination kin_eq F z h + VV z vbar τ * pm τ h

/-! ## Antisymmetrisation -/
lemma sq_sum_one {ι} [Fintype ι] {a : ι → ℝ} (h : ∀ i j, a i ≠ 0 → a j ≠ 0 → i = j) : (∑ i, a i)^2 = ∑ i, a i ^ 2 := by
  simp only [sq, sum_mul_sum]
  --> ⊢ ∑ i, ∑ j, a i * a j = ∑ x, a x * a x
  exact sum_congr rfl fun i _ => Fintype.sum_eq_single i fun j n => by_contra fun k => n (h j i (right_ne_zero_of_mul k) (left_ne_zero_of_mul k))
lemma pot_perm (σ : Equiv.Perm (Fin N)) (x : Cfg N) : potential (x ∘ σ) = potential x := by
  have e (x : Cfg N) := half_sum fun i j => pair ‖x i - x j‖
  --> e : ∀ (x : Cfg N), ∑ i, ∑ j < i, (pair ‖x i - x j‖ + pair ‖x j - x i‖) = ∑ i, ∑ j ∈ univ.erase i, pair ‖x i - x j‖
  have s (x : Cfg N) (i j) : pair ‖x i - x j‖ + pair ‖x j - x i‖ = 2 * pair ‖x i - x j‖ := by rw [norm_sub_rev]; /-> ⊢ pair ‖x j - x i‖ + pair ‖x j - x i‖ = 2 * pair ‖x j - x i‖ -/ ring
  simp only [s, ← mul_sum, sum_erase_eq_sub (mem_univ _), sum_sub_distrib, sub_self] at e
  --> e : ∀ (x : Cfg N), 2 * ∑ i, ∑ i_1 < i, pair ‖x i - x i_1‖ = ∑ x_1, ∑ j, pair ‖x x_1 - x j‖ - ∑ x, pair ‖0‖
  have : ∑ i, ∑ j, pair ‖(x ∘ σ) i - (x ∘ σ) j‖ = ∑ i, ∑ j, pair ‖x i - x j‖ := Fintype.sum_equiv σ _ _ fun _ => Fintype.sum_equiv σ _ _ fun _ => rfl
  unfold potential; /-> ⊢ ∑ i, ∑ j < i, pair ‖(x ∘ ⇑σ) i - (x ∘ ⇑σ) j‖ = ∑ i, ∑ j < i, pair ‖x i - x j‖ -/ linarith [e x, e (x ∘ σ)]

lemma antisym (up : ℕ) (side : Space) {A : Set (Cfg N)} (cp : IsCompact A) (bx : A ⊆ _root_.box N side)
    (P : Fin N → Prop) (ex : ∃ σ : Equiv.Perm (Fin N), ∀ i, (σ i).val < up ↔ P i) (dj : ∀ x ∈ A, ∀ y ∈ A, ∀ i j, (P i ↔ P j) → x i = y j → i = j) {ψ : Cfg N → ℝ} (sm : ContDiff ℝ ∞ ψ) (ts : tsupport ψ ⊆ A) (p : 0 < ∫ x, ψ x ^ 2) :
    ∃ Ψ, IsState N up Ψ ∧ support Ψ ⊆ _root_.box N side ∧ energy potential Ψ = energy potential ψ / ∫ x, ψ x ^ 2 := by
  classical
  obtain ⟨σ0, ex⟩ := ex
  --> σ0 : Equiv.Perm (Fin N);  ex : ∀ (i : Fin N), ↑(σ0 i) < up ↔ P i
  let c0 (σ : Equiv.Perm (Fin N)) : ℝ := if ∀ i, (σ i).val < up ↔ P i then (σ.sign : ℤ) else 0
  have cp0 : 0 < ∑ σ, c0 σ ^ 2 := sum_pos' (fun _ _ => sq_nonneg _) ⟨σ0, by simp [c0, ex, sq_pos_iff]⟩
  obtain ⟨c, c3, c1, c2⟩ : ∃ c : Equiv.Perm (Fin N) → ℝ, (∀ σ, c σ ≠ 0 → ∀ i, (σ i).val < up ↔ P i) ∧ ∑ σ, c σ ^ 2 = (∫ x, ψ x ^ 2)⁻¹ ∧ ∀ i j : Fin N, i ≠ j → (i.val < up ↔ j.val < up) → ∀ σ, c (Equiv.swap i j * σ) = -c σ := by
    refine ⟨fun σ => c0 σ / √((∑ σ, c0 σ ^ 2) * ∫ x, ψ x ^ 2), fun σ h => by_contra fun n => h (by simp only [c0, if_neg n, zero_div]), ?_, fun i j n e σ => ?_⟩
    --> ⊢ ∑ σ, (fun σ => c0 σ / √((∑ σ, c0 σ ^ 2) * ∫ (x : Cfg N), ψ x ^ 2)) σ ^ 2 = (∫ (x : Cfg N), ψ x ^ 2)⁻¹
    · simp only [div_pow, ← sum_div]; rw [sq_sqrt (by positivity)]; /-> ⊢ (∑ i, c0 i ^ 2) / ((∑ σ, c0 σ ^ 2) * ∫ (x : Cfg N), ψ x ^ 2) = (∫ (x : Cfg N), ψ x ^ 2)⁻¹ -/ field_simp
    --> i j : Fin N;  n : i ≠ j;  e : ↑i < up ↔ ↑j < up;  σ : Equiv.Perm (Fin N)
    --> ⊢ (fun σ => c0 σ / √((∑ σ, c0 σ ^ 2) * ∫ (x : Cfg N), ψ x ^ 2)) (Equiv.swap i j * σ) = -(fun σ => c0 σ / √((∑ σ, c0 σ ^ 2) * ∫ (x : Cfg N), ψ x ^ 2)) σ
    · have s (k) : (Equiv.swap i j k).val < up ↔ k.val < up := by rw [Equiv.swap_apply_def]; /-> ⊢ ↑(if k = i then j else if k = j then i else k) < up ↔ ↑k < up -/ split_ifs with a b <;> omega
      rw [← neg_div]; refine congrArg (· / _) ?_
      --> ⊢ c0 (Equiv.swap i j * σ) = -c0 σ
      simp only [c0, Equiv.Perm.mul_apply, s]; /-> ⊢ (if ∀ (i : Fin N), ↑(σ i) < up ↔ P i then ↑↑(Equiv.Perm.sign (Equiv.swap i j * σ)) else 0) = -if ∀ (i : Fin N), ↑(σ i) < up ↔ P i then ↑↑(Equiv.Perm.sign σ) else 0 -/ split_ifs <;> simp [n]
  have dj (x : Cfg N) (σ τ) {u v : ℝ} (a : c σ * u ≠ 0) (b : c τ * v ≠ 0) (h : x ∘ σ ∈ A) (k : x ∘ τ ∈ A) : σ = τ :=
    Equiv.symm_bijective.1 (Equiv.ext fun i => dj _ h _ k _ _ (by rw [← c3 σ (left_ne_zero_of_mul a), ← c3 τ (left_ne_zero_of_mul b)]; simp) (by simp))
  let L (σ : Equiv.Perm (Fin N)) : Cfg N ≃L[ℝ] Cfg N := (LinearEquiv.funCongrLeft ℝ Space σ).toContinuousLinearEquiv
  have Le (σ x) : L σ x = x ∘ σ := rfl
  have Lm (σ) : MeasurePreserving (L σ) := volume_preserving_arrowCongr' σ.symm (.refl Space) (.id _)
  clear_value L
  have t : Test ψ := ⟨sm.of_le (by simp), cp.of_isClosed_subset isClosed_closure ts⟩
  let Ψ (x) := ∑ σ, c σ * ψ (L σ x)
  have S : ContDiff ℝ ∞ Ψ := .sum fun σ _ => contDiff_const.mul (sm.comp (L σ).contDiff)
  have m {σ x} (h : c σ * ψ (L σ x) ≠ 0) : x ∘ σ ∈ A := Le σ x ▸ ts (subset_tsupport _ (right_ne_zero_of_mul h))
  have T : Test Ψ := ⟨S.of_le (by simp), .intro (isCompact_iUnion fun σ => (L σ).toHomeomorph.isCompact_preimage.2 cp)
    fun x h => sum_eq_zero fun σ _ => by_contra fun n => h (Set.mem_iUnion.2 ⟨σ, by simpa [Le] using m n⟩)⟩
  have q1 (x) : Ψ x ^ 2 = ∑ σ, c σ ^ 2 * ψ (L σ x) ^ 2 := by
    simp only [← mul_pow]; /-> ⊢ Ψ x ^ 2 = ∑ x_1, (c x_1 * ψ ((L x_1) x)) ^ 2 -/ exact sq_sum_one fun σ τ a b => dj x σ τ a b (m a) (m b)
  have q2 (x v) : fderiv ℝ Ψ x v ^ 2 = ∑ σ, c σ ^ 2 * fderiv ℝ ψ (L σ x) (L σ v) ^ 2 := by
    have d : HasFDerivAt Ψ _ x := .fun_sum fun σ _ => ((t.1.differentiable one_ne_zero _).hasFDerivAt.comp x (L σ).hasFDerivAt).const_mul (c σ)
    --> d : HasFDerivAt Ψ (∑ i, c i • fderiv ℝ ψ ((L i) x) ∘SL ↑(L i)) x
    have m {σ} (h : c σ * fderiv ℝ ψ (L σ x) (L σ v) ≠ 0) : x ∘ σ ∈ A := ts (by_contra fun n => h (by simp [Le, fderiv_of_notMem_tsupport ℝ n]))
    simp only [← mul_pow, d.fderiv, ContinuousLinearMap.sum_apply]; /-> ⊢ (∑ i, (c i • fderiv ℝ ψ ((L i) x) ∘SL ↑(L i)) v) ^ 2 = ∑ x_1, (c x_1 * (fderiv ℝ ψ ((L x_1) x)) ((L x_1) v)) ^ 2 -/ exact sq_sum_one fun σ τ a b => dj x σ τ a b (m a) (m b)
  have q3 (x) : gsq Ψ x = ∑ σ, c σ ^ 2 * gsq ψ (L σ x) := by
    simp only [gsq, q2, mul_sum]; rw [sum_comm_cycle]
    --> ⊢ ∑ z, ∑ x_1, ∑ y, c z ^ 2 * (fderiv ℝ ψ ((L z) x)) ((L z) (ee x_1 y)) ^ 2 = ∑ σ, ∑ x_1, ∑ i, c σ ^ 2 * (fderiv ℝ ψ ((L σ) x)) (ee x_1 i) ^ 2
    exact sum_congr rfl fun σ _ => Fintype.sum_equiv σ.symm _ _ fun i => by simp only [Le, ee, Pi.single_comp_equiv]
  have I {g : Cfg N → ℝ} (h : Integrable g) : ∫ x, ∑ σ, c σ ^ 2 * g (L σ x) = (∫ x, g x) / ∫ x, ψ x ^ 2 := by
    rw [div_eq_inv_mul, ← c1, sum_mul]
    --> ⊢ ∫ (x : Cfg N), ∑ σ, c σ ^ 2 * g ((L σ) x) = ∑ i, c i ^ 2 * ∫ (x : Cfg N), g x
    exact (integral_finset_sum _ fun σ _ => ((Lm σ).integrable_comp_of_integrable h).const_mul _).trans
      (sum_congr rfl fun σ _ => (integral_const_mul ..).trans (congrArg _ ((Lm σ).integral_comp (L σ).toHomeomorph.measurableEmbedding g)))
  refine ⟨Ψ, ⟨S, T.2, fun i j n e x => ?_, ?_⟩, fun x h i k => ?_, ?_⟩
  --> i j : Fin N;  n : i ≠ j;  e : ↑i < up ↔ ↑j < up;  x : Fin N → Space
  --> ⊢ Ψ (x ∘ ⇑(Equiv.swap i j)) = -Ψ x
  · simp only [Ψ, ← sum_neg_distrib]
    --> ⊢ ∑ σ, c σ * ψ ((L σ) (x ∘ ⇑(Equiv.swap i j))) = ∑ x_1, -(c x_1 * ψ ((L x_1) x))
    exact Fintype.sum_equiv (Equiv.mulLeft (Equiv.swap i j)) _ _ fun σ => by simp [c2 i j n e, Le, comp_assoc]
  --> ⊢ ∫ (x : Fin N → Space), Ψ x ^ 2 = 1
  · simp only [q1]; /-> ⊢ ∫ (x : Fin N → Space), ∑ σ, c σ ^ 2 * ψ ((L σ) x) ^ 2 = 1 -/ exact (I t.isq).trans (div_self p.ne')
  --> x : Fin N → Space;  h : x ∈ support Ψ;  i : Fin N;  k : Fin 2
  --> ⊢ (x i).ofLp k ∈ Set.Icc 0 (side.ofLp k)
  · obtain ⟨σ, -, n⟩ := exists_ne_zero_of_sum_ne_zero h
    --> σ : Equiv.Perm (Fin N);  n : c σ * ψ ((L σ) x) ≠ 0
    simpa using bx (m n) (σ.symm i) k
  --> ⊢ energy potential Ψ = energy potential ψ / ∫ (x : Cfg N), ψ x ^ 2
  · rw [T.en pot_bdd, t.en pot_bdd, ← I (t.ie pot_bdd)]
    --> ⊢ ∫ (x : Cfg N), 8.0418 * gsq Ψ x + potential x * Ψ x ^ 2 = ∫ (x : Cfg N), ∑ σ, c σ ^ 2 * (8.0418 * gsq ψ ((L σ) x) + potential ((L σ) x) * ψ ((L σ) x) ^ 2)
    congr 1; ext x
    --> x : Cfg N
    --> ⊢ 8.0418 * gsq Ψ x + potential x * Ψ x ^ 2 = ∑ σ, c σ ^ 2 * (8.0418 * gsq ψ ((L σ) x) + potential ((L σ) x) * ψ ((L σ) x) ^ 2)
    simp only [q1, q3, mul_sum, ← sum_add_distrib, Le, pot_perm]; /-> ⊢ ∑ x_1, (8.0418 * (c x_1 ^ 2 * gsq ψ (x ∘ ⇑x_1)) + potential x * (c x_1 ^ 2 * ψ (x ∘ ⇑x_1) ^ 2)) = ∑ x_1, c x_1 ^ 2 * (8.0418 * gsq ψ (x ∘ ⇑x_1) + potential x * ψ (x ∘ ⇑x_1) ^ 2) -/ exact sum_congr rfl fun _ _ => by ring
end

lemma spin_ex (n) : ∃ σ : Equiv.Perm (Fin (2*n^2)), ∀ i, (σ i).val < n^2 ↔ (site n i).2 % 2 = 0 := by
  let r (j : ℕ) := if j % 2 = 0 then j/2 else j/2 + n
  let g (i : Fin (2*n^2)) : Fin (2*n^2) := ⟨i % n + n * r (i/n), by
    --> i : Fin (2 * n ^ 2)  ⊢ ↑i % n + n * r (↑i / n) < 2 * n ^ 2
    obtain ⟨a, b⟩ := site_bd i
    --> a : ↑i % n < n;  b : ↑i / n < 2 * n
    have : r (i/n) < 2*n := by generalize i/n = j at *; unfold r; /-> j : ℕ;  b : j < 2 * n  ⊢ (if j % 2 = 0 then j / 2 else j / 2 + n) < 2 * n -/ split_ifs <;> omega
    nlinarith only [a, this]⟩
  have d (i) : g i / n = r (i/n) := by
    have := (site_bd i).1
    --> this : ↑i % n < n
    simp only [g, Nat.add_mul_div_left _ _ (Nat.zero_lt_of_lt this), Nat.div_eq_of_lt this, zero_add]
  refine ⟨.ofBijective g (Injective.bijective_of_finite fun i j h => Fin.ext (Nat.ext_div_mod (n := n) ?_ ?_)), fun i => ?_⟩
  --> i j : Fin (2 * n ^ 2);  h : g i = g j  ⊢ ↑i / n = ↑j / n
  · have a := d i; rw [h, d] at a
    --> a : r (↑j / n) = r (↑i / n)
    have := site_bd i; have := site_bd j
    --> this✝ : ↑i % n < n ∧ ↑i / n < 2 * n;  this : ↑j % n < n ∧ ↑j / n < 2 * n
    generalize i/n = u at *; generalize j/n = v at *; unfold r at a; /-> u : ℕ;  this✝ : ↑i % n < n ∧ u < 2 * n;  v : ℕ;  this : ↑j % n < n ∧ v < 2 * n;  a : (if v % 2 = 0 then v / 2 else v / 2 + n) = if u % 2 = 0 then u / 2 else u / 2 + n  ⊢ u = v -/ split_ifs at a <;> omega
  --> i j : Fin (2 * n ^ 2);  h : g i = g j  ⊢ ↑i % n = ↑j % n
  · simpa [g] using congrArg (·.val % n) h
  --> i : Fin (2 * n ^ 2)  ⊢ ↑((Equiv.ofBijective g ⋯) i) < n ^ 2 ↔ (site n i).2 % 2 = 0
  · have := site_bd i
    --> this : ↑i % n < n ∧ ↑i / n < 2 * n
    refine (show (g i).val < n^2 ↔ g i / n < n by rw [Nat.div_lt_iff_lt_mul (by omega), ← sq]).trans ?_
    --> ⊢ ↑(g i) / n < n ↔ (site n i).2 % 2 = 0
    simp only [d, site, r]; generalize i/n = u at *; /-> u : ℕ;  this : ↑i % n < n ∧ u < 2 * n  ⊢ (if u % 2 = 0 then u / 2 else u / 2 + n) < n ↔ ↑u % 2 = 0 -/ split_ifs <;> omega
lemma cell_disj (n) (x) (hx : x ∈ Cell (org (site n))) (y) (hy : y ∈ Cell (org (site n))) (i j)
    (p : (site n i).2 % 2 = 0 ↔ (site n j).2 % 2 = 0) (e : x i = y j) : i = j := by
  have := site_par n i; have := site_par n j
  --> this✝ : ((site n i).1 + (site n i).2) % 2 = 0;  this : ((site n j).1 + (site n j).2) % 2 = 0
  suffices (site n i).1 < (site n j).1 + 2 ∧ (site n j).1 < (site n i).1 + 2 ∧ (site n i).2 < (site n j).2 + 2 ∧ (site n j).2 < (site n i).2 + 2 from
    site_inj n (Prod.ext (by omega) (by omega))
  have h := And.intro (And.intro (hx (i,0)) (hx (i,1))) (And.intro (hy (j,0)) (hy (j,1)))
  --> h : (|YC (org (site n)) x (i, 0)| ≤ wid ↑(i, 0).2 ∧ |YC (org (site n)) x (i, 1)| ≤ wid ↑(i, 1).2) ∧ |YC (org (site n)) y (j, 0)| ≤ wid ↑(j, 0).2 ∧ |YC (org (site n)) y (j, 1)| ≤ wid ↑(j, 1).2
  simp [YC, org, wid, abs_le, e] at h
  obtain ⟨⟨⟨_, _⟩, _, _⟩, ⟨_, _⟩, _, _⟩ := h
  --> left✝³ : 2 + 1.69999 * ↑(site n i).1 ≤ (y j).ofLp 0 + 1.6999
  --> right✝³ : (y j).ofLp 0 ≤ 1.6999 + (2 + 1.69999 * ↑(site n i).1)
  --> left✝² : 2 + 2.94448 * ↑(site n i).2 ≤ (y j).ofLp 1 + 2
  --> right✝² : (y j).ofLp 1 ≤ 2 + (2 + 2.94448 * ↑(site n i).2)
  --> left✝¹ : 2 + 1.69999 * ↑(site n j).1 ≤ (y j).ofLp 0 + 1.6999
  --> right✝¹ : (y j).ofLp 0 ≤ 1.6999 + (2 + 1.69999 * ↑(site n j).1)
  --> left✝ : 2 + 2.94448 * ↑(site n j).2 ≤ (y j).ofLp 1 + 2
  --> right✝ : (y j).ofLp 1 ≤ 2 + (2 + 2.94448 * ↑(site n j).2)
  rify; /-> ⊢ ↑(site n i).1 < ↑(site n j).1 + 2 ∧ ↑(site n j).1 < ↑(site n i).1 + 2 ∧ ↑(site n i).2 < ↑(site n j).2 + 2 ∧ ↑(site n j).2 < ↑(site n i).2 + 2 -/ refine ⟨?_, ?_, ?_, ?_⟩ <;> linarith

theorem upper (F : Facts) : ¬Claim UP := fun h => by
  --> ⊢ False
  obtain ⟨c, hc⟩ := En_le F
  --> c : ℝ;  hc : ∀ (n : ℕ), (fun n => En (site n)) n ≤ (fun n => 2 * ↑n ^ 2 * EU) n + c * ↑n
  have u := sub_pos.2 F.2.2.2.2.2.2.2.2.2.2.1.1
  --> u : 0 < UP - EU
  obtain ⟨n, h, l⟩ := (h.and (tendsto_natCast_atTop_atTop.eventually_gt_atTop (max 1000000 (c/(UP-EU))))).exists
  --> n : ℕ
  --> h : ∀ (ψ : (Fin (2 * n ^ 2) → Space) → ℝ), IsState (2 * n ^ 2) (n ^ 2) ψ → support ψ ⊆ _root_.box (2 * n ^ 2) !₂[3.4 * ↑n, 3.4 * √3 * ↑n] → 2 * ↑n ^ 2 * UP ≤ energy potential ψ
  --> l : max 1000000 (c / (UP - EU)) < ↑n
  rw [max_lt_iff, div_lt_iff₀ u] at l
  --> l : 1000000 < ↑n ∧ c < ↑n * (UP - EU)
  obtain ⟨l, k⟩ := l
  --> l : 1000000 < ↑n;  k : c < ↑n * (UP - EU)
  have := trial F (site_inj n) (B := 2*n^2*UP) fun ψ a b p => ?_
  --> this : 2 * ↑n ^ 2 * UP ≤ En (site n)
  · have n0 : (0:ℝ) < n := by linarith
    linarith [hc n, mul_lt_mul_of_pos_left k n0, mul_pos (mul_pos n0 n0) u]
  --> ψ : Cfg (2 * n ^ 2) → ℝ;  a : ContDiff ℝ ∞ ψ;  b : tsupport ψ ⊆ Cell (org (site n))
  --> p : 0 < ∫ (x : Cfg (2 * n ^ 2)), ψ x ^ 2
  --> ⊢ 2 * ↑n ^ 2 * UP * ∫ (x : Cfg (2 * n ^ 2)), ψ x ^ 2 ≤ energy potential ψ
  obtain ⟨Ψ, s, t, e⟩ := antisym (n^2) !₂[3.4*n, 3.4*√3*n] (cell_cpt (org (site n))) (fun x hx i k => by
    --> x : Cfg (2 * n ^ 2);  hx : x ∈ Cell (org (site n));  i : Fin (2 * n ^ 2);  k : Fin 2
    --> ⊢ (x i).ofLp k ∈ Set.Icc 0 (!₂[3.4 * ↑n, 3.4 * √3 * ↑n].ofLp k)
    have : 0 ≤ (site n i).1 ∧ (site n i).1 ≤ 2*n ∧ 0 ≤ (site n i).2 ∧ (site n i).2 ≤ 2*n := by
      have := site_bd i; simp only [site]; generalize i % n = a at *; generalize i / n = b at *; /-> a b : ℕ;  this : a < n ∧ b < 2 * n  ⊢ 0 ≤ ↑(2 * a + b % 2) ∧ ↑(2 * a + b % 2) ≤ 2 * ↑n ∧ 0 ≤ ↑b ∧ ↑b ≤ 2 * ↑n -/ omega
    rify at this; obtain ⟨_, _, _, _⟩ := this
    --> left✝² : 0 ≤ ↑(site n i).1;  left✝¹ : ↑(site n i).1 ≤ 2 * ↑n;  left✝ : 0 ≤ ↑(site n i).2
    --> right✝ : ↑(site n i).2 ≤ 2 * ↑n
    have : 1.73205 * n ≤ √3 * n := by gcongr; /-> ⊢ 1.73205 ≤ √3 -/ exact le_sqrt_of_sq_le (by norm_num)
    obtain ⟨a, b⟩ := abs_le.1 (hx (i,k))
    --> a : -wid ↑(i, k).2 ≤ YC (org (site n)) x (i, k);  b : YC (org (site n)) x (i, k) ≤ wid ↑(i, k).2
    fin_cases k <;> simp [YC, org, wid] at a b ⊢ <;> constructor <;> linarith) _ (spin_ex n) (cell_disj n) a b p
  --> Ψ : (Fin (2 * n ^ 2) → Space) → ℝ;  s : IsState (2 * n ^ 2) (n ^ 2) Ψ
  --> t : support Ψ ⊆ _root_.box (2 * n ^ 2) !₂[3.4 * ↑n, 3.4 * √3 * ↑n]
  --> e : energy potential Ψ = energy potential ψ / ∫ (x : Cfg (2 * n ^ 2)), ψ x ^ 2
  exact (le_div_iff₀ p).1 (e ▸ h Ψ s t)
end

theorem main : Facts → Claim (4.4012) ∧ ¬Claim (17.8299) :=
  fun F => ⟨lower F, upper F⟩
```
